# CH₄Li⁻: point density: bounds proved in Lean

## Problem

I want rigorous lower and upper bounds on the electron density at a point in the ground state of the cluster CH₄Li⁻. That is the density of the electrons of both spins at the lithium nucleus at (-1.575, -1.575, -1.575), in bohr⁻³. The Hamiltonian is the nonrelativistic Coulomb one, with fixed point nuclei, whose positions the Lean file below gives in bohr. If the lowest level is degenerate, I want the least value over its real wave functions.

## Result

The exact value is between 0 and 21.381611.

## The claim in Lean 4

```lean
import Mathlib

open MeasureTheory

abbrev Space := EuclideanSpace ℝ (Fin 3)

/-- `N` quantum particles: their masses, their potential energy, and a condition on their wave function. -/
structure Particles (N : ℕ) where
  mass : Fin N → ℝ
  potential : (Fin N → Space) → ℝ
  Allowed : ((Fin N → Space) → ℝ) → Prop

def Particles.IsState {N : ℕ} (S : Particles N) (ψ : (Fin N → Space) → ℝ) : Prop :=
  ContDiff ℝ (⊤ : ℕ∞) ψ ∧ HasCompactSupport ψ ∧ S.Allowed ψ ∧ ∫ x, ψ x ^ 2 = 1

noncomputable def kinetic {N : ℕ} (mass : Fin N → ℝ) (ψ : (Fin N → Space) → ℝ)
    (x : Fin N → Space) : ℝ :=
  ∑ i, ∑ k, fderiv ℝ ψ x (Pi.single i (EuclideanSpace.single k 1)) ^ 2 / (2 * mass i)

noncomputable def Particles.energy {N : ℕ} (S : Particles N) (ψ : (Fin N → Space) → ℝ) : ℝ :=
  ∫ x, (kinetic S.mass ψ x + S.potential x * ψ x ^ 2)

noncomputable def Particles.groundEnergy {N : ℕ} (S : Particles N) : ℝ :=
  sInf (S.energy '' {ψ | S.IsState ψ})

/-- The Pauli principle for electrons, of which the first `up` have spin up and the rest spin down. -/
def Pauli {N : ℕ} (up : ℕ) (ψ : (Fin N → Space) → ℝ) : Prop :=
  ∀ i j : Fin N, i ≠ j → (i.val < up ↔ j.val < up) → ∀ x, ψ (x ∘ Equiv.swap i j) = -ψ x

/-- The Coulomb energy of electrons at `x`, among nuclei given as (charge, position). -/
noncomputable def coulomb {N : ℕ} (nuclei : List (ℝ × Space)) (x : Fin N → Space) : ℝ :=
  ∑ i, ((∑ j ∈ Finset.Iio i, 1 / ‖x i - x j‖) - (nuclei.map fun n => n.1 / ‖x i - n.2‖).sum)

/-- The Coulomb repulsion of the nuclei, with each pair counted once. -/
noncomputable def nuclearRepulsion : List (ℝ × Space) → ℝ
  | [] => 0
  | n :: rest => (rest.map fun m => n.1 * m.1 / ‖n.2 - m.2‖).sum + nuclearRepulsion rest

/-- `N` electrons, `up` of them with spin up, among fixed nuclei. -/
noncomputable def molecule (N up : ℕ) (nuclei : List (ℝ × Space)) : Particles N where
  mass _ := 1
  potential x := coulomb nuclei x + nuclearRepulsion nuclei
  Allowed := Pauli up

/-- The same particles, with a further condition on their wave function. -/
def Particles.restrict {N : ℕ} (S : Particles N) (P : ((Fin N → Space) → ℝ) → Prop) : Particles N :=
  { S with Allowed := fun ψ => S.Allowed ψ ∧ P ψ }

/-- The same particles, with `V` added to their potential energy. -/
def Particles.perturb {N : ℕ} (S : Particles N) (V : (Fin N → Space) → ℝ) : Particles N :=
  { S with potential := fun x => S.potential x + V x }

/-- The energy levels, by the min-max principle. They are counted from 0, with multiplicity. -/
noncomputable def Particles.level {N : ℕ} (S : Particles N) (k : ℕ) : ℝ :=
  sInf {E | ∃ ψ : Fin (k + 1) → (Fin N → Space) → ℝ, ∀ c : Fin (k + 1) → ℝ, ∑ a, c a ^ 2 = 1 →
    S.IsState (∑ a, c a • ψ a) ∧ S.energy (∑ a, c a • ψ a) ≤ E}

noncomputable def mean {N : ℕ} (f ψ : (Fin N → Space) → ℝ) : ℝ :=
  ∫ x, f x * ψ x ^ 2

/-- The value of `A` in the ground state, or its least value if there are several: the lower limit of
`A ψ` as the energy of `ψ` tends to the lowest. -/
noncomputable def Particles.groundValue {N : ℕ} (S : Particles N) (A : ((Fin N → Space) → ℝ) → ℝ) : ℝ :=
  sSup {a | ∃ ε > 0, ∀ ψ, S.IsState ψ → S.energy ψ ≤ S.groundEnergy + ε → a ≤ A ψ}

/-- The ground state's mean of a singular function, given as the limit of `f a` as `a` falls to 0. -/
noncomputable def Particles.singularMean {N : ℕ} (S : Particles N)
    (f : ℝ → (Fin N → Space) → ℝ) : ℝ :=
  Filter.liminf (fun a => S.groundValue (mean (f a))) (nhdsWithin 0 (Set.Ioi 0))

/-- As `a` falls to 0, `spike a ‖y‖` tends to Dirac's delta function in three dimensions. -/
noncomputable def spike (a r : ℝ) : ℝ :=
  3 * a ^ 2 / (4 * Real.pi * Real.sqrt (r ^ 2 + a ^ 2) ^ 5)

noncomputable def nuclei : List (ℝ × Space) :=
  [(6, !₂[0.745, 0.745, 0.745]), (3, !₂[-1.575, -1.575, -1.575]), (1, !₂[2.027, -0.324, 2.027]),
   (1, !₂[-3.475, -3.475, -3.475]), (1, !₂[-0.324, 2.027, 2.027]), (1, !₂[2.027, 2.027, -0.324])]

noncomputable def quantity : ℝ :=
  (molecule 14 7 nuclei).singularMean fun a x => ∑ i, spike a ‖x i - !₂[-1.575, -1.575, -1.575]‖

def Claim (bound : ℝ) : Prop :=
  bound ≤ quantity
```

## Numerical facts

These assertions were checked in ball arithmetic. The proof assumes them, as the proposition `Facts` about exact real numbers, with their definitions in the namespace `Numerics`. A body of `...` stands for an array in the certificate.

```python
# Left out here: 111 repetitive lines, which define qm_choices, qm_swap, qm_perms, qm_perm, qm_perm_sign, qm_cell, qm_below_gaussian, qm_below_shell, qm_below_soft, qm_below_power, qm_below_poles, qm_gauss_derivative and more.

# The nuclei, in the problem's order.
def nZ(s: Nat) -> Real:
    return real(6) if s == 0 else real(3) if s == 1 else real(1)

def nX(s: Nat, k: Nat) -> Real:
    return (real(0.745) if s == 0 else real(-1.575) if s == 1 else real(-3.475) if s == 3 else
        (real(-0.324) if k == 1 else real(2.027)) if s == 2 else
        (real(-0.324) if k == 0 else real(2.027)) if s == 4 else
        (real(-0.324) if k == 2 else real(2.027)))

def mn(x: Real, l: Real, h: Real) -> Real:
    return min(x * l, x * h)

def mx(x: Real, l: Real, h: Real) -> Real:
    return max(x * l, x * h)

def emul(x: Real, e: Real, y: Real, f: Real) -> Real:
    return abs(x) * f + e * (abs(y) + f)

# Splines in t = r²: w = 0 is the removal weight, and w = 1 the deformation. Only lithium has them.
def nKn() -> Nat: ...
def kt(k: Nat) -> Real: ...
def sc(w: Nat, k: Nat) -> Real: ...

def nK(s: Nat) -> Nat:
    return nKn() if s == 1 else 0

def sp(s: Nat, w: Nat, n: Nat, t: Real) -> Real:
    return sum(sc(w, k) * max(kt(k) ** 2 - t, 0) ** n for k in range(nK(s)))

def se1(s: Nat, w: Nat, t0: Real, t1: Real) -> Real:
    return (t1 - t0) / 2 * (abs(sum(sc(w, k) if t1 <= kt(k) ** 2 else 0 for k in range(nK(s))))
        + sum(abs(sc(w, k)) if t0 < kt(k) ** 2 and kt(k) ** 2 < t1 else 0 for k in range(nK(s))))

def se2(s: Nat, w: Nat, t0: Real, t1: Real) -> Real:
    return 2 * (abs(sp(s, w, 1, (t0 + t1) / 2)) + se1(s, w, t0, t1)) * ((t1 - t0) / 2)

def se3(s: Nat, w: Nat, t0: Real, t1: Real) -> Real:
    return 3 * (abs(sp(s, w, 2, (t0 + t1) / 2)) + se2(s, w, t0, t1)) * ((t1 - t0) / 2)

# Gaussians that the global problem lends to the sites. Kinds 0 to 4 are axial potentials,
# 5 is a central potential and 6 a kinetic weight. Site 6 holds the two global constants.
def nV() -> Nat: ...
def va(g: Nat) -> Real: ...
def vc(g: Nat) -> Real: ...
def vz(g: Nat) -> Real: ...
def vs(g: Nat) -> Nat: ...
def vk(g: Nat) -> Nat: ...

def gs(s: Nat, k: Nat, t: Real) -> Real:
    return sum(vc(g) * exp(-va(g) * t) if vs(g) == s and vk(g) == k else 0 for g in range(nV()))

def gse(s: Nat, k: Nat, t0: Real, t1: Real) -> Real:
    return (abs(sum(vc(g) * -va(g) * exp(-va(g) * ((t0 + t1) / 2)) if vs(g) == s and vk(g) == k else 0 for g in range(nV())))
        + sum(abs(vc(g)) * va(g) ** 2 * exp(-va(g) * t0) if vs(g) == s and vk(g) == k else 0 for g in range(nV()))
        * ((t1 - t0) / 2)) * ((t1 - t0) / 2)

def gtail(c: Real, a: Real, t: Real) -> Real:
    return c if a == 0 else -abs(c) * exp(-a * t)

# The part of a Gaussian's lower bound on a ball that doesn't involve its gradient.
def gball(v: Real, a: Real, t: Real, r: Real) -> Real:
    w = a * (2 * sqrt(t) * r + r ** 2)
    return v - max(v, 0) * (a * r ** 2) + min(v, 0) * (exp(w) - 1 - w)

lam = 2 * gs(6, 6, 0)

# Radial cells for the two-body terms. Cell nC(s) is unbounded.
def nC(s: Nat) -> Nat: ...
def rc(s: Nat, i: Nat) -> Real: ...
def an(s: Nat, i: Nat) -> Real: ...
def extl(s: Nat, i: Nat) -> Real: ...

assert all(kt(k) ** 2 <= 3.24 ** 2 for k in range(nKn()))
assert all(0 <= va(g) for g in range(nV()))
assert all(rc(s, 0) == 0 and 14 <= rc(s, nC(s)) and an(s, nC(s)) == 0
    and all(rc(s, i) < rc(s, i + 1) and 0 <= an(s, i) for i in range(nC(s) + 1)) for s in range(6))

# The Gaussian basis: exponent, site and offset.
def nB() -> Nat: ...
def ba(i: Nat) -> Real: ...
def bs(i: Nat) -> Nat: ...
def bo(i: Nat, k: Nat) -> Real: ...

# Each site borrows nA(s) terms of rank one. The next nP(s) are point values, which cancel.
def nJ(s: Nat) -> Nat: ...
def bi(s: Nat, j: Nat) -> Nat: ...
def nAr(s: Nat) -> Nat: ...
def nP(s: Nat) -> Nat: ...
def mr(s: Nat, a: Nat, j: Nat) -> Real: ...
def mwr(s: Nat, a: Nat) -> Real: ...
def kp(s: Nat, a: Nat) -> Nat: ...
def mE(s: Nat, a: Nat, b: Nat) -> Real: ...

def nF() -> Nat: ...
def rf(k: Nat) -> Real: ...
def fi(s: Nat, k: Nat) -> Nat: ...

def gI(p: Real) -> Real:
    return sqrt(pi / p) ** 3

# Four more come from the quantum fluctuation of the radial factor BL(s, 0, 0, .), between orthonormal orbitals kf and kg.
def BL(s: Nat, l: Nat, n: Nat, i: Nat) -> Real: ...
def ku(s: Nat, w: Nat, j: Nat) -> Real: ...
def ft(s: Nat) -> Real: ...
def fd(s: Nat) -> Real: ...

@table(2, 2, 2)
def kS(s: Nat, v: Nat, w: Nat) -> Real:
    return sum(ku(s, v, i) * gI(ba(bi(s, i)) + ba(bi(s, j))) * ku(s, w, j) for i in range(nJ(s)) for j in range(nJ(s)))

def kN(s: Nat) -> Real:
    return kS(s, 1, 1) - kS(s, 0, 1) ** 2 / kS(s, 0, 0)

@table(2, 32)
def kf(s: Nat, j: Nat) -> Real:
    return 1 / sqrt(kS(s, 0, 0)) * ku(s, 0, j) + 0 * ku(s, 1, j)

@table(2, 32)
def kg(s: Nat, j: Nat) -> Real:
    return -kS(s, 0, 1) / kS(s, 0, 0) / sqrt(kN(s)) * ku(s, 0, j) + 1 / sqrt(kN(s)) * ku(s, 1, j)

def nA(s: Nat) -> Nat:
    return nAr(s) + (4 if s < 2 else 0)

def mc(s: Nat, a: Nat, i: Nat, j: Nat) -> Real:
    return (mr(s, a, j) if a < nAr(s)
        else BL(s, 0, 0, i) * kg(s, j) + (ft(s) * fd(s) / 2 + 1) * kf(s, j) if a == nAr(s)
        else BL(s, 0, 0, i) * kg(s, j) + (ft(s) * fd(s) / 2 - 1) * kf(s, j) if a == nAr(s) + 1
        else BL(s, 0, 0, i) * kf(s, j) + (ft(s) * fd(s) / 2 + 1) * kg(s, j) if a == nAr(s) + 2
        else BL(s, 0, 0, i) * kf(s, j) + (ft(s) * fd(s) / 2 - 1) * kg(s, j))

def mw(s: Nat, a: Nat) -> Real:
    return mwr(s, a) if a < nAr(s) or nAr(s) + 3 < a else pi * ft(s) if a == nAr(s) or a == nAr(s) + 3 else -pi * ft(s)

def mv(s: Nat, a: Nat, i: Nat, t: Real) -> Real:
    return sum(mc(s, a, i, j) * exp(-ba(bi(s, j)) * t) for j in range(nJ(s)))

def mve(s: Nat, a: Nat, i: Nat, t0: Real, t1: Real) -> Real:
    return (abs(sum(mc(s, a, i, j) * -ba(bi(s, j)) * exp(-ba(bi(s, j)) * ((t0 + t1) / 2)) for j in range(nJ(s))))
        + sum(abs(mc(s, a, i, j)) * ba(bi(s, j)) ** 2 * exp(-ba(bi(s, j)) * t0) for j in range(nJ(s)))
        * ((t1 - t0) / 2)) * ((t1 - t0) / 2)

def rho(r: Real) -> Real:
    return sqrt(r ** 2 + 0.003 ** 2)

def isLi(s: Nat) -> Real:
    return real(1) if s == 1 else real(0)

def zeff(s: Nat) -> Real:
    return nZ(s) * (lam + 0.000002)

@table(6, 2, nF())
def fs1(s: Nat, w: Nat, k: Nat) -> Real:
    return sp(s, w, 1, (rf(k) ** 2 + rf(k + 1) ** 2) / 2)

@table(6, 2, nF())
def fs2(s: Nat, w: Nat, k: Nat) -> Real:
    return sp(s, w, 2, (rf(k) ** 2 + rf(k + 1) ** 2) / 2)

@table(6, 2, nF())
def fs3(s: Nat, w: Nat, k: Nat) -> Real:
    return sp(s, w, 3, (rf(k) ** 2 + rf(k + 1) ** 2) / 2)

@table(6, 2, nF())
def fe1(s: Nat, w: Nat, k: Nat) -> Real:
    return se1(s, w, rf(k) ** 2, rf(k + 1) ** 2)

@table(6, 2, nF())
def fe2(s: Nat, w: Nat, k: Nat) -> Real:
    return 2 * (abs(fs1(s, w, k)) + fe1(s, w, k)) * ((rf(k + 1) ** 2 - rf(k) ** 2) / 2)

@table(6, 2, nF())
def fe3(s: Nat, w: Nat, k: Nat) -> Real:
    return 3 * (abs(fs2(s, w, k)) + fe2(s, w, k)) * ((rf(k + 1) ** 2 - rf(k) ** 2) / 2)

@table(6, nF())
def fg(s: Nat, k: Nat) -> Real:
    return gs(s, 6, (rf(k) ** 2 + rf(k + 1) ** 2) / 2) - gse(s, 6, rf(k) ** 2, rf(k + 1) ** 2)

@table(6, nF())
def arl(s: Nat, k: Nat) -> Real:
    t0 = rf(k) ** 2
    t1 = rf(k + 1) ** 2
    m = (t0 + t1) / 2
    return (fg(s, k) + fs3(s, 1, k) - fe3(s, 1, k) + (fs3(s, 0, k) - fe3(s, 0, k)) / 2
        - 6 * mx(fs2(s, 1, k) + fe2(s, 1, k), t0, t1))

@table(6, nF())
def atl(s: Nat, k: Nat) -> Real:
    t0 = rf(k) ** 2
    t1 = rf(k + 1) ** 2
    m = (t0 + t1) / 2
    return (fg(s, k) + fs3(s, 1, k) - fe3(s, 1, k) + (fs3(s, 0, k) - fe3(s, 0, k)) / 2
        - an(s, fi(s, k)) * t1)

@table(6, nF())
def bem(s: Nat, k: Nat) -> Real:
    m = (rf(k) ** 2 + rf(k + 1) ** 2) / 2
    return (12 * (m * fs1(s, 1, k)) - 15 * fs2(s, 1, k) - 3 * fs2(s, 0, k)
        + (isLi(s) / (2 * pi * rho(rf(k + 1)) ** 3) + isLi(s) / (2 * pi * rho(rf(k)) ** 3)) / 2)

@table(6, nF())
def bee(s: Nat, k: Nat) -> Real:
    t0 = rf(k) ** 2
    t1 = rf(k + 1) ** 2
    m = (t0 + t1) / 2
    return (12 * emul(m, (t1 - t0) / 2, fs1(s, 1, k), fe1(s, 1, k)) + 15 * fe2(s, 1, k) + 3 * fe2(s, 0, k)
        + (isLi(s) / (2 * pi * rho(rf(k)) ** 3) - isLi(s) / (2 * pi * rho(rf(k + 1)) ** 3)) / 2)

@table(6, nF())
def vl(s: Nat, k: Nat) -> Real:
    a = rf(k)
    b = rf(k + 1)
    t0 = a ** 2
    t1 = b ** 2
    m = (t0 + t1) / 2
    return (mn(gs(s, 5, m) - gse(s, 5, t0, t1) + extl(s, fi(s, k)), t0, t1)
        - mx(zeff(s) + 3 * (fs3(s, 0, k) + fe3(s, 0, k) + fs3(s, 1, k) + fe3(s, 1, k)), a, b)
        - isLi(s) * (3 + 5 * b) * 0.003 ** 2 / (pi * rho(a) * (rho(a) + a)))

def hh(k: Nat) -> Real:
    return rf(k + 1) - rf(k)

def dp(s: Nat, k: Nat) -> Real:
    return rf(k + 1) ** 2 * bee(s, k) + 3 * rf(k + 1) * hh(k) * abs(bem(s, k))

def ew(k: Nat) -> Real:
    return 0.0004 * rf(k + 1) ** 2

def cL(s: Nat, k: Nat) -> Real:
    return min(0.02 * arl(s, k), 0.00004 * arl(s, k) + 0.00005) * (rf(k + 1) / hh(k)) ** 2

def cV(s: Nat, l: Nat, k: Nat) -> Real:
    return min(vl(s, k) + 2 * real(l) * atl(s, k) - 3 * rf(k + 1) * dp(s, k) / 2 - ew(k), 0.15 * arl(s, k) * rf(k + 1) / hh(k))

def cd(k: Nat) -> Real:
    return 2 * hh(k) / rf(k + 1)

def cA(s: Nat, l: Nat, k: Nat) -> Real:
    return (arl(s, k) - dp(s, k) / (3 * rf(k + 1)) / 2
        - 4 * (abs(cV(s, l, k)) * (1 + 1 / cd(k)) + cL(s, k)) * (hh(k) / rf(k + 1)) ** 2)

@table(6, 2, nF())
def cc(s: Nat, l: Nat, k: Nat) -> Real:
    return cA(s, l, k) * rf(k) ** 2 / hh(k)

def cB(s: Nat, k: Nat) -> Real:
    return rf(k) ** 3 * bem(s, k) / 2

def cD(s: Nat, l: Nat, k: Nat) -> Real:
    return hh(k) * (cV(s, l, k) - abs(cV(s, l, k)) * cd(k))

def pts(s: Nat, k: Nat) -> Real:
    return sum(mw(s, nA(s) + a) if k == kp(s, a) else 0 for a in range(nP(s)))

def pstep(x: Real, c: Real) -> Real:
    return c - c ** 2 / (x + c)

@table(6, 2, nF() + 1)
def cP(s: Nat, l: Nat, k: Nat) -> Real:
    return 1 if k == 0 else (pstep(cP(s, l, k - 1) - cB(s, k - 1), cc(s, l, k - 1)) + cB(s, k - 1)
        + (cD(s, l, k - 1) - (pts(s, k - 1) if l == 0 else 0)))

@table(6, 2, nF() + 1)
def piv(s: Nat, l: Nat, k: Nat) -> Real:
    return cP(s, l, k) - cB(s, k) + cc(s, l, k) if k < nF() else cP(s, l, k)

@table(2, max(nJ(0), nJ(1)), nF())
def exm(s: Nat, j: Nat, k: Nat) -> Real:
    return exp(-ba(bi(s, j)) * ((rf(k) ** 2 + rf(k + 1) ** 2) / 2))

@table(2, max(nJ(0), nJ(1)), nF())
def exl(s: Nat, j: Nat, k: Nat) -> Real:
    return exp(-ba(bi(s, j)) * rf(k) ** 2)

@table(2, max(nA(0), nA(1)), nF())
def mvm(s: Nat, a: Nat, k: Nat) -> Real:
    return sum(mc(s, a, fi(s, k), j) * exm(s, j, k) for j in range(nJ(s)))

@table(2, max(nA(0), nA(1)), nF())
def mh(s: Nat, a: Nat, k: Nat) -> Real:
    return (rf(k) ** 2 + rf(k + 1) ** 2) / 2 * mvm(s, a, k)

@table(2, max(nA(0), nA(1)), nF())
def mhe(s: Nat, a: Nat, k: Nat) -> Real:
    h = (rf(k + 1) ** 2 - rf(k) ** 2) / 2
    return emul((rf(k) ** 2 + rf(k + 1) ** 2) / 2, h, mvm(s, a, k),
        (abs(sum(mc(s, a, fi(s, k), j) * -ba(bi(s, j)) * exm(s, j, k) for j in range(nJ(s))))
        + sum(abs(mc(s, a, fi(s, k), j)) * ba(bi(s, j)) ** 2 * exl(s, j, k) for j in range(nJ(s))) * h) * h)

def ce(s: Nat, k: Nat) -> Real:
    return sum(mh(s, a, k) ** 2 for a in range(nA(s))) / cL(s, k) + sum(mhe(s, a, k) ** 2 for a in range(nA(s))) / ew(k)

def mtail(s: Nat) -> Real:
    return sum(sum(2 * abs(mc(s, a, nC(s), j)) / ba(bi(s, j)) ** 2 for j in range(nJ(s))) ** 2 for a in range(nA(s)))

@table(6)
def ceps(s: Nat) -> Real:
    return sum(hh(k) * ce(s, k) for k in range(nF())) + mtail(s) / rf(nF()) ** 3 / 3

def mm(s: Nat, a: Nat, k: Nat) -> Real:
    return hh(k) * mh(s, a, k) if a < nA(s) else real(1) if k == kp(s, a - nA(s)) else real(0)

nM = max(nA(0) + nP(0), nA(1) + nP(1))

@table(2, nM, nF() + 1)
def mM(s: Nat, a: Nat, k: Nat) -> Real:
    return 0 if k == 0 else mM(s, a, k - 1) * (cc(s, 0, k - 1) / piv(s, 0, k - 1)) + mm(s, a, k - 1)

@table(2, nM, nM)
def mG(s: Nat, a: Nat, b: Nat) -> Real:
    return sum(mM(s, a, k) * mM(s, b, k) / piv(s, 0, k) for k in range(nF() + 1)) + (ceps(s) if a == b and a < nA(s) else 0)

assert all(0 < ba(bi(s, j)) for s in range(6) for j in range(nJ(s)))
assert rf(0) == 0 and all(0 <= rf(k) and rf(k) < rf(k + 1) for k in range(nF()))
assert all(fi(s, k) <= nC(s) and rc(s, fi(s, k)) <= rf(k) and (fi(s, k) == nC(s) or rf(k + 1) <= rc(s, fi(s, k) + 1))
    and 0 < arl(s, k) and 0 <= atl(s, k) and (all(kt(j) ** 2 <= rf(k) ** 2 or 0 <= sc(0, j) for j in range(nK(s))) if 3.2 < rf(k)
    else 0 <= sp(s, 0, 3, (rf(k) ** 2 + rf(k + 1) ** 2) / 2) - se3(s, 0, rf(k) ** 2, rf(k + 1) ** 2))
    for s in range(6) for k in range(nF()))
assert all(all(0 <= cA(s, l, k) for k in range(nF())) and all(0 < piv(s, l, k) for k in range(nF() + 1)) for s in range(6) for l in range(2))

def gst(s: Nat, k: Nat) -> Real:
    return sum(gtail(vc(g), va(g), rf(nF()) ** 2) if vs(g) == s and vk(g) == k else 0 for g in range(nV()))

assert all(rc(s, nC(s)) <= rf(nF()) and 1 <= rf(nF()) ** 2 * gst(s, 6) and 0 <= zeff(s)
    and zeff(s) + 10 <= rf(nF()) * (gst(s, 5) + extl(s, nC(s))) for s in range(6))
assert all(all(kp(s, a) < nF() for a in range(nP(s))) and psd(nA(s) + nP(s), lambda a, b: 2 * mE(s, a, b) + (mw(s, a) if a == b else 0)
    - sum(mE(s, a, i) * mG(s, i, j) * mE(s, b, j) for i in range(nA(s) + nP(s)) for j in range(nA(s) + nP(s)))) for s in range(6))

def bc(i: Nat, k: Nat) -> Real:
    return nX(bs(i), k) + bo(i, k)

def vx(g: Nat, k: Nat) -> Real:
    return nX(vs(g) % 6, k) + vz(g) * (1 / sqrt(3))

# (The integral of a Gaussian is gI, above.)

# Coefficient n of Legendre's polynomial l.
def lc(l: Nat, n: Nat) -> Real:
    return ((real(1) / 1 if n == 0 else real(0)) if l == 0 else
        (real(1) / 1 if n == 1 else real(0)) if l == 1 else
        (real(3) / 2 if n == 2 else real(-1) / 2 if n == 0 else real(0)) if l == 2 else
        (real(5) / 2 if n == 3 else real(-3) / 2 if n == 1 else real(0)) if l == 3 else
        (real(35) / 8 if n == 4 else real(-15) / 4 if n == 2 else real(3) / 8 if n == 0 else real(0)) if l == 4 else
        (real(63) / 8 if n == 5 else real(-35) / 4 if n == 3 else real(15) / 8 if n == 1 else real(0)) if l == 5 else
        (real(231) / 16 if n == 6 else real(-315) / 16 if n == 4 else real(105) / 16 if n == 2 else real(-5) / 16 if n == 0 else real(0)) if l == 6 else
        real(0))

def leg(l: Nat, c: Real) -> Real:
    return sum(lc(l, n) * c ** n for n in range(7))

# Meshes of angles: w = 1 for the axial potential, and w = lev(s, i, j) for a pair of cells.
def lev(s: Nat, i: Nat, j: Nat) -> Nat: ...
def nW(w: Nat) -> Nat: ...
def wf(w: Nat, k: Nat) -> Real: ...

nWW = max(nW(0), nW(1))

def th(w: Nat, k: Nat) -> Real:
    return pi * wf(w, k)

@table(8, nWW + 1)
def cs(w: Nat, k: Nat) -> Real:
    return cos(th(w, k))

@table(8, 7, nWW)
def legm(w: Nat, l: Nat, k: Nat) -> Real:
    return leg(l, (cs(w, k + 1) + cs(w, k)) / 2)

@table(8, 7, nWW)
def lege(w: Nat, l: Nat, k: Nat) -> Real:
    h = (cs(w, k) - cs(w, k + 1)) / 2
    return (abs(sum(lc(l, n) * n * ((cs(w, k + 1) + cs(w, k)) / 2) ** (n - 1) for n in range(7)))
        + sum(abs(lc(l, n) * n * (n - 1)) for n in range(7)) * h) * h

@table(8, 7, nWW, 2)
def legb(w: Nat, l: Nat, k: Nat, u: Nat) -> Real:
    return legm(w, l, k) + lege(w, l, k) if u == 1 else legm(w, l, k) - lege(w, l, k)

# The positive kernels at carbon (s = 0) and lithium (s = 1): radial factors times Gaussians or Legendre polynomials.
def a0() -> Real: ...
def nT() -> Nat: ...
def BG(s: Nat, b: Nat, n: Nat, i: Nat) -> Real: ...
def chi(s: Nat, i: Nat) -> Real: ...
def lr(b: Nat) -> Real: ...
def slack(s: Nat, i: Nat) -> Real: ...

@table(4)
def band(b: Nat) -> Real:
    return a0() * 4 ** b

def xx(s: Nat, i: Nat, j: Nat) -> Real:
    return (1 - 2 * isLi(s)) * (chi(s, i) * chi(s, j))

def lef(s: Nat, i: Nat, j: Nat) -> Real:
    return lam * (isLi(s) + xx(s, i, j))

nCC = max(nC(0), nC(1)) + 1

@table(2, nCC, nCC, 4)
def KG(s: Nat, i: Nat, j: Nat, b: Nat) -> Real:
    return sum(BG(s, b, n, i) * BG(s, b, n, j) for n in range(nT())) + xx(s, i, j) * lr(b)

@table(2, nCC, nCC, 7)
def KL(s: Nat, i: Nat, j: Nat, l: Nat) -> Real:
    return sum(BL(s, l, n, i) * BL(s, l, n, j) for n in range(nT())) - (slack(s, i) + slack(s, j) if l == 0 else 0)

@table(2, 2, nCC)
def spm(s: Nat, w: Nat, i: Nat) -> Real:
    return sp(s, w, 3, (rc(s, i) ** 2 + rc(s, i + 1) ** 2) / 2)

@table(2, 2, nCC)
def spe(s: Nat, w: Nat, i: Nat) -> Real:
    return se3(s, w, rc(s, i) ** 2, rc(s, i + 1) ** 2)

def spl(s: Nat, w: Nat, i: Nat) -> Real:
    return spm(s, w, i) - spe(s, w, i)

@table(2, nCC)
def gD(s: Nat, i: Nat) -> Real:
    t0 = rc(s, i) ** 2
    t1 = rc(s, i + 1) ** 2
    return spl(s, 1, i) - 6 * mx(sp(s, 1, 2, (t0 + t1) / 2) + se2(s, 1, t0, t1), t0, t1)

@table(2, nCC + 1)
def gN(s: Nat, i: Nat) -> Real:
    return sp(s, 1, 3, rc(s, i) ** 2) * rc(s, i)

def gsl(s: Nat, i: Nat, j: Nat) -> Real:
    d = rc(s, j) - rc(s, i + 1)
    m = (gN(s, j) - gN(s, i + 1)) / d
    return min(gD(s, i), gD(s, j)) if j <= i + 1 else m - (
        max(0, m - gD(s, i)) * (rc(s, i + 1) - rc(s, i)) + max(0, m - gD(s, j)) * (rc(s, j + 1) - rc(s, j))) / d

@table(2, nCC, nCC)
def pal(s: Nat, i: Nat, j: Nat) -> Real:
    return lef(s, i, j) + spl(s, 0, i) + spl(s, 0, j) + gsl(s, i, j)

@table(2, nCC, nCC)
def pbe(s: Nat, i: Nat, j: Nat) -> Real:
    return lef(s, i, j) + spl(s, 0, i) + spl(s, 0, j) + (spl(s, 1, i) + spl(s, 1, j)) / 2

def dlo(s: Nat, i: Nat, j: Nat) -> Real:
    return max(0, rc(s, j) - rc(s, i + 1))

def wlow(a: Real, b: Real, d0: Real, d1: Real, e0: Real, e1: Real) -> Real:
    n = a + mn(b - a, e0 / (d1 + e0), e1 / (d0 + e1))
    return max(n, 0) / sqrt(d1 + e1) + min(n, 0) / sqrt(max(d0 + e0, 0.000000000001))

def pV(s: Nat, i: Nat, j: Nat, w: Nat, k: Nat) -> Real:
    d0 = dlo(s, i, j) ** 2
    d1 = (rc(s, j + 1) - rc(s, i)) ** 2
    e0 = 2 * rc(s, i) * rc(s, j) * (1 - cs(w, k))
    e1 = 2 * rc(s, i + 1) * rc(s, j + 1) * (1 - cs(w, k + 1))
    t0 = d0 + e0
    t1 = d1 + e1
    return (wlow(pal(s, i, j), pbe(s, i, j), d0, d1, e0, e1) + 0.00001
        - sum(KG(s, i, j, b) * exp(-band(b) * (t0 if 0 < KG(s, i, j, b) else t1)) for b in range(4))
        - sum(KL(s, i, j, l) * legb(w, l, k, 1 if 0 < KL(s, i, j, l) else 0) for l in range(7)))

@table(8, nWW)
def dth(w: Nat, k: Nat) -> Real:
    return th(w, k + 1) - th(w, k)

@table(8, nWW)
def slo(w: Nat, k: Nat) -> Real:
    return max(0, min(sin(th(w, k)), sin(th(w, k + 1))))

@table(8, nWW)
def shi(w: Nat, k: Nat) -> Real:
    return sin((th(w, k) + th(w, k + 1)) / 2) + max(abs(cs(w, k + 1)), abs(cs(w, k))) * (dth(w, k) / 2)

def swt(w: Nat, k: Nat) -> Real:
    return min(1 if k == 0 else sin(th(w, k)), 1 if k + 1 == nW(w) else sin(th(w, k + 1)))

@table(8, nWW)
def res(w: Nat, k: Nat) -> Real:
    return dth(w, k) / swt(w, k)

# Riccati's equation, from the angle th(w, k) down to 0.
def ric(s: Nat, i: Nat, j: Nat, w: Nat, k: Nat, q: Real) -> Real:
    R = res(w, k - 1) / (an(s, i) / 13 + an(s, j) / 13)
    x = max(q - mn(pV(s, i, j, w, k - 1), slo(w, k - 1), shi(w, k - 1)) * dth(w, k - 1), -0.03 / R)
    b = max(abs(q), abs(x))
    return q if k == 0 else ric(s, i, j, w, k - 1, x + R * (b * (1 + 1.5 * R * b)) ** 2) if 1.5 * R * b < 0.224 else 1

def nS() -> Nat: ...
def sg(m: Nat) -> Real: ...

def sinv(m: Nat) -> Real:
    return 1 / sg(m + 1) if m < nS() else 0

def sgau(c: Real, b: Nat, m: Nat) -> Real:
    return mx(c, exp(-band(b) * sg(m + 1) ** 2) if m < nS() else 0, exp(-band(b) * sg(m) ** 2))

def tal(s: Nat, i: Nat) -> Real:
    return lef(s, i, nC(s)) - (abs(spm(s, 1, i)) + abs(spe(s, 1, i))) * rc(s, i + 1) / 10

assert 0 < a0() and all(wf(w, 0) == 0 and wf(w, nW(w)) == 1 and 0 < nW(w)
    and all(0 <= wf(w, k) and wf(w, k) < wf(w, k + 1) and wf(w, k + 1) <= 1 for k in range(nW(w))) for w in range(8))
assert all(0 < swt(w, k) for w in range(8) for k in range(nW(w)))
assert sg(0) == 0 and all(0 <= sg(m) for m in range(nS() + 1))
assert all(0 <= tal(s, i) and all((l == 0 and KL(s, i, nC(s), l) < 0) or KL(s, i, nC(s), l) == 0 for l in range(7))
    and all((m < nS() and sg(m + 1) < dlo(s, i, nC(s)))
        or sum(sgau(KG(s, i, nC(s), b), b, m) for b in range(4)) <= tal(s, i) * sinv(m) + 0.00001 for m in range(nS() + 1))
    for s in range(2) for i in range(nC(s) + 1))
assert all(0 < an(s, j) and all((0.000000000001 <= dlo(s, i, j) ** 2 or (0 <= pal(s, i, j) and 0 <= pbe(s, i, j)))
    and lev(s, i, j) < 8 and ric(s, i, j, lev(s, i, j), nW(lev(s, i, j)), 0) <= 0 for i in range(j + 1)) for s in range(2) for j in range(nC(s)))
assert 0 <= lam and all(sum(sgau(lr(b), b, m) for b in range(4)) <= lam * sinv(m) + 0.00001 for m in range(nS() + 1))

# Onsager's reference charges, and a quadratic bound for each methyl hydrogen.
def qG(s: Nat, n: Nat, g: Nat) -> Real: ...
def qL(s: Nat, l: Nat, n: Nat) -> Real: ...
def hq(i: Nat, n: Nat) -> Real: ...

def gram(a: Real, b: Real, c: Real, t: Real) -> Real:
    v = 1 / b + 1 / c - 1 / a
    return sqrt(1 / b) ** 3 * sqrt(1 / c) ** 3 / sqrt(1 / a) ** 3 * (exp(-t / v) / sqrt(v) ** 3)

def cst(s: Nat) -> Real:
    return (sum(sum(sum(qG(s, n, g) * gram(band(b), va(g), va(h), (vz(g) - vz(h)) ** 2) * qG(s, n, h)
        if vs(h) == s and vk(h) == b else 0 for h in range(nV())) if vs(g) == s and vk(g) == b else 0 for g in range(nV())) / 2
        for b in range(4) for n in range(nT())) + sum(qL(s, l, n) ** 2 / 2 for l in range(7) for n in range(nT())))

@table(2, nCC, nV())
def co(s: Nat, i: Nat, g: Nat) -> Real:
    return vc(g) + sum(sum(BG(s, b, n, i) * qG(s, n, g) for n in range(nT())) if vk(g) == b else 0 for b in range(4))

@table(2, nCC, 7)
def cl(s: Nat, i: Nat, l: Nat) -> Real:
    return sum(BL(s, l, n, i) * qL(s, l, n) for n in range(nT()))

@table(2, nCC)
def selfe(s: Nat, i: Nat) -> Real:
    return (sum(BG(s, b, n, i) ** 2 / 2 for b in range(4) for n in range(nT()))
        + sum(BL(s, l, n, i) ** 2 / 2 for l in range(7) for n in range(nT())) + 13 * slack(s, i))

def rmid(s: Nat, i: Nat) -> Real:
    return (rc(s, i) + rc(s, i + 1)) / 2

def rrad(s: Nat, i: Nat) -> Real:
    return (rc(s, i + 1) - rc(s, i)) / 2

def cmid(k: Nat) -> Real:
    return (cs(1, k + 1) + cs(1, k)) / 2

def crad(k: Nat) -> Real:
    return (cs(1, k) - cs(1, k + 1)) / 2

def glow(s: Nat, i: Nat, x: Real, y: Real, r: Real) -> Real:
    @table(nV())
    def v(g: Nat) -> Real:
        return co(s, i, g) * exp(-va(g) * ((x - vz(g)) ** 2 + y ** 2))
    return (sum(gball(v(g), va(g), (x - vz(g)) ** 2 + y ** 2, r) if vs(g) == s and vk(g) < 5 else 0 for g in range(nV()))
        - 2 * r * sqrt(sum(v(g) * va(g) * (x - vz(g)) if vs(g) == s and vk(g) < 5 else 0 for g in range(nV())) ** 2
        + sum(v(g) * va(g) * y if vs(g) == s and vk(g) < 5 else 0 for g in range(nV())) ** 2))

def gcell(s: Nat, i: Nat, k: Nat) -> Real:
    m = (th(1, k) + th(1, k + 1)) / 2
    return glow(s, i, rmid(s, i) * cos(m), rmid(s, i) * sin(m),
        sqrt(rrad(s, i) ** 2 + rc(s, i + 1) * rc(s, i + 1) * ((th(1, k + 1) - th(1, k)) / 2) ** 2))

def nuc(i: Nat, k: Nat, z: Real) -> Real:
    w = rmid(1, i) - z * cmid(k)
    e = rrad(1, i) + abs(z) * crad(k)
    d = w * w + z ** 2 * (1 - cmid(k) * cmid(k))
    f = emul(w, e, w, e) + z ** 2 * emul(cmid(k), crad(k), cmid(k), crad(k))
    l = 1 / sqrt(max(d + f, 0.0025))
    h = 1 / sqrt(max(d - f, 0.0025))
    g = spm(1, 1, i) * rmid(1, i)
    return (mx(spm(1, 0, i) + spe(1, 0, i), l, h)
        + mx(g * w + emul(g, emul(spm(1, 1, i), spe(1, 1, i), rmid(1, i), rrad(1, i)), w, e), l ** 3, h ** 3))

def qup(a: Real, b: Real, c: Real, k: Nat) -> Real:
    return a + b * cmid(k) + c * cmid(k) ** 2 + (abs(b + 2 * c * cmid(k)) + abs(c) * crad(k)) * crad(k)

zC = 2.32 * sqrt(3)
zH = -1.9 * sqrt(3)
zM = sqrt(27.513809)

def nucs(i: Nat, k: Nat) -> Real:
    return 6 * nuc(i, k, zC) + nuc(i, k, zH) + qup(3 * hq(i, 0) + 2.351 ** 2 * hq(i, 2), 8.455 * sqrt(3) * hq(i, 1),
        3 * 3.602 * (3 * 3.602 - 2 * 2.351) * hq(i, 2), k)

assert all(4 <= vk(g) or (0 < va(g) and va(g) < 2 * band(vk(g))) for g in range(nV()))
assert all(nuc(i, k, zM) + qup(-hq(i, 0), -hq(i, 1) * zM, -hq(i, 2) * zM ** 2, k) <= 0 for i in range(nC(1)) for k in range(nW(1)))
assert all(extl(s, i) <= gcell(s, i, k) + sum(cl(s, i, l) * legm(1, l, k) - abs(cl(s, i, l)) * lege(1, l, k) for l in range(7))
    - selfe(s, i) - (nucs(i, k) if s == 1 else 0) for s in range(2) for i in range(nC(s)) for k in range(nW(1)))
assert all(abs(vz(g)) <= 14 for g in range(nV()))
assert all(all(cl(s, nC(s), l) == 0 for l in range(7)) and extl(s, nC(s)) <= sum(gtail(co(s, nC(s), g), va(g), (rc(s, nC(s)) - abs(vz(g))) ** 2)
    if vs(g) == s and vk(g) < 5 else 0 for g in range(nV())) - selfe(s, nC(s)) for s in range(2))
assert all(0 <= chi(0, j) and chi(1, i) <= 1 and (chi(0, j) <= chi(1, i) or (j < nC(0) and (
    (i < nC(1) and rc(1, i + 1) + rc(0, j + 1) < zC) or zC + rc(0, j + 1) < rc(1, i)))) for i in range(nC(1) + 1) for j in range(nC(0) + 1))
assert 0 < nT()

def wc0(g: Nat) -> Real:
    return vc(g) if vs(g) == 6 else -vc(g)

# Constants are merged, and zeros dropped, which leaves the first nU() terms.
def nU() -> Nat: ...
def rep(g: Nat) -> Nat: ...

@table(nU())
def wc(g: Nat) -> Real:
    return sum(wc0(h) if rep(h) == g else 0 for h in range(nV()))

# The three mirror planes act on coordinates, sites, basis functions and potential terms.
def pk(p: Nat, k: Nat) -> Nat:
    return k if k == p else 3 - p - k

def ps(p: Nat, s: Nat) -> Nat:
    return ((5 if s == 2 else 2 if s == 5 else s) if p == 0 else (5 if s == 4 else 4 if s == 5 else s) if p == 1
        else (4 if s == 2 else 2 if s == 4 else s))

def pb(p: Nat, i: Nat) -> Nat: ...
def pg(p: Nat, g: Nat) -> Nat: ...

# Weights of Gaussian Poincaré inequalities, which leave the gap gap().
def pw(i: Nat) -> Real: ...
def gap() -> Real: ...

@table(nU() + nB())
def oa(g: Nat) -> Real:
    return va(g) if g < nU() else ba(g - nU())

@table(nU() + nB(), 3)
def ox(g: Nat, k: Nat) -> Real:
    return vx(g, k) if g < nU() else bc(g - nU(), k)

@table(2, nU() + nB())
def oc(w: Nat, g: Nat) -> Real:
    return (((wc(g) if vk(g) == 6 else 0) if w == 0 else (0 if vk(g) == 6 else wc(g))) if g < nU()
        else -pw(g - nU()) if w == 0 else pw(g - nU()) * (2 * ba(g - nU())))

def olow(w: Nat, x: Real, y: Real, z: Real, r: Real) -> Real:
    @table(nU() + nB())
    def t(g: Nat) -> Real:
        return (x - ox(g, 0)) ** 2 + (y - ox(g, 1)) ** 2 + (z - ox(g, 2)) ** 2 if oc(w, g) != 0 else 0
    @table(nU() + nB())
    def v(g: Nat) -> Real:
        return oc(w, g) * exp(-oa(g) * t(g))
    return (sum(gball(v(g), oa(g), t(g), r) if oc(w, g) != 0 else 0 for g in range(nU() + nB())) - 2 * r * sqrt(
        sum(v(g) * oa(g) * (x - ox(g, 0)) if oc(w, g) != 0 else 0 for g in range(nU() + nB())) ** 2
        + sum(v(g) * oa(g) * (y - ox(g, 1)) if oc(w, g) != 0 else 0 for g in range(nU() + nB())) ** 2
        + sum(v(g) * oa(g) * (z - ox(g, 2)) if oc(w, g) != 0 else 0 for g in range(nU() + nB())) ** 2))

# The number of subcubes on which positivity can't be shown.
def octree(w: Nat, n: Nat, x: Real, y: Real, z: Real, h: Real) -> Nat:
    return 1 if n == 0 else 0 if y + h < x or z + h < y or gap() * w < olow(w, x + h / 2, y + h / 2, z + h / 2, 0.867 * h) else sum(
        octree(w, n - 1, x + i * (h / 2), y + j * (h / 2), z + k * (h / 2), h / 2) for i in range(2) for j in range(2) for k in range(2))

# Term g of the operator sends basis function i to (au + aw |x - aM|²) exp(-ap |x - aP|²).
@table(nB(), nU())
def ap(i: Nat, g: Nat) -> Real:
    return ba(i) + va(g)

@table(nB(), nU(), 3)
def aP(i: Nat, g: Nat, k: Nat) -> Real:
    return (ba(i) * bc(i, k) + va(g) * vx(g, k)) / (ba(i) + va(g))

@table(nB(), nU(), 3)
def aM(i: Nat, g: Nat, k: Nat) -> Real:
    return (1 * bc(i, k) + 1 * aP(i, g, k)) / (real(1) + 1)

def aK(i: Nat, g: Nat) -> Real:
    return wc(g) * exp(-(ba(i) * va(g) / (ba(i) + va(g))) * sum((bc(i, k) - vx(g, k)) ** 2 for k in range(3)))

@table(nB(), nU())
def au(i: Nat, g: Nat) -> Real:
    return aK(i, g) * (6 * ba(i) + ba(i) * ap(i, g) * sum((bc(i, k) - aP(i, g, k)) ** 2 for k in range(3)) if vk(g) == 6 else 1)

@table(nB(), nU())
def aw(i: Nat, g: Nat) -> Real:
    return -(4 * ba(i) * ap(i, g)) * aK(i, g) if vk(g) == 6 else 0

@table(nB(), nB())
def bS(i: Nat, j: Nat) -> Real:
    return exp(-(ba(i) * ba(j) / (ba(i) + ba(j))) * sum((bc(i, k) - bc(j, k)) ** 2 for k in range(3))) * gI(ba(i) + ba(j))

def aQ(i: Nat, g: Nat, j: Nat) -> Real:
    p = ap(i, g) + ba(j)
    return exp(-(ap(i, g) * ba(j) / p) * sum((aP(i, g, k) - bc(j, k)) ** 2 for k in range(3))) * gI(p) * (
        au(i, g) + aw(i, g) * (3 / (2 * p) + sum(((ap(i, g) * aP(i, g, k) + ba(j) * bc(j, k)) / p - aM(i, g, k)) ** 2 for k in range(3))))

@table(nB(), nB())
def bQ(i: Nat, j: Nat) -> Real:
    return sum(aQ(i, g, j) for g in range(nU()))

def aR2(i: Nat, g: Nat, j: Nat, h: Nat) -> Real:
    p = ap(i, g) + ap(j, h)
    @table(3)
    def c(k: Nat) -> Real:
        return (ap(i, g) * aP(i, g, k) + ap(j, h) * aP(j, h, k)) / p
    return ((au(i, g) + aw(i, g) * (3 / (2 * p) + sum((c(k) - aM(i, g, k)) ** 2 for k in range(3))))
        * (au(j, h) + aw(j, h) * (3 / (2 * p) + sum((c(k) - aM(j, h, k)) ** 2 for k in range(3))))
        + aw(i, g) * aw(j, h) * (3 / (2 * p) + 2 * sum((c(k) - aM(i, g, k)) * (c(k) - aM(j, h, k)) for k in range(3))) / p)

def aR1(i: Nat, g: Nat, j: Nat, h: Nat, p: Real, x: Real, y: Real, z: Real, f: Real) -> Real:
    u = aP(i, g, 0) - aM(i, g, 0) + f * x
    v = aP(i, g, 1) - aM(i, g, 1) + f * y
    w = aP(i, g, 2) - aM(i, g, 2) + f * z
    return au(j, h) * (au(i, g) + aw(i, g) * (1.5 / p + u * u + v * v + w * w))

pi3 = sqrt(pi) ** 3

def aR(i: Nat, g: Nat, j: Nat, h: Nat) -> Real:
    p = ap(i, g) + ap(j, h)
    x = aP(i, g, 0) - aP(j, h, 0)
    y = aP(i, g, 1) - aP(j, h, 1)
    z = aP(i, g, 2) - aP(j, h, 2)
    f = -ap(j, h) / p
    return exp(ap(i, g) * f * (x * x + y * y + z * z)) * (pi3 / (p * sqrt(p))) * (
        (aR2(i, g, j, h) if vk(h) == 6 else aR1(i, g, j, h, p, x, y, z, f)) if vk(g) == 6
        else aR1(j, h, i, g, p, x, y, z, ap(i, g) / p) if vk(h) == 6 else au(i, g) * au(j, h))

def bR0(i: Nat, j: Nat) -> Real:
    return sum(aR(i, g, j, h) for g in range(nU()) for h in range(nU()))

# How to get an entry: by a mirror (0 to 2), directly (3) or by transposing (4).
def how(i: Nat, j: Nat) -> Nat: ...

@table(nB(), nB())
def bR1(i: Nat, j: Nat) -> Real:
    return bR0(i, j) if how(i, j) == 3 else 0

def bR(n: Nat, i: Nat, j: Nat) -> Real:
    return (bR0(i, j) if n == 0 else bR1(i, j) if how(i, j) == 3
        else bR(n - 1, pb(how(i, j), i), pb(how(i, j), j)) if how(i, j) < 3 else bR(n - 1, j, i))

def Cm(a: Nat, i: Nat) -> Real: ...
def Dm(a: Nat, i: Nat) -> Real: ...
def nO() -> Nat: ...
def xv(k: Nat, i: Nat) -> Real: ...

@table(nB(), nB())
def Zm(a: Nat, i: Nat) -> Real:
    return (real(1) if a == i else real(0)) - sum(bS(i, j) * Cm(a, j) for j in range(nB()))

@table(nB(), nB())
def QR(i: Nat, j: Nat) -> Real:
    return bQ(i, j) - 1 / gap() * bR(9, i, j)

@table(nB(), nB())
def T1(a: Nat, i: Nat) -> Real:
    return sum(QR(i, j) * Cm(a, j) for j in range(nB())) + 2 / gap() * sum(bQ(i, j) * Dm(a, j) for j in range(nB()))

@table(nB(), nB())
def T2(a: Nat, i: Nat) -> Real:
    return 2 * Zm(a, i) - 1 / gap() * sum(bS(i, j) * Dm(a, j) for j in range(nB()))

@table(nB(), nB())
def T3(a: Nat, i: Nat) -> Real:
    return pw(i) * (2 * ba(i) / gI(ba(i))) * Zm(a, i)

@table(2, nM, nB())
def sv(s: Nat, a: Nat, i: Nat) -> Real:
    return sum(mr(s, a, j) if bi(s, j) == i else 0 for j in range(nJ(s)))

assert 0 < gap() and all(0 < ba(i) and 0 <= pw(i) and bs(i) < 6 for i in range(nB())) and all(vs(g) < 7 for g in range(nU()))
assert all(pb(p, i) < nB() and pb(p, pb(p, i)) == i and ba(pb(p, i)) == ba(i) and pw(pb(p, i)) == pw(i) and bs(pb(p, i)) == ps(p, bs(i))
    and all(bo(pb(p, i), k) == bo(i, pk(p, k)) for k in range(3)) for p in range(3) for i in range(nB()))
assert all(pg(p, g) < nU() and pg(p, pg(p, g)) == g and va(pg(p, g)) == va(g) and wc(pg(p, g)) == wc(g) and vk(pg(p, g)) == vk(g)
    and vs(pg(p, g)) == ps(p, vs(g)) and vz(pg(p, g)) == vz(g) for p in range(3) for g in range(nU()))
assert all(bi(s, j) < nB() and bs(bi(s, j)) == s and all(bo(bi(s, j), k) == 0 for k in range(3)) for s in range(6) for j in range(nJ(s)))
assert all(0 <= oa(g) and all(abs(ox(g, k)) <= 10 for k in range(3)) for g in range(nU() + nB()))
assert all(gap() * w <= sum(gtail(oc(w, g), oa(g), 1600) for g in range(nU() + nB())) and all(
    octree(w, 12, -50 + t // 40 * 2.5, -50 + t % 40 * 2.5, -50 + k * 2.5, 2.5) == 0 for t in range(1600) for k in range(40)) for w in range(2))
assert psd(nB(), lambda a, b: sum(Cm(a, i) * T1(b, i) + Dm(a, i) * T2(b, i) - Zm(a, i) * T3(b, i) for i in range(nB()))
    - sum(mw(s, n) / (4 * pi) * (sv(s, n, a) * sv(s, n, b)) for s in range(6) for n in range(nAr(s))) + sum(xv(k, a) * xv(k, b) for k in range(nO())))

# A Hartree-Fock determinant of floating Gaussians bounds the energy from above.
def nH() -> Nat: ...
def ha(p: Nat) -> Real: ...
def hx(p: Nat, k: Nat) -> Real: ...
def hC(i: Nat, p: Nat) -> Real: ...

@table(nH(), nH())
def hm(p: Nat, q: Nat) -> Real:
    return ha(p) * ha(q) / (ha(p) + ha(q))

def hd(p: Nat, q: Nat) -> Real:
    return sum((hx(p, k) - hx(q, k)) ** 2 for k in range(3))

@table(nH(), nH())
def hK(p: Nat, q: Nat) -> Real:
    return exp(-hm(p, q) * hd(p, q))

@table(nH(), nH(), 3)
def hM(p: Nat, q: Nat, k: Nat) -> Real:
    return (ha(p) * hx(p, k) + ha(q) * hx(q, k)) / (ha(p) + ha(q))

@table(nH(), nH())
def hS(p: Nat, q: Nat) -> Real:
    return hK(p, q) * gI(ha(p) + ha(q))

@table(7, 7)
def hW(i: Nat, j: Nat) -> Real:
    return sum(hC(j, p) * sum(hS(p, q) * hC(i, q) for q in range(nH())) for p in range(nH())) - sum(hW(k, j) * hW(k, i) / hW(k, k) for k in range(i))

@table(7, nH())
def hU(i: Nat, p: Nat) -> Real:
    return (hC(i, p) - sum(hW(k, i) / sqrt(hW(k, k)) * hU(k, p) for k in range(i))) / sqrt(hW(i, i))

@table(nH(), nH())
def hP(p: Nat, q: Nat) -> Real:
    return sum(hU(i, p) * hU(i, q) for i in range(7))

def hone(p: Nat, q: Nat) -> Real:
    a = ha(p) + ha(q)
    return hm(p, q) * (3 - 2 * hm(p, q) * hd(p, q)) * hS(p, q) - sum(
        nZ(s) * hK(p, q) * (2 * pi / a * boys(0, a * sum((hM(p, q, k) - nX(s, k)) ** 2 for k in range(3)))) for s in range(6))

def boys0(x: Real) -> Real:
    return boys(0, x) if x < 0.01 else sqrt(pi) / 2 * erf(sqrt(x)) / sqrt(x)

def htwo(p: Nat, q: Nat, r: Nat, s: Nat) -> Real:
    a = ha(p) + ha(q)
    b = ha(r) + ha(s)
    return hK(p, q) * hK(r, s) * (2 * pi ** 2 * sqrt(pi / (a + b)) / (a * b)
        * boys0(a * b / (a + b) * sum((hM(p, q, k) - hM(r, s, k)) ** 2 for k in range(3))))

def hG(p: Nat, q: Nat, r: Nat, s: Nat) -> Real:
    return 4 * hP(p, q) * hP(r, s) - 2 * hP(p, s) * hP(q, r)

def hG2(p: Nat, q: Nat, r: Nat, s: Nat) -> Real:
    return hG(p, q, r, s) + (hG(p, q, s, r) if s < r else 0)

Eup = show(sum((hP(p, q) + hP(p, q)) * hone(p, q) for p in range(nH()) for q in range(nH())) + sum(
    (hG2(p, q, r, s) + (hG2(q, p, r, s) if q < p else 0)) * htwo(p, q, r, s)
    for p in range(nH()) for q in range(p + 1) for r in range(nH()) for s in range(r + 1)) / 2)

assert all(0 < ha(p) for p in range(nH())) and all(0 < hW(i, i) for i in range(7))

assert all(vk(g) < 7 and (vs(g) < 6 or va(g) == 0) and (5 <= vk(g) or vs(g) < 2) and (vk(g) < 5 or vz(g) == 0) for g in range(nV()))
assert all(an(s + 2, i) == 0 and extl(s + 2, i) == 0 for s in range(4) for i in range(nC(s + 2) + 1))

assert all(0 < kS(s, 0, 0) and 0 < kN(s) for s in range(2))

assert all(vc(h) == 0 or (rep(h) < nU() and (rep(h) == h or (va(h) == 0 and va(rep(h)) == 0 and vk(rep(h)) == vk(h)))) for h in range(nV()))

def fcst(s: Nat) -> Real:
    return ft(s) ** 2 * (1 + sqrt(1 + fd(s) ** 2))

total = show(lam * Eup + 14 * gs(6, 5, 0) + cst(0) + cst(1) + 0.00294 + fcst(0) + fcst(1)
    + 2 * sum(xv(k, i) * sum(bS(i, j) * xv(k, j) for j in range(nB())) for k in range(nO()) for i in range(nB())))
assert all(vs(g) < 7 for g in range(nV()))

assert total < 21.38161
```

The certificate's arrays, by value or by size: lev: 2 × 980 × 980; hq: 979 × 3; nKn = 79; kt: 79; sc: 2 × 79; nC = [631, 979, 1, 1, 1, 1]; rc: 6 × 981; an: 6 × 980; extl: 6 × 980; nW = [480, 420, 280, 180, 115, 70, 40, 18]; wf: 8 × 601; a0 = 0.006875; nT = 20; BG: 2 × 4 × 20 × 980; BL: 2 × 7 × 20 × 980; chi: 2 × 980; lr = [0.07523509826997843, 0.002709831368569521, 0.15501244364048977, -0.008909152116436858]; slack: 2 × 980; nS = 4000; sg: 4001; qL: 2 × 7 × 20; ft = [0.41923506006242506, 0.6435664658020277]; fd = [8.610121492608005, 2.44517846166786]; nF = 103699; rf: 103700; fi: 6 × 103699; nU = 92; rep: 110; nV = 110; va: 110; vc: 110; vz: 110; vs: 110; vk: 110; qG: 2 × 20 × 110; pg: 3 × 92; nB = 513; ba: 513; bs: 513; bo: 513 × 3; pb: 3 × 513; pw: 513; gap = 0.065; how: 513 × 513; Cm: 513 × 513; Dm: 513 × 513; nO = 5; xv: 5 × 513; nJ = [11, 11, 0, 0, 0, 0]; nA = [6, 7, 0, 0, 0, 0]; nP = [6, 13, 0, 0, 0, 0]; ku: 2 × 2 × 32; bi: 2 × 32; kp: 2 × 32; mc: 2 × 32 × 32; mw: 2 × 32; mE: 2 × 32 × 32; nH = 66; ha: 66; hx: 66 × 3; hC: 7 × 66; nAr = [6, 7, 0, 0, 0, 0]; mr: 2 × 32 × 32; mwr: 2 × 32.

The calls to `show` printed:

```text
[-65.31225036518493797780755 +/- 1.59e-24]
[21.38159862529887142521910 +/- 4.59e-24]
```

## Proof

Comments that start with `-->` or `/->` are Lean's own output: what is new in the first goal and its hypotheses before the next tactic, apart from very long entries. In them, … is a subterm that hasn't changed since that goal or hypothesis was last shown.

```lean
-- Left out here: 1366 repetitive declarations (Config, unit, unitOf, …, vec).
section
noncomputable section
namespace W
open QM Finset Numerics
open scoped RealInnerProductSpace
variable {N : ℕ}
theorem vec_apply (f : ℕ → ℝ) (k : Fin 3) : vec f k = f k := by fin_cases k <;> rfl
def P (s : ℕ) : Space := vec (nX s)
theorem nuclei_eq : nuclei = nucleiOf 6 nZ nX := rfl
theorem nZ_pos (s) : 0 < nZ s := by unfold nZ; split_ifs <;> norm_num
def vn (y : Space) : ℝ := ∑ s ∈ range 6, nZ s / ‖y - P s‖
theorem vn_nonneg (y) : 0 ≤ vn y := sum_nonneg fun s _ => div_nonneg (nZ_pos s).le (norm_nonneg _)
theorem inner3 (x y : Space) : ⟪x, y⟫ = x 0 * y 0 + x 1 * y 1 + x 2 * y 2 := by
  simp [PiLp.inner_apply, Fin.sum_univ_three, mul_comm]
theorem inner3' (x y : Space) : ⟪x, y⟫ = ∑ k, x k * y k := by rw [inner3, Fin.sum_univ_three]
theorem sum_Iio_symm (F : Fin N → Fin N → ℝ) :
    ∑ i, ∑ j ∈ Iio i, (F i j + F j i) = ∑ i, ∑ j, F i j - ∑ i, F i i := …  -- left out, as it's proved elsewhere
abbrev Mol (N : ℕ) := molecule N 7 nuclei
theorem pot_eq (x : Config N) : (Mol N).potential x =
    (∑ i, ∑ j, 1 / ‖x i - x j‖) / 2 - ∑ i, vn (x i) + nuclearRepulsion nuclei := by
  have := sum_Iio_symm fun i j => 1 / ‖x i - x j‖
  --> this : ∑ i, ∑ j < i, (1 / ‖x i - x j‖ + 1 / ‖x j - x i‖) = ∑ i, ∑ j, 1 / ‖x i - x j‖ - ∑ i, 1 / ‖x i - x i‖
  have e : ∀ i j, 1 / ‖x i - x j‖ + 1 / ‖x j - x i‖ = 2 * (1 / ‖x i - x j‖) := fun i j => by rw [norm_sub_rev]; /-> i j : Fin N  ⊢ 1 / ‖x j - x i‖ + 1 / ‖x j - x i‖ = 2 * (1 / ‖x j - x i‖) -/ ring
  simp only [e, ← mul_sum, sub_self, norm_zero, div_zero, sum_const_zero, sub_zero] at this
  --> this : 2 * ∑ i, ∑ i_1 < i, 1 / ‖x i - x i_1‖ = ∑ i, ∑ j, 1 / ‖x i - x j‖
  rw [← this]
  --> ⊢ (Mol N).potential x = (2 * ∑ i, ∑ i_1 < i, 1 / ‖x i - x i_1‖) / 2 - ∑ i, vn (x i) + nuclearRepulsion nuclei
  simp only [molecule, coulomb, sum_sub_distrib, add_left_inj]
  --> ⊢ ∑ x_1, ∑ j < x_1, 1 / ‖x x_1 - x j‖ - ∑ x_1, (List.map (fun n => n.1 / ‖x x_1 - n.2‖) nuclei).sum = …
  rw [nuclei_eq]; simp only [sum_nucleiOf, vn, P, vec]; /-> ⊢ ∑ x_1, ∑ j < x_1, 1 / ‖x x_1 - x j‖ - ∑ x_1, ∑ x_2 ∈ range 6, nZ x_2 / ‖x x_1 - !₂[nX x_2 0, nX x_2 1, nX x_2 2]‖ = … - ∑ i, ∑ s ∈ range 6, nZ s / ‖x i - !₂[nX s 0, nX s 1, nX s 2]‖ -/ ring
def gr (u : Space → ℝ) (y : Space) : Space := WithLp.toLp 2 fun k => pd (unit k) u y
def grOf (i : Fin N) (ψ : Config N → ℝ) (x : Config N) : Space := WithLp.toLp 2 fun k => pd (unitOf i k) ψ x
theorem gr_sq (u y) : ‖gr u y‖ ^ 2 = gradSq u y := by simp [gr, gradSq, EuclideanSpace.norm_sq_eq]
theorem grOf_sq (i : Fin N) (u y) : ‖grOf i u y‖ ^ 2 = gradSqOf i u y := by simp [grOf, gradSqOf, EuclideanSpace.norm_sq_eq]
theorem gr_inner (u y v) : ⟪v, gr u y⟫ = pd v u y := by rw [Sphere.pd_eq_sum, inner3']; /-> ⊢ ∑ k, v.ofLp k * (gr u y).ofLp k = ∑ k, v.ofLp k * pd (unit k) u y -/ rfl
theorem grOf_inner (i : Fin N) (u y v) : ⟪v, grOf i u y⟫ = ∑ k, v k * pd (unitOf i k) u y := inner3' _ _
theorem grOf_pd (i : Fin N) (u y) (v : Space) : ⟪v, grOf i u y⟫ = fderiv ℝ u y (Pi.single i v) := by
  have : (Pi.single i v : Config N) = ∑ k, v k • unitOf i k := by
    ext j l; /-> j : Fin N;  l : Fin 3  ⊢ (Pi.single i v j).ofLp l = ((∑ k, v.ofLp k • unitOf i k) j).ofLp l -/ by_cases h : j = i <;> simp [unitOf, unit, h, Pi.single_apply]
  rw [grOf_inner, this]; /-> ⊢ ∑ k, v.ofLp k * pd (unitOf i k) u y = (fderiv ℝ u y) (∑ k, v.ofLp k • unitOf i k) -/ simp [pd]
theorem gr_update {ψ : Config N → ℝ} (h : Test ψ) (i x y) :
    gr (fun y => ψ (Function.update x i y)) y = grOf i ψ (Function.update x i y) := by
  ext k; /-> k : Fin 3  ⊢ (gr (fun y => ψ (Function.update x i y)) y).ofLp k = (grOf i ψ (Function.update x i y)).ofLp k -/ simpa [gr, grOf] using (Slice.one i).pd_put h.differentiable x (unit k) y
def E0 (N : ℕ) : ℝ := (Mol N).groundEnergy
/-- The density of `H - E`. -/
def den (ψ : Config N → ℝ) (x : Config N) : ℝ := ∑ i, gradSqOf i ψ x / 2 + ((Mol N).potential x - E0 N) * ψ x ^ 2
@[fun_prop] theorem decays_den {ψ : Config N → ℝ} (h : Trial ψ) : Decays (den ψ) := by unfold den; /-> ⊢ Decays fun x => ∑ i, gradSqOf i ψ x / 2 + ((Mol N).potential x - E0 N) * ψ x ^ 2 -/ fun_prop
theorem int_den {ψ : Config N → ℝ} (h : Trial ψ) : ∫ x, den ψ x = (Mol N).energy ψ - E0 N * ∫ x, ψ x ^ 2 := by
  rw [Particles.energy, ← integral_const_mul, ← integral_sub (by fun_prop) (by fun_prop)]
  --> ⊢ ∫ (x : Config N), den ψ x = ∫ (a : Fin N → Space), kinetic (Mol N).mass ψ a + (Mol N).potential a * ψ a ^ 2 - E0 N * ψ a ^ 2
  congr 1; ext x; rw [kinetic_eq]; simp only [den, show ∀ i, (Mol N).mass i = 1 from fun _ => rfl, mul_one]; /-> x : Config N  ⊢ ∑ i, gradSqOf i ψ x / 2 + ((Mol N).potential x - E0 N) * ψ x ^ 2 = ∑ x_1, gradSqOf x_1 ψ x / 2 + (Mol N).potential x * ψ x ^ 2 - E0 N * ψ x ^ 2 -/ ring
theorem den_nonneg {ψ : Config N → ℝ} (h : Trial ψ) (hP : Pauli 7 ψ) : 0 ≤ ∫ x, den ψ x := by
  rw [int_den h, sub_nonneg]
  --> ⊢ E0 N * ∫ (x : Config N), ψ x ^ 2 ≤ (Mol N).energy ψ
  exact (regular_molecule N 7 nuclei).atLeast.admits (by fun_prop) ((smoothable_pauli 7).admits h hP)
@[fun_prop] theorem weight_vn : Weight vn := by unfold vn; /-> ⊢ Weight fun y => ∑ s ∈ range 6, nZ s / ‖y - P s‖ -/ fun_prop
def own (i : Fin N) (x : Config N) : ℝ := ∑ j, 1 / ‖x i - x j‖ - vn (x i)
@[fun_prop] theorem weight_own (i : Fin N) : Weight (own i) := by unfold own vn; /-> ⊢ Weight fun x => ∑ j, 1 / ‖x i - x j‖ - ∑ s ∈ range 6, nZ s / ‖x i - P s‖ -/ fun_prop
end W
end
end

-- Module Virial
section
/-! Stationarity of nearly minimal states under deformation and multiplication. -/
noncomputable section
namespace W
open QM Finset Numerics Function Topology
open scoped RealInnerProductSpace
variable {N : ℕ}
section
variable {X Y ι : Type*} {F G : ℝ → X → ℝ} {a b c d w v : X → ℝ}
/-- `F t = a + t b + O(t²) w`. -/
def Ex (F : ℝ → X → ℝ) (a b w : X → ℝ) : Prop :=
  ∃ C ≥ 0, ∀ᶠ t in 𝓝 (0:ℝ), ∀ x, |a x| ≤ C * w x ∧ |b x| ≤ C * w x ∧ |F t x - a x - t * b x| ≤ t ^ 2 * (C * w x)
theorem Ex.add (h : Ex F a b w) (k : Ex G c d w) : Ex (fun t x => F t x + G t x) (fun x => a x + c x) (fun x => b x + d x) w := by
  obtain ⟨C, hC, h⟩ := h; obtain ⟨D, hD, k⟩ := k
  --> C : ℝ;  hC : C ≥ 0
  --> h : ∀ᶠ (t : ℝ) in 𝓝 0, ∀ (x : X), |a x| ≤ C * w x ∧ |b x| ≤ C * w x ∧ |F t x - a x - t * b x| ≤ t ^ 2 * (C * w x)
  --> D : ℝ;  hD : D ≥ 0
  --> k : ∀ᶠ (t : ℝ) in 𝓝 0, ∀ (x : X), |c x| ≤ D * w x ∧ |d x| ≤ D * w x ∧ |G t x - c x - t * d x| ≤ t ^ 2 * (D * w x)
  refine ⟨C + D, by positivity, (h.and k).mono fun t ⟨h, k⟩ x => ?_⟩
  --> t : ℝ
  --> x✝ : (∀ (x : X), |a x| ≤ C * w x ∧ |b x| ≤ C * w x ∧ |F t x - a x - t * b x| ≤ t ^ 2 * (C * w x)) ∧ ∀ (x : X), |c x| ≤ D * w x ∧ |d x| ≤ D * w x ∧ |G t x - c x - t * d x| ≤ t ^ 2 * (D * w x)
  --> x : X;  h : ∀ (x : X), |a x| ≤ C * w x ∧ |b x| ≤ C * w x ∧ |F t x - a x - t * b x| ≤ t ^ 2 * (C * w x)
  --> k : ∀ (x : X), |c x| ≤ D * w x ∧ |d x| ≤ D * w x ∧ |G t x - c x - t * d x| ≤ t ^ 2 * (D * w x)
  --> ⊢ |(fun x => a x + c x) x| ≤ (C + D) * w x ∧ |(fun x => b x + d x) x| ≤ (C + D) * w x ∧ |(fun t x => F t x + G t x) t x - (fun x => a x + c x) x - t * (fun x => b x + d x) x| ≤ t ^ 2 * ((C + D) * w x)
  have h := h x; have k := k x
  --> h : |a x| ≤ C * w x ∧ |b x| ≤ C * w x ∧ |F t x - a x - t * b x| ≤ t ^ 2 * (C * w x)
  --> k : |c x| ≤ D * w x ∧ |d x| ≤ D * w x ∧ |G t x - c x - t * d x| ≤ t ^ 2 * (D * w x)
  simp only [abs_le] at h k ⊢
  --> h : (-(C * w x) ≤ a x ∧ a x ≤ C * w x) ∧ (-(C * w x) ≤ b x ∧ b x ≤ C * w x) ∧ -(t ^ 2 * (C * w x)) ≤ F t x - a x - t * b x ∧ F t x - a x - t * b x ≤ t ^ 2 * (C * w x)
  --> k : (-(D * w x) ≤ c x ∧ c x ≤ D * w x) ∧ (-(D * w x) ≤ d x ∧ d x ≤ D * w x) ∧ -(t ^ 2 * (D * w x)) ≤ G t x - c x - t * d x ∧ G t x - c x - t * d x ≤ t ^ 2 * (D * w x)
  --> ⊢ (-((C + D) * w x) ≤ a x + c x ∧ a x + c x ≤ (C + D) * w x) ∧ (-((C + D) * w x) ≤ b x + d x ∧ b x + d x ≤ (C + D) * w x) ∧ -(t ^ 2 * ((C + D) * w x)) ≤ F t x + G t x - (a x + c x) - t * (b x + d x) ∧ F t x + G t x - (a x + c x) - t * (b x + d x) ≤ t ^ 2 * ((C + D) * w x)
  refine ⟨⟨?_, ?_⟩, ⟨?_, ?_⟩, ?_, ?_⟩ <;> linarith
theorem Ex.sum {F : ι → ℝ → X → ℝ} {a b : ι → X → ℝ} (s : Finset ι) (h : ∀ i ∈ s, Ex (F i) (a i) (b i) w) :
    Ex (fun t x => ∑ i ∈ s, F i t x) (fun x => ∑ i ∈ s, a i x) (fun x => ∑ i ∈ s, b i x) w := by
  induction s using Finset.cons_induction with
  --> h : ∀ i ∈ ∅, Ex (F i) (a i) (b i) w
  --> ⊢ Ex (fun t x => ∑ i ∈ ∅, F i t x) (fun x => ∑ i ∈ ∅, a i x) (fun x => ∑ i ∈ ∅, b i x) w
  | empty => exact ⟨0, le_rfl, by simp⟩
  --> i : ι;  hi : i ∉ s
  --> ih : (∀ i ∈ s, Ex (F i) (a i) (b i) w) → Ex (fun t x => ∑ i ∈ s, F i t x) (fun x => ∑ i ∈ s, a i x) (fun x => ∑ i ∈ s, b i x) w
  --> h : ∀ i_1 ∈ cons i s hi, Ex (F i_1) (a i_1) (b i_1) w
  --> ⊢ Ex (fun t x => ∑ i ∈ cons i s hi, F i t x) (fun x => ∑ i ∈ cons i s hi, a i x) (fun x => ∑ i ∈ cons i s hi, b i x) w
  | cons i s hi ih => simpa only [sum_cons] using (h i (by simp)).add (ih fun j hj => h j (by simp [hj]))
theorem Ex.scale (h : Ex F a b w) (m : Y → X) (k : Y → ℝ) {v : Y → ℝ} (hv : ∀ y, w (m y) * |k y| ≤ v y) :
    Ex (fun t y => F t (m y) * k y) (fun y => a (m y) * k y) (fun y => b (m y) * k y) v := by
  obtain ⟨C, hC, h⟩ := h
  --> C : ℝ;  hC : C ≥ 0
  --> h : ∀ᶠ (t : ℝ) in 𝓝 0, ∀ (x : X), |a x| ≤ C * w x ∧ |b x| ≤ C * w x ∧ |F t x - a x - t * b x| ≤ t ^ 2 * (C * w x)
  refine ⟨C, hC, h.mono fun t h y => ?_⟩
  --> t : ℝ;  h : ∀ (x : X), |a x| ≤ C * w x ∧ |b x| ≤ C * w x ∧ |F t x - a x - t * b x| ≤ t ^ 2 * (C * w x)
  --> y : Y
  --> ⊢ |(fun y => a (m y) * k y) y| ≤ C * v y ∧ |(fun y => b (m y) * k y) y| ≤ C * v y ∧ |(fun t y => F t (m y) * k y) t y - (fun y => a (m y) * k y) y - t * (fun y => b (m y) * k y) y| ≤ t ^ 2 * (C * v y)
  obtain ⟨h1, h2, h3⟩ := h (m y)
  --> h1 : |a (m y)| ≤ C * w (m y);  h2 : |b (m y)| ≤ C * w (m y)
  --> h3 : |F t (m y) - a (m y) - t * b (m y)| ≤ t ^ 2 * (C * w (m y))
  have l {z D : ℝ} (hD : 0 ≤ D) (h : |z| ≤ D * w (m y)) : |z * k y| ≤ D * v y := by
    rw [abs_mul]; /-> ⊢ |z| * |k y| ≤ D * v y -/ grw [h, mul_assoc, hv]
  refine ⟨l hC h1, l hC h2, ?_⟩
  --> ⊢ |(fun t y => F t (m y) * k y) t y - (fun y => a (m y) * k y) y - t * (fun y => b (m y) * k y) y| ≤ t ^ 2 * (C * v y)
  rw [← mul_assoc] at h3
  --> h3 : |F t (m y) - a (m y) - t * b (m y)| ≤ t ^ 2 * C * w (m y)
  convert l (by positivity) h3 using 1 <;> ring_nf
theorem Ex.comp (h : Ex F a b w) (m : Y → X) {v : Y → ℝ} (hv : ∀ y, w (m y) ≤ v y) :
    Ex (fun t y => F t (m y)) (fun y => a (m y)) (fun y => b (m y)) v := by
  simpa using h.scale m (fun _ => 1) (v := v) (by simpa)
theorem Ex.mul (h : Ex F (fun _ => 1) b fun _ => 1) (k : Ex G c d w) :
    Ex (fun t x => F t x * G t x) c (fun x => b x * c x + d x) w := by
  obtain ⟨C, hC, h⟩ := h; obtain ⟨D, hD, k⟩ := k
  --> C : ℝ;  hC : C ≥ 0
  --> h : ∀ᶠ (t : ℝ) in 𝓝 0, ∀ (x : X), |(fun x => 1) x| ≤ C * (fun x => 1) x ∧ |b x| ≤ C * (fun x => 1) x ∧ |F t x - (fun x => 1) x - t * b x| ≤ t ^ 2 * (C * (fun x => 1) x)
  --> D : ℝ;  hD : D ≥ 0
  --> k : ∀ᶠ (t : ℝ) in 𝓝 0, ∀ (x : X), |c x| ≤ D * w x ∧ |d x| ≤ D * w x ∧ |G t x - c x - t * d x| ≤ t ^ 2 * (D * w x)
  refine ⟨(1 + 5 * C) * D, by positivity, ?_⟩
  --> ⊢ ∀ᶠ (t : ℝ) in 𝓝 0, ∀ (x : X), |c x| ≤ (1 + 5 * C) * D * w x ∧ |(fun x => b x * c x + d x) x| ≤ (1 + 5 * C) * D * w x ∧ |(fun t x => F t x * G t x) t x - c x - t * (fun x => b x * c x + d x) x| ≤ t ^ 2 * ((1 + 5 * C) * D * w x)
  filter_upwards [h, k, eventually_abs_sub_lt 0 one_pos] with t h k ht x
  --> t : ℝ;  h : ∀ (x : X), |1| ≤ C * 1 ∧ |b x| ≤ C * 1 ∧ |F t x - 1 - t * b x| ≤ t ^ 2 * (C * 1)
  --> k : ∀ (x : X), |c x| ≤ D * w x ∧ |d x| ≤ D * w x ∧ |G t x - c x - t * d x| ≤ t ^ 2 * (D * w x)
  --> ht : |t - 0| < 1;  x : X
  --> ⊢ |c x| ≤ (1 + 5 * C) * D * w x ∧ |b x * c x + d x| ≤ (1 + 5 * C) * D * w x ∧ |F t x * G t x - c x - t * (b x * c x + d x)| ≤ t ^ 2 * ((1 + 5 * C) * D * w x)
  obtain ⟨-, h2, h3⟩ := h x; obtain ⟨k1, k2, k3⟩ := k x
  --> h2 : |b x| ≤ C * 1;  h3 : |F t x - 1 - t * b x| ≤ t ^ 2 * (C * 1);  k1 : |c x| ≤ D * w x
  --> k2 : |d x| ≤ D * w x;  k3 : |G t x - c x - t * d x| ≤ t ^ 2 * (D * w x)
  simp only [sub_zero, mul_one, mul_assoc] at *
  --> h✝ : ∀ᶠ (t : ℝ) in 𝓝 0, ∀ (x : X), |1| ≤ C ∧ |b x| ≤ C ∧ |F t x - 1 - t * b x| ≤ t ^ 2 * C
  --> h : ∀ (x : X), |1| ≤ C ∧ |b x| ≤ C ∧ |F t x - 1 - t * b x| ≤ t ^ 2 * C;  ht : |t| < 1;  h2 : |b x| ≤ C
  --> h3 : |F t x - 1 - t * b x| ≤ t ^ 2 * C
  --> ⊢ |c x| ≤ (1 + 5 * C) * (D * w x) ∧ |b x * c x + d x| ≤ (1 + 5 * C) * (D * w x) ∧ … ≤ t ^ 2 * ((1 + 5 * C) * (D * w x))
  have hw := (abs_nonneg _).trans k1
  --> hw : 0 ≤ D * w x
  generalize D * w x = e at *
  --> e : ℝ;  k1 : |c x| ≤ e;  k2 : |d x| ≤ e;  k3 : |G t x - c x - t * d x| ≤ t ^ 2 * e;  hw : 0 ≤ e
  --> ⊢ |c x| ≤ (1 + 5 * C) * e ∧ |b x * c x + d x| ≤ (1 + 5 * C) * e ∧ … ≤ t ^ 2 * ((1 + 5 * C) * e)
  have t2 : t ^ 2 ≤ 1 := by rw [← sq_abs]; /-> ⊢ |t| ^ 2 ≤ 1 -/ nlinarith [abs_nonneg t]
  refine ⟨by nlinarith, by grw [abs_add_le, abs_mul, h2, k1, k2]; nlinarith, ?_⟩
  --> ⊢ |F t x * G t x - c x - t * (b x * c x + d x)| ≤ t ^ 2 * ((1 + 5 * C) * e)
  have hG : |G t x| ≤ 3 * e := by
    rw [show G t x = (G t x - c x - t * d x) + c x + t * d x by ring]
    --> ⊢ |G t x - c x - t * d x + c x + t * d x| ≤ 3 * e
    grw [abs_add_le, abs_add_le, abs_mul, k1, k2, k3, t2, ht.le]; /-> ⊢ 1 * e + e + 1 * e ≤ 3 * e -/ linarith
  rw [show F t x * G t x - c x - t * (b x * c x + d x) = (F t x - 1 - t * b x) * G t x + (G t x - c x - t * d x) + t * b x * (G t x - c x - t * d x) + t ^ 2 * (b x * d x) by ring]
  --> ⊢ |(F t x - 1 - t * b x) * G t x + (G t x - c x - t * d x) + t * b x * (G t x - c x - t * d x) + t ^ 2 * (b x * d x)| ≤ t ^ 2 * ((1 + 5 * C) * e)
  grw [abs_add_le, abs_add_le, abs_add_le]
  --> ⊢ |(F t x - 1 - t * b x) * G t x| + |G t x - c x - t * d x| + |t * b x * (G t x - c x - t * d x)| + |t ^ 2 * (b x * d x)| ≤ t ^ 2 * ((1 + 5 * C) * e)
  simp only [abs_mul, abs_sq]
  --> ⊢ |F t x - 1 - t * b x| * |G t x| + |G t x - c x - t * d x| + |t| * |b x| * |G t x - c x - t * d x| + t ^ 2 * (|b x| * |d x|) ≤ t ^ 2 * ((1 + 5 * C) * e)
  grw [hG, h3, k3, h2, k2, ht.le]; /-> ⊢ t ^ 2 * C * (3 * e) + t ^ 2 * e + 1 * C * (t ^ 2 * e) + t ^ 2 * (C * e) ≤ t ^ 2 * ((1 + 5 * C) * e) -/ linarith
theorem Ex.prod {F : ι → ℝ → X → ℝ} {b : ι → X → ℝ} (s : Finset ι) (h : ∀ i, Ex (F i) (fun _ => 1) (b i) fun _ => 1) :
    Ex (fun t x => ∏ i ∈ s, F i t x) (fun _ => 1) (fun x => ∑ i ∈ s, b i x) fun _ => 1 := by
  induction s using Finset.cons_induction with
  --> ⊢ Ex (fun t x => ∏ i ∈ ∅, F i t x) (fun x => 1) (fun x => ∑ i ∈ ∅, b i x) fun x => 1
  | empty => exact ⟨1, zero_le_one, by simp [sq_nonneg]⟩
  --> i : ι;  hi : i ∉ s
  --> ih : Ex (fun t x => ∏ i ∈ s, F i t x) (fun x => 1) (fun x => ∑ i ∈ s, b i x) fun x => 1
  --> ⊢ Ex (fun t x => ∏ i ∈ cons i s hi, F i t x) (fun x => 1) (fun x => ∑ i ∈ cons i s hi, b i x) fun x => 1
  | cons i s hi ih => simpa only [sum_cons, prod_cons, mul_one] using (h i).mul ih
theorem small (M : ℝ) : ∀ᶠ t : ℝ in 𝓝 0, |t| * M < 1 / 2 := ContinuousAt.eventually_lt (by fun_prop) (by fun_prop) (by simp)
theorem ex_coul (z u : X → Space) {M : ℝ} (hM : 0 ≤ M) (h : ∀ x, ‖u x‖ ≤ M * ‖z x‖) :
    Ex (fun t x => 1 / ‖z x + t • u x‖) (fun x => 1 / ‖z x‖) (fun x => -(⟪z x, u x⟫ / ‖z x‖ ^ 3)) fun x => 1 / ‖z x‖ := by
  refine ⟨1 + M + 3 * M ^ 2, by positivity, (small M).mono fun t ht x => ?_⟩
  --> t : ℝ;  ht : |t| * M < 1 / 2;  x : X
  --> ⊢ |(fun x => 1 / ‖z x‖) x| ≤ (1 + M + 3 * M ^ 2) * (fun x => 1 / ‖z x‖) x ∧ |… x| ≤ (1 + M + 3 * M ^ 2) * (fun x => 1 / ‖z x‖) x ∧ |(fun t x => 1 / ‖z x + t • u x‖) t x - (fun x => 1 / ‖z x‖) x - t * (fun x => -(⟪z x, u x⟫ / ‖z x‖ ^ 3)) x| ≤ t ^ 2 * ((1 + M + 3 * M ^ 2) * (fun x => 1 / ‖z x‖) x)
  have h := h x; dsimp only
  --> h : ‖u x‖ ≤ M * ‖z x‖
  --> ⊢ |1 / ‖z x‖| ≤ (1 + M + 3 * M ^ 2) * (1 / ‖z x‖) ∧ |(-(⟪z x, u x⟫ / ‖z x‖ ^ 3))| ≤ (1 + M + 3 * M ^ 2) * (1 / ‖z x‖) ∧ |1 / ‖z x + t • u x‖ - 1 / ‖z x‖ - t * -(⟪z x, u x⟫ / ‖z x‖ ^ 3)| ≤ t ^ 2 * ((1 + M + 3 * M ^ 2) * (1 / ‖z x‖))
  generalize z x = z at *; generalize u x = u at *
  --> h✝ : ∀ (x : X), ‖u✝ x‖ ≤ M * ‖z✝ x‖;  z u : Space;  h : ‖u‖ ≤ M * ‖z‖
  --> ⊢ |1 / ‖z‖| ≤ (1 + M + 3 * M ^ 2) * (1 / ‖z‖) ∧ |(-(⟪z, u⟫ / ‖z‖ ^ 3))| ≤ (1 + M + 3 * M ^ 2) * (1 / ‖z‖) ∧ |1 / ‖z + t • u‖ - 1 / ‖z‖ - t * -(⟪z, u⟫ / ‖z‖ ^ 3)| ≤ t ^ 2 * ((1 + M + 3 * M ^ 2) * (1 / ‖z‖))
  by_cases hz : z = 0
  --> hz : z = 0
  · simp [hz] at h; /-> h : u = 0 -/ simp [hz, h]
  --> hz : ¬z = 0
  have r0 := norm_pos_iff.2 hz
  --> r0 : 0 < ‖z‖
  refine ⟨?_, ?_, ?_⟩
  --> ⊢ |1 / ‖z‖| ≤ (1 + M + 3 * M ^ 2) * (1 / ‖z‖)
  · rw [abs_of_pos (by positivity)]; /-> ⊢ 1 / ‖z‖ ≤ (1 + M + 3 * M ^ 2) * (1 / ‖z‖) -/ exact le_mul_of_one_le_left (by positivity) (by nlinarith)
  --> ⊢ |(-(⟪z, u⟫ / ‖z‖ ^ 3))| ≤ (1 + M + 3 * M ^ 2) * (1 / ‖z‖)
  · rw [abs_neg, abs_div, abs_of_pos (pow_pos r0 3)]; grw [abs_real_inner_le_norm, h]
    --> ⊢ ‖z‖ * (M * ‖z‖) / ‖z‖ ^ 3 ≤ (1 + M + 3 * M ^ 2) * (1 / ‖z‖)
    field_simp; /-> ⊢ M ≤ 1 + M + M ^ 2 * 3 -/ nlinarith
  --> ⊢ |1 / ‖z + t • u‖ - 1 / ‖z‖ - t * -(⟪z, u⟫ / ‖z‖ ^ 3)| ≤ t ^ 2 * ((1 + M + 3 * M ^ 2) * (1 / ‖z‖))
  have tu : ‖t • u‖ ≤ |t| * M * ‖z‖ := by rw [norm_smul, Real.norm_eq_abs, mul_assoc]; /-> ⊢ |t| * ‖u‖ ≤ |t| * (M * ‖z‖) -/ gcongr
  have d := (abs_norm_sub_norm_le (z + t • u) z).trans (by simpa using tu)
  --> d : |‖z + t • u‖ - ‖z‖| ≤ |t| * M * ‖z‖
  have s2 := norm_add_sq_real z (t • u); rw [real_inner_smul_right] at s2
  --> s2 : ‖z + t • u‖ ^ 2 = ‖z‖ ^ 2 + 2 * (t * ⟪z, u⟫) + ‖t • u‖ ^ 2
  have tu2 := pow_le_pow_left₀ (norm_nonneg _) tu 2
  --> tu2 : ‖t • u‖ ^ 2 ≤ (|t| * M * ‖z‖) ^ 2
  have d2 := pow_le_pow_left₀ (abs_nonneg _) d 2
  --> d2 : |‖z + t • u‖ - ‖z‖| ^ 2 ≤ (|t| * M * ‖z‖) ^ 2
  simp only [mul_pow, sq_abs] at tu2 d2
  --> tu2 : ‖t • u‖ ^ 2 ≤ t ^ 2 * M ^ 2 * ‖z‖ ^ 2;  d2 : (‖z + t • u‖ - ‖z‖) ^ 2 ≤ t ^ 2 * M ^ 2 * ‖z‖ ^ 2
  generalize ‖z + t • u‖ = s at *; generalize ‖z‖ = r at *
  --> s r : ℝ;  h : ‖u‖ ≤ M * r;  r0 : 0 < r;  tu : ‖t • u‖ ≤ |t| * M * r
  --> tu2 : ‖t • u‖ ^ 2 ≤ t ^ 2 * M ^ 2 * r ^ 2;  d : |s - r| ≤ |t| * M * r
  --> s2 : s ^ 2 = r ^ 2 + 2 * (t * ⟪z, u⟫) + ‖t • u‖ ^ 2;  d2 : (s - r) ^ 2 ≤ t ^ 2 * M ^ 2 * r ^ 2
  --> ⊢ |1 / s - 1 / r - t * -(⟪z, u⟫ / r ^ 3)| ≤ t ^ 2 * ((1 + M + 3 * M ^ 2) * (1 / r))
  have hs : r / 2 ≤ s := by nlinarith [(abs_le.1 d).1]
  have s0 : 0 < s := by linarith
  rw [show 1 / s - 1 / r - t * -(⟪z, u⟫ / r ^ 3) = ((s - r) ^ 2 * (r / s + 1 / 2) - ‖t • u‖ ^ 2 / 2) / r ^ 3 by
    field_simp; /-> ⊢ (r ^ 2 * (r - s) - -(s * t * ⟪z, u⟫)) * 2 = (s - r) ^ 2 * (r * 2 + s) - s * ‖t • u‖ ^ 2 -/ linear_combination (-s) * s2]
  --> ⊢ |((s - r) ^ 2 * (r / s + 1 / 2) - ‖t • u‖ ^ 2 / 2) / r ^ 3| ≤ t ^ 2 * ((1 + M + 3 * M ^ 2) * (1 / r))
  rw [abs_div, abs_of_pos (pow_pos r0 3)]
  --> ⊢ |(s - r) ^ 2 * (r / s + 1 / 2) - ‖t • u‖ ^ 2 / 2| / r ^ 3 ≤ t ^ 2 * ((1 + M + 3 * M ^ 2) * (1 / r))
  grw [abs_sub]; rw [abs_of_nonneg (by positivity), abs_of_nonneg (by positivity)]
  --> ⊢ ((s - r) ^ 2 * (r / s + 1 / 2) + ‖t • u‖ ^ 2 / 2) / r ^ 3 ≤ t ^ 2 * ((1 + M + 3 * M ^ 2) * (1 / r))
  grw [d2, tu2, show r / s ≤ 2 by rw [div_le_iff₀ s0]; /-> ⊢ r ≤ 2 * s -/ linarith]
  --> ⊢ (t ^ 2 * M ^ 2 * r ^ 2 * (2 + 1 / 2) + t ^ 2 * M ^ 2 * r ^ 2 / 2) / r ^ 3 ≤ …
  field_simp; /-> ⊢ t ^ 2 * M ^ 2 * (2 ^ 2 + 1 + 1) ≤ t ^ 2 * 2 * (1 + M + M ^ 2 * 3) -/ nlinarith [sq_nonneg t, mul_nonneg (sq_nonneg t) hM]
end
def cw (x : Config N) : ℝ := 1 + ∑ i, ∑ j, 1 / ‖x i - x j‖ + ∑ i, vn (x i)
def wt (ψ : Config N → ℝ) (x : Config N) : ℝ := ∑ i, gradSqOf i ψ x + cw x * ψ x ^ 2
@[fun_prop] theorem decays_wt {ψ : Config N → ℝ} (h : Trial ψ) : Decays (wt ψ) := by unfold wt cw vn; /-> ⊢ Decays fun x => ∑ i, gradSqOf i ψ x + (1 + ∑ i, ∑ j, 1 / ‖x i - x j‖ + ∑ i, ∑ s ∈ range 6, nZ s / ‖x i - P s‖) * ψ x ^ 2 -/ fun_prop
theorem cw_parts (x : Config N) : 0 ≤ ∑ i, ∑ j, 1 / ‖x i - x j‖ ∧ 0 ≤ ∑ i, vn (x i) :=
  ⟨by positivity, sum_nonneg fun _ _ => vn_nonneg _⟩
theorem cw_ge (x : Config N) : 1 ≤ cw x := by have := cw_parts x; unfold cw; /-> this : 0 ≤ ∑ i, ∑ j, 1 / ‖x i - x j‖ ∧ 0 ≤ ∑ i, vn (x i)  ⊢ 1 ≤ 1 + ∑ i, ∑ j, 1 / ‖x i - x j‖ + ∑ i, vn (x i) -/ linarith
theorem gsq_nonneg (i : Fin N) (ψ x) : 0 ≤ gradSqOf i ψ x := by unfold gradSqOf; /-> ⊢ 0 ≤ ∑ k, pd (unitOf i k) ψ x ^ 2 -/ positivity
theorem den_le : ∃ C, ∀ (ψ : Config N → ℝ) x, ((Mol N).potential x - E0 N) * ψ x ^ 2 ≤ C * (cw x * ψ x ^ 2) ∧ 0 ≤ C := by
  refine ⟨1 + |nuclearRepulsion nuclei - E0 N|, fun ψ x => ⟨?_, by positivity⟩⟩
  --> ψ : Config N → ℝ;  x : Fin N → Space
  --> ⊢ ((Mol N).potential x - E0 N) * ψ x ^ 2 ≤ (1 + |nuclearRepulsion nuclei - E0 N|) * (cw x * ψ x ^ 2)
  rw [← mul_assoc]; gcongr
  --> ⊢ (Mol N).potential x - E0 N ≤ (1 + |nuclearRepulsion nuclei - E0 N|) * cw x
  have := cw_parts x
  --> this : 0 ≤ ∑ i, ∑ j, 1 / ‖x i - x j‖ ∧ 0 ≤ ∑ i, vn (x i)
  have h := le_mul_of_one_le_right (abs_nonneg (nuclearRepulsion nuclei - E0 N)) (cw_ge x)
  --> h : |nuclearRepulsion nuclei - E0 N| ≤ |nuclearRepulsion nuclei - E0 N| * cw x
  rw [pot_eq]; unfold cw at *; /-> h : |nuclearRepulsion nuclei - E0 N| ≤ |nuclearRepulsion nuclei - E0 N| * (1 + ∑ i, ∑ j, 1 / ‖x i - x j‖ + ∑ i, vn (x i))  ⊢ (∑ i, ∑ j, 1 / ‖x i - x j‖) / 2 - ∑ i, vn (x i) + nuclearRepulsion nuclei - E0 N ≤ … * (1 + ∑ i, ∑ j, 1 / ‖x i - x j‖ + ∑ i, vn (x i)) -/ linarith [le_abs_self (nuclearRepulsion nuclei - E0 N)]
theorem near {ε : ℝ} (h : 0 < ε) : ∀ᶠ ψ in nearGround (Mol N), Test ψ ∧ Pauli 7 ψ ∧ ∫ x, ψ x ^ 2 = 1 ∧ ∫ x, den ψ x ≤ ε := by
  refine eventually_nearGround.2 ⟨ε, h, fun ψ hs he => ?_⟩
  --> ψ : (Fin N → Space) → ℝ;  hs : (Mol N).IsState ψ;  he : (Mol N).energy ψ ≤ (Mol N).groundEnergy + ε
  have t : Test ψ := ⟨hs.1, hs.2.1⟩
  exact ⟨t, hs.2.2.1, hs.2.2.2, by rw [int_den t.trial, hs.2.2.2, E0]; /-> ⊢ (Mol N).energy ψ - (Mol N).groundEnergy * 1 ≤ ε -/ linarith⟩
theorem wt_bound : ∃ B > 0, ∀ᶠ ψ in nearGround (Mol N), ∫ x, wt ψ x ≤ B := by
  have m : Mild fun x : Config N => cw x - 4 * ((Mol N).potential x - E0 N) := by
    simp only [cw, vn, molecule]; /-> ⊢ Mild fun x => 1 + ∑ i, ∑ j, 1 / ‖x i - x j‖ + ∑ i, ∑ s ∈ range 6, nZ s / ‖x i - P s‖ - 4 * (coulomb nuclei x + nuclearRepulsion nuclei - E0 N) -/ fun_prop
  obtain ⟨C, hC⟩ := m.small 1 one_pos
  --> C : ℝ
  --> hC : ∀ (ψ : Config N → ℝ), Test ψ → ∫ (x : Config N), |cw x - 4 * ((Mol N).potential x - E0 N)| * ψ x ^ 2 ≤ (1 * ∑ i, ∫ (x : Config N), gradSqOf i ψ x) + C * ∫ (x : Config N), ψ x ^ 2
  refine ⟨4 + |C|, by positivity, (near one_pos).mono fun ψ ⟨t, _, n, e⟩ => ?_⟩
  --> ψ : (Fin N → Space) → ℝ
  --> x✝ : Test ψ ∧ Pauli 7 ψ ∧ ∫ (x : Fin N → Space), ψ x ^ 2 = 1 ∧ ∫ (x : Config N), den ψ x ≤ 1
  --> t : Test ψ;  left✝ : Pauli 7 ψ;  n : ∫ (x : Fin N → Space), ψ x ^ 2 = 1
  --> e : ∫ (x : Config N), den ψ x ≤ 1  ⊢ ∫ (x : Config N), wt ψ x ≤ 4 + |C|
  have h := hC ψ t
  --> h : ∫ (x : Config N), |cw x - 4 * ((Mol N).potential x - E0 N)| * ψ x ^ 2 ≤ (1 * ∑ i, ∫ (x : Config N), gradSqOf i ψ x) + C * ∫ (x : Config N), ψ x ^ 2
  have i1 := (decays_den t.trial).integrable
  --> i1 : Integrable (den ψ) volume
  have i2 : Integrable fun x => |cw x - 4 * ((Mol N).potential x - E0 N)| * ψ x ^ 2 := by unfold cw vn; /-> ⊢ Integrable (fun x => |1 + ∑ i, ∑ j, 1 / ‖x i - x j‖ + ∑ i, ∑ s ∈ range 6, nZ s / ‖x i - P s‖ - 4 * ((Mol N).potential x - E0 N)| * ψ x ^ 2) volume -/ fun_prop
  have i3 : Integrable fun x => ∑ i, gradSqOf i ψ x := by fun_prop
  have := integral_mono ((decays_wt t.trial).integrable.fun_add i3) ((i1.const_mul 4).fun_add i2) fun x => by
    --> x : Config N
    --> ⊢ wt ψ x + ∑ i, gradSqOf i ψ x ≤ 4 * den ψ x + |cw x - 4 * ((Mol N).potential x - E0 N)| * ψ x ^ 2
    simp only [wt, den, ← sum_div]
    --> ⊢ ∑ i, gradSqOf i ψ x + cw x * ψ x ^ 2 + ∑ i, gradSqOf i ψ x ≤ 4 * ((∑ i, gradSqOf i ψ x) / 2 + ((Mol N).potential x - E0 N) * ψ x ^ 2) + …
    linarith [mul_le_mul_of_nonneg_right (le_abs_self (cw x - 4 * ((Mol N).potential x - E0 N))) (sq_nonneg (ψ x))]
  --> this : ∫ (x : Config N), wt ψ x + ∑ i, gradSqOf i ψ x ≤ ∫ (x : Config N), 4 * den ψ x + |cw x - 4 * ((Mol N).potential x - E0 N)| * ψ x ^ 2
  rw [integral_add (decays_wt t.trial).integrable i3, integral_add (i1.const_mul 4) i2, integral_const_mul, integral_finsetSum _ (by fun_prop)] at this
  --> this : (∫ (a : Config N), wt ψ a) + ∑ i, ∫ (a : Config N), gradSqOf i ψ a ≤ (4 * ∫ (a : Config N), den ψ a) + ∫ (a : Config N), |cw a - 4 * ((Mol N).potential a - E0 N)| * ψ a ^ 2
  rw [n] at h; /-> h : ∫ (x : Config N), |cw x - 4 * ((Mol N).potential x - E0 N)| * ψ x ^ 2 ≤ (1 * ∑ i, ∫ (x : Config N), gradSqOf i ψ x) + C * 1 -/ linarith [le_abs_self C]
/-- A first variation is nonnegative in the limit. -/
theorem first_var {b : (Config N → ℝ) → Config N → ℝ} (hb : ∀ ψ, Test ψ → Integrable (b ψ)) {C : ℝ} (hC : 0 ≤ C)
    (h : ∀ᶠ t in 𝓝 (0:ℝ), ∀ ψ, Test ψ → Pauli 7 ψ → ∃ G, Integrable G ∧ 0 ≤ ∫ x, G x ∧
      ∀ x, G x ≤ den ψ x + t * b ψ x + t ^ 2 * (C * wt ψ x)) {η : ℝ} (hη : 0 < η) :
    ∀ᶠ ψ in nearGround (Mol N), -η ≤ ∫ x, b ψ x := by
  obtain ⟨B, hB, hw⟩ := wt_bound (N := N)
  --> B : ℝ;  hB : B > 0;  hw : ∀ᶠ (ψ : Config N → ℝ) in nearGround (Mol N), ∫ (x : Config N), wt ψ x ≤ B
  obtain ⟨t, ht, h, s⟩ := (h.and (ContinuousAt.eventually_lt (f := fun t => t * (C * B)) (g := fun _ => η / 2) (by fun_prop) (by fun_prop) (by simpa))).exists_gt
  --> t : ℝ;  ht : 0 < t
  --> h : ∀ (ψ : (Fin N → Space) → ℝ), Test ψ → Pauli 7 ψ → ∃ G, Integrable G volume ∧ 0 ≤ ∫ (x : Config N), G x ∧ ∀ (x : Config N), G x ≤ den ψ x + t * b ψ x + t ^ 2 * (C * wt ψ x)
  --> s : t * (C * B) < η / 2
  filter_upwards [hw, near (show 0 < t * (η / 2) by positivity)] with ψ hw ⟨T, p, _, e⟩
  --> ψ : Config N → ℝ;  hw : ∫ (x : Config N), wt ψ x ≤ B;  T : Test ψ;  p : Pauli 7 ψ
  --> left✝ : ∫ (x : Fin N → Space), ψ x ^ 2 = 1;  e : ∫ (x : Config N), den ψ x ≤ t * (η / 2)
  obtain ⟨G, iG, nn, le⟩ := h ψ T p
  --> G : Config N → ℝ;  iG : Integrable G volume;  nn : 0 ≤ ∫ (x : Config N), G x
  --> le : ∀ (x : Config N), G x ≤ den ψ x + t * b ψ x + t ^ 2 * (C * wt ψ x)
  have i1 := (decays_den T.trial).integrable
  --> i1 : Integrable (den ψ) volume
  have i2 := (hb ψ T).const_mul t
  --> i2 : Integrable (fun x => t * b ψ x) volume
  have i3 := ((decays_wt T.trial).integrable.const_mul C).const_mul (t ^ 2)
  --> i3 : Integrable (fun x => t ^ 2 * (C * wt ψ x)) volume
  have := nn.trans (integral_mono iG ((i1.fun_add i2).fun_add i3) le)
  --> this : 0 ≤ ∫ (x : Config N), den ψ x + t * b ψ x + t ^ 2 * (C * wt ψ x)
  rw [integral_add (i1.fun_add i2) i3, integral_add i1 i2] at this
  --> this : 0 ≤ ((∫ (a : Config N), den ψ a) + ∫ (a : Config N), t * b ψ a) + ∫ (a : Config N), t ^ 2 * (C * wt ψ a)
  simp only [integral_const_mul] at this
  --> this : 0 ≤ ((∫ (a : Config N), den ψ a) + t * ∫ (a : Config N), b ψ a) + t ^ 2 * (C * ∫ (a : Config N), wt ψ a)
  grw [hw, e] at this
  --> this : 0 ≤ (t * (η / 2) + t * ∫ (a : Config N), b ψ a) + t ^ 2 * (C * B)
  refine le_of_mul_le_mul_left ?_ ht
  --> ⊢ t * -η ≤ t * ∫ (x : Config N), b ψ x
  nlinarith

theorem mult_var {q : Space → ℝ} (hq : Differentiable ℝ q) {M : ℝ} (h0 : ∀ y, |q y| ≤ M) (h1 : ∀ k y, |pd (unit k) q y| ≤ M) {η : ℝ} (hη : 0 < η) :
    ∀ᶠ ψ in nearGround (Mol N), Integrable (fun x => (∑ i, q (x i)) * den ψ x + ∑ i, ψ x * ⟪gr q (x i), grOf i ψ x⟫ / 2) ∧
      -η ≤ ∫ x, ((∑ i, q (x i)) * den ψ x + ∑ i, ψ x * ⟪gr q (x i), grOf i ψ x⟫ / 2) := by
  have hM := (abs_nonneg _).trans (h0 0)
  --> hM : 0 ≤ M
  have tq : Tempered q := .of_fderiv hq (4 * M) 0 fun y => by
    --> y : Space  ⊢ ‖q y‖ + ‖fderiv ℝ q y‖ ≤ 4 * M * (1 + ‖y‖) ^ 0
    have : ‖fderiv ℝ q y‖ ≤ 3 * M := ContinuousLinearMap.opNorm_le_bound _ (by positivity) fun v => by
      --> v : Space  ⊢ ‖(fderiv ℝ q y) v‖ ≤ 3 * M * ‖v‖
      change ‖pd v q y‖ ≤ _
      --> ⊢ ‖pd v q y‖ ≤ 3 * M * ‖v‖
      rw [Sphere.pd_eq_sum]
      --> ⊢ ‖∑ k, v.ofLp k * pd (unit k) q y‖ ≤ 3 * M * ‖v‖
      refine (norm_sum_le_of_le (n := fun _ => ‖v‖ * M) _ fun k _ => ?_).trans (by simp; /-> ⊢ 3 * (‖v‖ * M) ≤ 3 * M * ‖v‖ -/ linarith)
      --> k : Fin 3;  x✝ : k ∈ univ  ⊢ ‖v.ofLp k * pd (unit k) q y‖ ≤ ‖v‖ * M
      rw [norm_mul]; /-> ⊢ ‖v.ofLp k‖ * ‖pd (unit k) q y‖ ≤ ‖v‖ * M -/ exact mul_le_mul (PiLp.norm_apply_le v k) (h1 k y) (norm_nonneg _) (norm_nonneg _)
    simp; /-> ⊢ |q y| + ‖fderiv ℝ q y‖ ≤ 4 * M -/ linarith [h0 y]
  have I (ψ : Config N → ℝ) (T : Test ψ) : Integrable fun x => (∑ i, q (x i)) * den ψ x + ∑ i, ψ x * ⟪gr q (x i), grOf i ψ x⟫ / 2 := by
    have a (k) (i : Fin N) : Slow fun x : Config N => pd (unit k) q (x i) := (Slow.pd tq _).comp (Tempered.apply i)
    simp only [grOf_inner, gr]
    --> ⊢ Integrable (fun x => (∑ i, q (x i)) * den ψ x + ∑ x_1, (ψ x * ∑ x_2, pd (unit x_2) q (x x_1) * pd (unitOf x_1 x_2) ψ x) / 2) volume
    refine Integrable.fun_add (by unfold den; fun_prop) (integrable_finsetSum _ fun i _ => Integrable.div_const ?_ _)
    --> i : Fin N;  x✝ : i ∈ univ
    --> ⊢ Integrable (fun x => ψ x * ∑ x_1, pd (unit x_1) q (x i) * pd (unitOf i x_1) ψ x) volume
    have b : Slow fun x : Config N => ∑ k, pd (unit k) q (x i) * pd (unitOf i k) ψ x := Slow.sum _ fun k _ => (a k i).mul (T.pd _).slow
    exact (show ∀ f : Config N → ℝ, Slow f → Integrable fun x => ψ x * f x from fun f hf => by fun_prop) _ b
  refine ((near one_pos).mono fun ψ h => I ψ h.1).and ?_
  --> ⊢ ∀ᶠ (ψ : Config N → ℝ) in nearGround (Mol N), …
  obtain ⟨C, hC⟩ := den_le (N := N)
  --> C : ℝ
  --> hC : ∀ (ψ : Config N → ℝ) (x : Fin N → Space), ((Mol N).potential x - E0 N) * ψ x ^ 2 ≤ C * (cw x * ψ x ^ 2) ∧ 0 ≤ C
  have C0 := (hC 0 0).2
  --> C0 : 0 ≤ C
  refine first_var I (C := (N * M) ^ 2 * (1 + C) + 3 * N * M ^ 2) (by positivity) (.of_forall fun t ψ T p => ?_) hη
  --> t : ℝ;  ψ : (Fin N → Space) → ℝ;  T : Test ψ;  p : Pauli 7 ψ
  --> ⊢ ∃ G, Integrable G volume ∧ 0 ≤ ∫ (x : Config N), G x ∧ ∀ (x : Config N), G x ≤ den ψ x + t * ((∑ i, q (x i)) * den ψ x + …) + t ^ 2 * (((↑N * M) ^ 2 * (1 + C) + 3 * ↑N * M ^ 2) * wt ψ x)
  set χ := fun x : Config N => (1 + t / 2 * ∑ i, q (x i)) * ψ x with eχ
  have tχ : Trial χ := by fun_prop
  refine ⟨den χ, (decays_den tχ).integrable, den_nonneg tχ fun i j a b x => ?_, fun x => ?_⟩
  --> i j : Fin N;  a : i ≠ j;  b : ↑i < 7 ↔ ↑j < 7;  x : Fin N → Space  ⊢ χ (x ∘ ⇑(Equiv.swap i j)) = -χ x
  · simp only [χ, p i j a b, comp_apply, Equiv.sum_comp (Equiv.swap i j) fun i => q (x i)]; /-> ⊢ (1 + t / 2 * ∑ i, q (x i)) * -ψ x = -((1 + t / 2 * ∑ i, q (x i)) * ψ x) -/ ring
  --> x : Config N  ⊢ den χ x ≤ …
  have dψ := T.differentiable
  --> dψ : Differentiable ℝ ψ
  have d (i k) : pd (unitOf i k) χ x = t / 2 * pd (unit k) q (x i) * ψ x + (1 + t / 2 * ∑ i, q (x i)) * pd (unitOf i k) ψ x := by
    rw [eχ, pd_mul (by fun_prop) (dψ x), pd_add (by fun_prop) (by fun_prop), pd_const, pd_const_mul, pd_sum _ (by fun_prop)]
    --> ⊢ (0 + t / 2 * ∑ i_1, pd (unitOf i k) (fun x => q (x i_1)) x) * ψ x + … = t / 2 * pd (unit k) q (x i) * ψ x + (1 + t / 2 * ∑ i, q (x i)) * pd (unitOf i k) ψ x
    simp [pd_particle _ _ _ (hq _)]
  have hh : (∑ i, q (x i)) ^ 2 ≤ (N * M) ^ 2 := by
    rw [← sq_abs]; gcongr; grw [abs_sum_le_sum_abs, sum_le_sum fun i _ => h0 (x i)]; /-> ⊢ ∑ i, M ≤ ↑N * M -/ simp
  have ex : χ x = (1 + t / 2 * ∑ i, q (x i)) * ψ x := rfl
  generalize ∑ i, q (x i) = h at *
  --> h : ℝ
  --> d : ∀ (i : Fin N) (k : Fin 3), pd (unitOf i k) χ x = t / 2 * pd (unit k) q (x i) * ψ x + (1 + t / 2 * h) * pd (unitOf i k) ψ x
  --> hh : h ^ 2 ≤ (↑N * M) ^ 2;  ex : χ x = (1 + t / 2 * h) * ψ x
  --> ⊢ den χ x ≤ den ψ x + t * (h * den ψ x + …) + …
  have k1 (i) : gradSqOf i χ x ≤ (1 + t * h + t ^ 2 * (N * M) ^ 2) * gradSqOf i ψ x + t * (ψ x * ⟪gr q (x i), grOf i ψ x⟫) + 3 * (t ^ 2 * M ^ 2 * ψ x ^ 2) := by
    have (k : Fin 3) : pd (unitOf i k) χ x ^ 2 ≤ (1 + t * h + t ^ 2 * (N * M) ^ 2) * pd (unitOf i k) ψ x ^ 2 + t * (ψ x * (pd (unit k) q (x i) * pd (unitOf i k) ψ x)) + t ^ 2 * M ^ 2 * ψ x ^ 2 := by
      have h2 : pd (unit k) q (x i) ^ 2 ≤ M ^ 2 := by rw [← sq_abs]; gcongr; /-> ⊢ |pd (unit k) q (x i)| ≤ M -/ exact h1 _ _
      grw [← hh, ← h2, d]
      --> ⊢ (t / 2 * pd (unit k) q (x i) * ψ x + (1 + t / 2 * h) * pd (unitOf i k) ψ x) ^ 2 ≤ (1 + t * h + t ^ 2 * h ^ 2) * pd (unitOf i k) ψ x ^ 2 + … + t ^ 2 * pd (unit k) q (x i) ^ 2 * ψ x ^ 2
      linarith [sq_nonneg (t * h * pd (unitOf i k) ψ x - t * pd (unit k) q (x i) * ψ x), sq_nonneg (t * h * pd (unitOf i k) ψ x), sq_nonneg (t * pd (unit k) q (x i) * ψ x)]
    simp only [gradSqOf, grOf_inner, gr, Fin.sum_univ_three]; /-> ⊢ pd (unitOf i 0) χ x ^ 2 + pd (unitOf i 1) χ x ^ 2 + pd (unitOf i 2) χ x ^ 2 ≤ (1 + t * h + t ^ 2 * (↑N * M) ^ 2) * (pd (unitOf i 0) ψ x ^ 2 + pd (unitOf i 1) ψ x ^ 2 + pd (unitOf i 2) ψ x ^ 2) + t * (ψ x * (pd (unit 0) q (x i) * pd (unitOf i 0) ψ x + pd (unit 1) q (x i) * pd (unitOf i 1) ψ x + pd (unit 2) q (x i) * pd (unitOf i 2) ψ x)) + 3 * (t ^ 2 * M ^ 2 * ψ x ^ 2) -/ linarith [this 0, this 1, this 2]
  have k2 := sum_le_sum fun i (_ : i ∈ univ) => k1 i
  --> k2 : ∑ i, gradSqOf i χ x ≤ ∑ i, ((1 + t * h + t ^ 2 * (↑N * M) ^ 2) * gradSqOf i ψ x + t * (ψ x * ⟪gr q (x i), grOf i ψ x⟫) + 3 * (t ^ 2 * M ^ 2 * ψ x ^ 2))
  simp only [den, wt, ex, ← sum_div, sum_add_distrib, ← mul_sum, sum_const, card_univ, Fintype.card_fin, nsmul_eq_mul] at k2 ⊢
  --> k2 : ∑ i, gradSqOf i χ x ≤ (1 + t * h + t ^ 2 * (↑N * M) ^ 2) * ∑ i, gradSqOf i ψ x + t * (ψ x * ∑ i, ⟪gr q (x i), grOf i ψ x⟫) + 3 * (t ^ 2 * M ^ 2 * (↑N * ψ x ^ 2))
  --> ⊢ (∑ i, gradSqOf i χ x) / 2 + ((Mol N).potential x - E0 N) * ((1 + t / 2 * h) * ψ x) ^ 2 ≤ (∑ i, gradSqOf i ψ x) / 2 + ((Mol N).potential x - E0 N) * ψ x ^ 2 + t * (h * ((∑ i, gradSqOf i ψ x) / 2 + ((Mol N).potential x - E0 N) * ψ x ^ 2) + (ψ x * ∑ i, ⟪gr q (x i), grOf i ψ x⟫) / 2) + t ^ 2 * (… * (∑ i, gradSqOf i ψ x + cw x * ψ x ^ 2))
  have g0 : 0 ≤ ∑ i, gradSqOf i ψ x := sum_nonneg fun _ _ => gsq_nonneg ..
  have c1 := le_mul_of_one_le_left (sq_nonneg (ψ x)) (cw_ge x)
  --> c1 : ψ x ^ 2 ≤ cw x * ψ x ^ 2
  have c0 := (sq_nonneg _).trans c1
  --> c0 : 0 ≤ cw x * ψ x ^ 2
  have a1 : t ^ 2 * (h ^ 2 * (((Mol N).potential x - E0 N) * ψ x ^ 2)) ≤ t ^ 2 * ((N * M) ^ 2 * (C * (cw x * ψ x ^ 2))) := by
    grw [(hC ψ x).1, hh]
  have a2 : t ^ 2 * N * M ^ 2 * ψ x ^ 2 ≤ t ^ 2 * N * M ^ 2 * (cw x * ψ x ^ 2) := by gcongr
  generalize cw x * ψ x ^ 2 = u at *; generalize ∑ i, gradSqOf i ψ x = g at *
  --> u : ℝ;  c1 : ψ x ^ 2 ≤ u;  c0 : 0 ≤ u
  --> a1 : t ^ 2 * (h ^ 2 * (((Mol N).potential x - E0 N) * ψ x ^ 2)) ≤ t ^ 2 * ((↑N * M) ^ 2 * (C * u))
  --> a2 : t ^ 2 * ↑N * M ^ 2 * ψ x ^ 2 ≤ t ^ 2 * ↑N * M ^ 2 * u;  g : ℝ
  --> k2 : ∑ i, gradSqOf i χ x ≤ (1 + t * h + t ^ 2 * (↑N * M) ^ 2) * g + … + …;  g0 : 0 ≤ g
  --> ⊢ … ≤ g / 2 + … + t * (h * (g / 2 + …) + …) + t ^ 2 * (… * (g + u))
  have : 0 ≤ t ^ 2 * ((N * M) ^ 2 * (g / 2 + u + C * g + 3 / 4 * C * u) + 3 * N * M ^ 2 * (g + u / 2)) := by positivity
  linarith

def dV (g : Space → Space) (x : Config N) : ℝ :=
  ∑ i, ∑ s ∈ range 6, nZ s * (⟪x i - P s, g (x i)⟫ / ‖x i - P s‖ ^ 3) - (∑ i, ∑ j, ⟪x i - x j, g (x i) - g (x j)⟫ / ‖x i - x j‖ ^ 3) / 2
theorem ex_pot {g : Space → Space} {M : NNReal} (lip : LipschitzWith M g) (g0 : ∀ s < 6, g (P s) = 0) :
    Ex (fun t (x : Config N) => (Mol N).potential (fun i => x i + t • g (x i)) - E0 N) (fun x => (Mol N).potential x - E0 N) (dV g) cw := by
  have e1 := Ex.sum (w := cw) univ fun i _ => Ex.sum univ fun j _ =>
    (ex_coul (fun x : Config N => x i - x j) (fun x => g (x i) - g (x j)) M.2 fun x => lip.norm_sub_le _ _).scale id (fun _ => 1 / 2) fun x => by
      --> i : Fin N;  x✝¹ : i ∈ univ;  j : Fin N;  x✝ : j ∈ univ;  x : Config N
      --> ⊢ 1 / ‖id x i - id x j‖ * |1 / 2| ≤ cw x
      have a := single_le_sum (f := fun j => 1 / ‖x i - x j‖) (fun _ _ => by positivity) (mem_univ j)
      --> a : 1 / ‖x i - x j‖ ≤ ∑ x_1, 1 / ‖x i - x x_1‖
      have b := single_le_sum (f := fun i => ∑ j, 1 / ‖x i - x j‖) (fun _ _ => by positivity) (mem_univ i)
      --> b : ∑ j, 1 / ‖x i - x j‖ ≤ ∑ x_1, ∑ j, 1 / ‖x x_1 - x j‖
      have := cw_parts x
      --> this : 0 ≤ ∑ i, ∑ j, 1 / ‖x i - x j‖ ∧ 0 ≤ ∑ i, vn (x i)
      rw [abs_of_pos (by norm_num)]; simp only [id, cw]; /-> ⊢ 1 / ‖x i - x j‖ * (1 / 2) ≤ 1 + ∑ i, ∑ j, 1 / ‖x i - x j‖ + ∑ i, vn (x i) -/ linarith
  --> e1 : Ex (fun t x => ∑ i, ∑ i_1, 1 / ‖id x i - id x i_1 + t • (g (id x i) - g (id x i_1))‖ * (1 / 2)) (fun x => ∑ i, ∑ i_1, 1 / ‖id x i - id x i_1‖ * (1 / 2)) (fun x => ∑ i, ∑ i_1, -(⟪id x i - id x i_1, g (id x i) - g (id x i_1)⟫ / ‖id x i - id x i_1‖ ^ 3) * (1 / 2)) cw
  have e2 := Ex.sum (w := cw) univ fun i _ => Ex.sum (range 6) fun s hs =>
    (ex_coul (fun x : Config N => x i - P s) (fun x => g (x i)) M.2 fun x => by simpa [g0 s (mem_range.1 hs)] using lip.norm_sub_le (x i) (P s)).scale id (fun _ => -nZ s) fun x => by
      --> i : Fin N;  x✝ : i ∈ univ;  s : ℕ;  hs : s ∈ range 6;  x : Config N
      --> ⊢ 1 / ‖id x i - P s‖ * |(-nZ s)| ≤ cw x
      have a : _ ≤ vn (x i) := single_le_sum (f := fun s => nZ s / ‖x i - P s‖) (fun s _ => by have := nZ_pos s; positivity) hs
      --> a : nZ s / ‖x i - P s‖ ≤ vn (x i)
      have b := single_le_sum (f := fun i => vn (x i)) (fun _ _ => vn_nonneg _) (mem_univ i)
      --> b : vn (x i) ≤ ∑ x_1, vn (x x_1)
      have := cw_parts x
      --> this : 0 ≤ ∑ i, ∑ j, 1 / ‖x i - x j‖ ∧ 0 ≤ ∑ i, vn (x i)
      rw [abs_neg, abs_of_pos (nZ_pos s), one_div_mul_eq_div]; simp only [id, cw]; /-> ⊢ nZ s / ‖x i - P s‖ ≤ 1 + ∑ i, ∑ j, 1 / ‖x i - x j‖ + ∑ i, vn (x i) -/ linarith
  --> e2 : Ex (fun t x => ∑ i, ∑ i_1 ∈ range 6, 1 / ‖id x i - P i_1 + t • g (id x i)‖ * -nZ i_1) (fun x => ∑ i, ∑ i_1 ∈ range 6, 1 / ‖id x i - P i_1‖ * -nZ i_1) (fun x => ∑ i, ∑ i_1 ∈ range 6, -(⟪id x i - P i_1, g (id x i)⟫ / ‖id x i - P i_1‖ ^ 3) * -nZ i_1) cw
  have e3 : Ex (fun _ (_ : Config N) => nuclearRepulsion nuclei - E0 N) (fun _ => nuclearRepulsion nuclei - E0 N) (fun _ => 0) cw :=
    ⟨_, abs_nonneg _, .of_forall fun t x => ⟨le_mul_of_one_le_right (abs_nonneg _) (cw_ge x), by have := cw_ge x; simp; /-> t : ℝ;  x : Config N;  this : 1 ≤ cw x  ⊢ 0 ≤ |nuclearRepulsion nuclei - E0 N| * cw x ∧ 0 ≤ t ^ 2 * (|nuclearRepulsion nuclei - E0 N| * cw x) -/ constructor <;> positivity⟩⟩
  --> e3 : Ex (fun x x_1 => nuclearRepulsion nuclei - E0 N) (fun x => nuclearRepulsion nuclei - E0 N) (fun x => 0) cw
  convert (e1.add e2).add e3 using 1
  --> ⊢ … = fun t x => ∑ i, ∑ i_1, 1 / ‖id x i - id x i_1 + t • (g (id x i) - g (id x i_1))‖ * (1 / 2) + ∑ i, ∑ i_1 ∈ range 6, 1 / ‖id x i - P i_1 + t • g (id x i)‖ * -nZ i_1 + (nuclearRepulsion nuclei - E0 N)
  · funext t x
    --> t : ℝ;  x : Config N
    --> ⊢ ((Mol N).potential fun i => x i + t • g (x i)) - E0 N = ∑ i, ∑ i_1, 1 / ‖id x i - id x i_1 + t • (g (id x i) - g (id x i_1))‖ * (1 / 2) + ∑ i, ∑ i_1 ∈ range 6, 1 / ‖id x i - P i_1 + t • g (id x i)‖ * -nZ i_1 + (nuclearRepulsion nuclei - E0 N)
    have a (i j) : x i + t • g (x i) - (x j + t • g (x j)) = x i - x j + t • (g (x i) - g (x j)) := by module
    simp only [pot_eq, a]
    --> ⊢ (∑ x_1, ∑ x_2, 1 / ‖x x_1 - x x_2 + t • (g (x x_1) - g (x x_2))‖) / 2 - ∑ i, vn (x i + t • g (x i)) + nuclearRepulsion nuclei - E0 N = …
    simp only [id, vn, ← sum_mul, mul_neg, sum_neg_distrib, add_sub_right_comm _ _ (P _)]
    --> ⊢ … - ∑ i, ∑ x_1 ∈ range 6, nZ x_1 / ‖x i - P x_1 + t • g (x i)‖ + nuclearRepulsion nuclei - E0 N = (∑ i, ∑ i_1, 1 / ‖x i - x i_1 + t • (g (x i) - g (x i_1))‖) * (1 / 2) + -∑ x_1, ∑ x_2 ∈ range 6, 1 / ‖x x_1 - P x_2 + t • g (x x_1)‖ * nZ x_2 + (nuclearRepulsion nuclei - E0 N)
    simp only [one_div_mul_eq_div]; /-> ⊢ … = … + -∑ x_1, ∑ x_2 ∈ range 6, nZ x_2 / ‖x x_1 - P x_2 + t • g (x x_1)‖ + (nuclearRepulsion nuclei - E0 N) -/ ring
  --> ⊢ … = fun x => ∑ i, ∑ i_1, 1 / ‖id x i - id x i_1‖ * (1 / 2) + ∑ i, ∑ i_1 ∈ range 6, 1 / ‖id x i - P i_1‖ * -nZ i_1 + (nuclearRepulsion nuclei - E0 N)
  · funext x
    --> x : Config N  ⊢ (Mol N).potential x - E0 N = …
    simp only [pot_eq, id, vn, ← sum_mul, mul_neg, sum_neg_distrib]
    --> ⊢ (∑ i, ∑ j, 1 / ‖x i - x j‖) / 2 - ∑ i, ∑ s ∈ range 6, nZ s / ‖x i - P s‖ + nuclearRepulsion nuclei - E0 N = (∑ i, ∑ i_1, 1 / ‖x i - x i_1‖) * (1 / 2) + -∑ x_1, ∑ x_2 ∈ range 6, 1 / ‖x x_1 - P x_2‖ * nZ x_2 + (nuclearRepulsion nuclei - E0 N)
    simp only [one_div_mul_eq_div]; /-> ⊢ … = … + -∑ x_1, ∑ x_2 ∈ range 6, nZ x_2 / ‖x x_1 - P x_2‖ + (nuclearRepulsion nuclei - E0 N) -/ ring
  --> ⊢ dV g = fun x => ∑ i, ∑ i_1, -(⟪id x i - id x i_1, g (id x i) - g (id x i_1)⟫ / ‖id x i - id x i_1‖ ^ 3) * (1 / 2) + ∑ i, ∑ i_1 ∈ range 6, -(⟪id x i - P i_1, g (id x i)⟫ / ‖id x i - P i_1‖ ^ 3) * -nZ i_1 + 0
  · funext x
    --> x : Config N
    --> ⊢ dV g x = ∑ i, ∑ i_1, -(⟪id x i - id x i_1, g (id x i) - g (id x i_1)⟫ / ‖id x i - id x i_1‖ ^ 3) * (1 / 2) + ∑ i, ∑ i_1 ∈ range 6, -(⟪id x i - P i_1, g (id x i)⟫ / ‖id x i - P i_1‖ ^ 3) * -nZ i_1 + 0
    simp only [dV, id, neg_mul_neg, ← sum_mul, sum_neg_distrib, mul_comm (nZ _)]; /-> ⊢ ∑ x_1, ∑ x_2 ∈ range 6, ⟪x x_1 - P x_2, g (x x_1)⟫ / ‖x x_1 - P x_2‖ ^ 3 * nZ x_2 - (∑ i, ∑ j, ⟪x i - x j, g (x i) - g (x j)⟫ / ‖x i - x j‖ ^ 3) / 2 = (-∑ x_1, ∑ x_2, ⟪x x_1 - x x_2, g (x x_1) - g (x x_2)⟫ / ‖x x_1 - x x_2‖ ^ 3) * (1 / 2) + ∑ x_1, ∑ x_2 ∈ range 6, ⟪x x_1 - P x_2, g (x x_1)⟫ / ‖x x_1 - P x_2‖ ^ 3 * nZ x_2 + 0 -/ ring

theorem kin_le {S : Space →L[ℝ] Space} {M t : ℝ} (hS : ‖S‖ ≤ M) (ht : |t| * M < 1 / 2) {p q : Space} (h : q = 0 ∨ p = q + t • S q) :
    ‖q‖ ^ 2 / 2 ≤ ‖p‖ ^ 2 / 2 - t * ⟪p, S p⟫ + t ^ 2 * (4 * M ^ 2 * ‖p‖ ^ 2) := by
  have hM := (norm_nonneg _).trans hS
  --> hM : 0 ≤ M
  have b (v) : ‖t • S v‖ ≤ |t| * M * ‖v‖ := by rw [norm_smul, Real.norm_eq_abs, mul_assoc]; gcongr; /-> ⊢ ‖S v‖ ≤ M * ‖v‖ -/ exact S.le_of_opNorm_le hS v
  rw [← real_inner_smul_right, show t ^ 2 * (4 * M ^ 2 * ‖p‖ ^ 2) = 4 * (|t| * M * ‖p‖) ^ 2 by rw [← sq_abs t]; /-> ⊢ |t| ^ 2 * (4 * M ^ 2 * ‖p‖ ^ 2) = 4 * (|t| * M * ‖p‖) ^ 2 -/ ring]
  --> ⊢ ‖q‖ ^ 2 / 2 ≤ ‖p‖ ^ 2 / 2 - ⟪p, t • S p⟫ + 4 * (|t| * M * ‖p‖) ^ 2
  have k0 : 0 ≤ |t| * M := by positivity
  generalize |t| * M = k at *
  --> k : ℝ;  ht : k < 1 / 2;  b : ∀ (v : Space), ‖t • S v‖ ≤ k * ‖v‖;  k0 : 0 ≤ k
  --> ⊢ ‖q‖ ^ 2 / 2 ≤ ‖p‖ ^ 2 / 2 - ⟪p, t • S p⟫ + 4 * (k * ‖p‖) ^ 2
  rcases h with rfl | h
  --> ⊢ ‖0‖ ^ 2 / 2 ≤ ‖p‖ ^ 2 / 2 - ⟪p, t • S p⟫ + 4 * (k * ‖p‖) ^ 2
  · have := real_inner_le_norm p (t • S p); grw [b, ht.le] at this
    --> this : ⟪p, t • S p⟫ ≤ ‖p‖ * (1 / 2 * ‖p‖)
    simp only [norm_zero]; /-> ⊢ 0 ^ 2 / 2 ≤ ‖p‖ ^ 2 / 2 - ⟪p, t • S p⟫ + 4 * (k * ‖p‖) ^ 2 -/ linarith [sq_nonneg (k * ‖p‖)]
  --> h : p = q + t • S q
  have e : q = p - t • S q := eq_sub_of_add_eq h.symm
  have hq : ‖q‖ ≤ 2 * ‖p‖ := by have := norm_sub_le p (t • S q); rw [← e] at this; grw [b, ht.le] at this; /-> this : ‖q‖ ≤ ‖p‖ + 1 / 2 * ‖q‖ -/ linarith
  have n := norm_sub_sq_real p (t • S q); rw [← e] at n
  --> n : ‖q‖ ^ 2 = ‖p‖ ^ 2 - 2 * ⟪p, t • S q⟫ + ‖t • S q‖ ^ 2
  have e2 : t • S p = t • S q + t • S (t • S q) := by rw [← smul_add, ← map_add, ← h]
  have a1 := real_inner_le_norm p (t • S (t • S q)); grw [b, b, hq] at a1
  --> a1 : ⟪p, t • S (t • S q)⟫ ≤ ‖p‖ * (k * (k * (2 * ‖p‖)))
  have a2 : ‖t • S q‖ ^ 2 ≤ (k * (2 * ‖p‖)) ^ 2 := by grw [b, hq]
  rw [e2, inner_add_right]; /-> ⊢ ‖q‖ ^ 2 / 2 ≤ ‖p‖ ^ 2 / 2 - (⟪p, t • S q⟫ + ⟪p, t • S (t • S q)⟫) + 4 * (k * ‖p‖) ^ 2 -/ linarith

theorem virial {g : Space → Space} {S : Space → Space →L[ℝ] Space} {dv : Space → ℝ} {M : NNReal}
    (hg : ∀ y, HasFDerivAt g (S y) y) (hS : ∀ y, ‖S y‖ ≤ M) (sym : ∀ y u v, ⟪S y u, v⟫ = ⟪u, S y v⟫)
    (cS : Continuous S) (cd : Continuous dv) (g0 : ∀ s < 6, g (P s) = 0)
    (hdet : Ex (fun t y => (ContinuousLinearMap.id ℝ Space + t • S y).det) (fun _ => 1) dv fun _ => 1) {η : ℝ} (hη : 0 < η) :
    ∀ᶠ ψ in nearGround (Mol N), Integrable (fun x => (∑ i, dv (x i)) * den ψ x + (∑ i, -⟪grOf i ψ x, S (x i) (grOf i ψ x)⟫ + dV g x * ψ x ^ 2)) ∧
      -η ≤ ∫ x, ((∑ i, dv (x i)) * den ψ x + (∑ i, -⟪grOf i ψ x, S (x i) (grOf i ψ x)⟫ + dV g x * ψ x ^ 2)) := by
  have lip : LipschitzWith M g := lipschitzWith_of_nnnorm_fderiv_le (fun y => (hg y).differentiableAt) fun y => by rw [(hg y).fderiv]; /-> y : Space  ⊢ ‖S y‖₊ ≤ M -/ exact hS y
  have M0 := M.coe_nonneg
  --> M0 : 0 ≤ ↑M
  have k0 : Ex (fun t (z : Space × Space) => ‖z.2‖ ^ 2 / 2 - t * ⟪z.2, S z.1 z.2⟫ + t ^ 2 * (4 * M ^ 2 * ‖z.2‖ ^ 2))
      (fun z => ‖z.2‖ ^ 2 / 2) (fun z => -⟪z.2, S z.1 z.2⟫) fun z => ‖z.2‖ ^ 2 := by
    refine ⟨1 + M + 4 * M ^ 2, by positivity, .of_forall fun t z => ?_⟩
    --> t : ℝ;  z : Space × Space
    --> ⊢ |(fun z => ‖z.2‖ ^ 2 / 2) z| ≤ (1 + ↑M + 4 * ↑M ^ 2) * (fun z => ‖z.2‖ ^ 2) z ∧ |(fun z => -⟪z.2, (S z.1) z.2⟫) z| ≤ (1 + ↑M + 4 * ↑M ^ 2) * (fun z => ‖z.2‖ ^ 2) z ∧ |… t z - (fun z => ‖z.2‖ ^ 2 / 2) z - t * (fun z => -⟪z.2, (S z.1) z.2⟫) z| ≤ t ^ 2 * ((1 + ↑M + 4 * ↑M ^ 2) * (fun z => ‖z.2‖ ^ 2) z)
    have a : 0 ≤ ‖z.2‖ ^ 2 ∧ 0 ≤ M * ‖z.2‖ ^ 2 ∧ 0 ≤ M ^ 2 * ‖z.2‖ ^ 2 := ⟨by positivity, by positivity, by positivity⟩
    dsimp only
    --> ⊢ |‖z.2‖ ^ 2 / 2| ≤ (1 + ↑M + 4 * ↑M ^ 2) * ‖z.2‖ ^ 2 ∧ |(-⟪z.2, (S z.1) z.2⟫)| ≤ (1 + ↑M + 4 * ↑M ^ 2) * ‖z.2‖ ^ 2 ∧ |… - ‖z.2‖ ^ 2 / 2 - t * -⟪z.2, (S z.1) z.2⟫| ≤ t ^ 2 * ((1 + ↑M + 4 * ↑M ^ 2) * ‖z.2‖ ^ 2)
    refine ⟨by rw [abs_of_nonneg (by positivity)]; linarith, ?_, ?_⟩
    --> ⊢ |(-⟪z.2, (S z.1) z.2⟫)| ≤ (1 + ↑M + 4 * ↑M ^ 2) * ‖z.2‖ ^ 2
    · grw [abs_neg, abs_real_inner_le_norm, (S _).le_of_opNorm_le (hS _)]; /-> ⊢ ‖z.2‖ * (↑M * ‖z.2‖) ≤ (1 + ↑M + 4 * ↑M ^ 2) * ‖z.2‖ ^ 2 -/ linarith
    --> ⊢ |‖z.2‖ ^ 2 / 2 - t * ⟪z.2, (S z.1) z.2⟫ + t ^ 2 * (4 * ↑M ^ 2 * ‖z.2‖ ^ 2) - ‖z.2‖ ^ 2 / 2 - t * -⟪z.2, (S z.1) z.2⟫| ≤ t ^ 2 * ((1 + ↑M + 4 * ↑M ^ 2) * ‖z.2‖ ^ 2)
    · rw [show ∀ a b c : ℝ, a - t * b + c - a - t * -b = c by intros; ring, abs_of_nonneg (by positivity)]; gcongr; /-> ⊢ 4 * ↑M ^ 2 ≤ 1 + ↑M + 4 * ↑M ^ 2 -/ linarith
  have ek := Ex.sum univ fun (i : Fin N) _ => k0.comp (v := fun z : (Config N → ℝ) × Config N => wt z.1 z.2) (fun z : (Config N → ℝ) × Config N => (z.2 i, grOf i z.1 z.2)) fun z => by
    --> i : Fin N;  x✝ : i ∈ univ;  z : (Config N → ℝ) × Config N
    --> ⊢ ‖(z.2 i, grOf i z.1 z.2).2‖ ^ 2 ≤ wt z.1 z.2
    have := cw_ge z.2
    --> this : 1 ≤ cw z.2
    simp only [grOf_sq, wt]
    --> ⊢ gradSqOf i z.1 z.2 ≤ ∑ i, gradSqOf i z.1 z.2 + cw z.2 * z.1 z.2 ^ 2
    exact le_add_of_le_of_nonneg (single_le_sum (f := fun i => gradSqOf i z.1 z.2) (fun _ _ => gsq_nonneg ..) (mem_univ i)) (by positivity)
  --> ek : Ex (fun t x => ∑ i, (‖(x.2 i, grOf i x.1 x.2).2‖ ^ 2 / 2 - t * ⟪(x.2 i, grOf i x.1 x.2).2, (S (x.2 i, grOf i x.1 x.2).1) (x.2 i, grOf i x.1 x.2).2⟫ + t ^ 2 * (4 * ↑M ^ 2 * ‖(x.2 i, grOf i x.1 x.2).2‖ ^ 2))) (fun x => ∑ i, ‖(x.2 i, grOf i x.1 x.2).2‖ ^ 2 / 2) (fun x => ∑ i, -⟪(x.2 i, grOf i x.1 x.2).2, (S (x.2 i, grOf i x.1 x.2).1) (x.2 i, grOf i x.1 x.2).2⟫) fun z => wt z.1 z.2
  have ev := (ex_pot lip g0).scale (v := fun z : (Config N → ℝ) × Config N => wt z.1 z.2) (·.2) (fun z => z.1 z.2 ^ 2) fun z => by
    --> z : (Config N → ℝ) × Config N  ⊢ cw z.2 * |z.1 z.2 ^ 2| ≤ wt z.1 z.2
    rw [abs_sq]; /-> ⊢ cw z.2 * z.1 z.2 ^ 2 ≤ wt z.1 z.2 -/ exact le_add_of_nonneg_left (sum_nonneg fun _ _ => gsq_nonneg ..)
  --> ev : Ex (fun t y => (((Mol N).potential fun i => y.2 i + t • g (y.2 i)) - E0 N) * y.1 y.2 ^ 2) (fun y => ((Mol N).potential y.2 - E0 N) * y.1 y.2 ^ 2) (fun y => dV g y.2 * y.1 y.2 ^ 2) fun z => wt z.1 z.2
  have ej := Ex.prod univ fun i => hdet.comp (fun z : (Config N → ℝ) × Config N => z.2 i) fun _ => le_rfl
  --> ej : Ex (fun t x => ∏ i, (ContinuousLinearMap.id ℝ Space + t • S (x.2 i)).det) (fun x => 1) (fun x => ∑ i, dv (x.2 i)) fun x => 1
  obtain ⟨C, C0, hC⟩ := ej.mul (ek.add ev)
  --> C : ℝ;  C0 : C ≥ 0
  obtain ⟨D, D0, hD⟩ := ej
  --> D : ℝ;  D0 : D ≥ 0
  --> hD : ∀ᶠ (t : ℝ) in 𝓝 0, ∀ (x : (Config N → ℝ) × Config N), |(fun x => 1) x| ≤ D * (fun x => 1) x ∧ |(fun x => ∑ i, dv (x.2 i)) x| ≤ D * (fun x => 1) x ∧ |(fun t x => ∏ i, (ContinuousLinearMap.id ℝ Space + t • S (x.2 i)).det) t x - (fun x => 1) x - t * (fun x => ∑ i, dv (x.2 i)) x| ≤ t ^ 2 * (D * (fun x => 1) x)
  have fold (ψ : Config N → ℝ) (x) : ∑ i, ‖grOf i ψ x‖ ^ 2 / 2 + ((Mol N).potential x - E0 N) * ψ x ^ 2 = den ψ x := by simp only [den, grOf_sq]
  simp only [fold] at hC
  have I (ψ : Config N → ℝ) (T : Test ψ) : Integrable (fun x => (∑ i, dv (x i)) * den ψ x + (∑ i, -⟪grOf i ψ x, S (x i) (grOf i ψ x)⟫ + dV g x * ψ x ^ 2)) := by
    refine ((decays_wt T.trial).integrable.const_mul C).mono' ?_ (.of_forall fun x => (hC.self_of_nhds (ψ, x)).2.1)
    --> ⊢ AEStronglyMeasurable … volume
    have c1 (i) : Continuous (grOf i ψ) := (PiLp.continuous_toLp 2 _).comp (continuous_pi fun k => (T.pd _).continuous)
    have := T.continuous; have := lip.continuous
    --> this✝ : Continuous ψ;  this : Continuous g
    refine .add (.mul (Continuous.aestronglyMeasurable (by fun_prop)) (decays_den T.trial).integrable.1) (.add (Continuous.aestronglyMeasurable (by fun_prop)) (Measurable.aestronglyMeasurable ?_))
    --> ⊢ Measurable fun x => dV g x * ψ x ^ 2
    unfold dV; /-> ⊢ Measurable fun x => (∑ i, ∑ s ∈ range 6, nZ s * (⟪x i - P s, g (x i)⟫ / ‖x i - P s‖ ^ 3) - (∑ i, ∑ j, ⟪x i - x j, g (x i) - g (x j)⟫ / ‖x i - x j‖ ^ 3) / 2) * ψ x ^ 2 -/ fun_prop
  refine ((near one_pos).mono fun ψ h => I ψ h.1).and (first_var I C0 ?_ hη)
  --> ⊢ ∀ᶠ (t : ℝ) in 𝓝 0, ∀ (ψ : (Fin N → Space) → ℝ), Test ψ → Pauli 7 ψ → ∃ G, Integrable G volume ∧ 0 ≤ ∫ (x : Config N), G x ∧ ∀ (x : Config N), G x ≤ den ψ x + t * ((∑ i, dv (x i)) * den ψ x + …) + t ^ 2 * (C * wt ψ x)
  filter_upwards [hC, hD, small M, small D, small 1] with t hC hD tM tD t1 ψ T p
  --> t : ℝ
  --> hD : ∀ (x : (Config N → ℝ) × Config N), |1| ≤ D * 1 ∧ |∑ i, dv (x.2 i)| ≤ D * 1 ∧ |… - 1 - t * ∑ i, dv (x.2 i)| ≤ t ^ 2 * (D * 1)
  --> tM : |t| * ↑M < 1 / 2;  tD : |t| * D < 1 / 2;  t1 : |t| * 1 < 1 / 2;  ψ : (Fin N → Space) → ℝ
  --> T : Test ψ;  p : Pauli 7 ψ
  set Φ := fun (x : Config N) i => x i + t • g (x i) with eΦ
  have contr (y z) : ‖t • g y - t • g z‖ ≤ 1 / 2 * ‖y - z‖ := by
    rw [← smul_sub, norm_smul, Real.norm_eq_abs]; /-> ⊢ |t| * ‖g y - g z‖ ≤ 1 / 2 * ‖y - z‖ -/ grw [lip.norm_sub_le, ← mul_assoc, tM]
  have anti (y z) : ‖y - z‖ ≤ 2 * ‖y + t • g y - (z + t • g z)‖ := by
    have := norm_sub_le (y + t • g y - (z + t • g z)) (t • g y - t • g z)
    --> this : ‖y + t • g y - (z + t • g z) - (t • g y - t • g z)‖ ≤ ‖y + t • g y - (z + t • g z)‖ + ‖t • g y - t • g z‖
    rw [show y + t • g y - (z + t • g z) - (t • g y - t • g z) = y - z by abel] at this; /-> this : ‖y - z‖ ≤ ‖y + t • g y - (z + t • g z)‖ + ‖t • g y - t • g z‖ -/ linarith [contr y z]
  have sur (z : Space) : ∃ y, y + t • g y = z := by
    have c : ContractingWith (1 / 2) fun y => z - t • g y := ⟨by norm_num, .of_dist_le_mul fun a b => by
      --> a b : Space  ⊢ dist (z - t • g a) (z - t • g b) ≤ ↑(1 / 2) * dist a b
      rw [dist_sub_left]; /-> ⊢ dist (t • g a) (t • g b) ≤ ↑(1 / 2) * dist a b -/ simpa [dist_eq_norm] using contr a b⟩
    exact ⟨_, (sub_eq_iff_eq_add.1 c.fixedPoint_isFixedPt).symm⟩
  choose k hk using sur
  --> k : Space → Space;  hk : ∀ (z : Space), k z + t • g (k z) = z
  have kinv (y) : k (y + t • g y) = y := by simpa [hk, sub_eq_zero] using anti (k (y + t • g y)) y
  have lk : LipschitzWith 2 k := .of_dist_le_mul fun a b => by simpa [hk, dist_eq_norm] using anti (k a) (k b)
  have tk := Tempered.of_lipschitz lk
  --> tk : Tempered k
  have lΦ : LipschitzWith 2 Φ := .of_dist_le_mul fun a b => (dist_pi_le_iff (by positivity)).2 fun i => by
    --> a b : Config N;  i : Fin N  ⊢ dist (Φ a i) (Φ b i) ≤ ↑2 * dist a b
    have h1 := dist_add_add_le (a i) (t • g (a i)) (b i) (t • g (b i))
    --> h1 : dist (a i + t • g (a i)) (b i + t • g (b i)) ≤ dist (a i) (b i) + dist (t • g (a i)) (t • g (b i))
    have h2 := contr (a i) (b i); simp only [← dist_eq_norm] at h2
    --> h2 : dist (t • g (a i)) (t • g (b i)) ≤ 1 / 2 * dist (a i) (b i)
    push_cast; /-> ⊢ dist (Φ a i) (Φ b i) ≤ 2 * dist a b -/ linarith [dist_le_pi_dist a b i, dist_nonneg (x := a) (y := b)]
  set χ := fun x : Config N => ψ fun i => k (x i) with eχ
  have tχ : Trial χ := T.trial.comp (.of_leftInverse (by fun_prop) lΦ fun x => funext fun i => hk _)
  have back (x) : χ (Φ x) = ψ x := by simp only [χ, Φ, kinv]
  let L (x : Config N) : Config N →L[ℝ] Config N := .pi fun i => (ContinuousLinearMap.id ℝ Space + t • S (x i)).comp (.proj i)
  have dΦ (x) : HasFDerivAt Φ (L x) x := hasFDerivAt_pi.2 fun i =>
    HasFDerivAt.comp (g := fun y => y + t • g y) x ((hasFDerivAt_id _).add ((hg _).const_smul t)) (hasFDerivAt_apply i x)
  have inj : Set.InjOn Φ Set.univ := fun a _ b _ h => funext fun i => by
    --> a : Config N;  x✝¹ : a ∈ Set.univ;  b : Config N;  x✝ : b ∈ Set.univ;  h : Φ a = Φ b;  i : Fin N
    --> ⊢ a i = b i
    rw [← kinv (a i), ← kinv (b i)]; /-> ⊢ k (a i + t • g (a i)) = k (b i + t • g (b i)) -/ exact congrArg k (congrFun h i)
  have im : Φ '' Set.univ = Set.univ := Set.image_univ_of_surjective fun x => ⟨fun i => k (x i), funext fun i => hk _⟩
  refine ⟨fun x => |(L x).det| • den χ (Φ x), ?_, ?_, fun x => ?_⟩
  --> ⊢ Integrable (fun x => |(L x).det| • den χ (Φ x)) volume
  · exact integrableOn_univ.1 ((integrableOn_image_iff_integrableOn_abs_det_fderiv_smul volume .univ (fun x _ => (dΦ x).hasFDerivWithinAt) inj _).1 (decays_den tχ).integrable.integrableOn)
  --> ⊢ 0 ≤ ∫ (x : Config N), (fun x => |(L x).det| • den χ (Φ x)) x
  · have := integral_image_eq_integral_abs_det_fderiv_smul volume .univ (fun x _ => (dΦ x).hasFDerivWithinAt) inj (den χ)
    --> this : ∫ (x : Config N) in Φ '' Set.univ, den χ x = ∫ (x : Config N) in Set.univ, |(L x).det| • den χ (Φ x)
    rw [im, Measure.restrict_univ] at this; rw [← this]
    --> this : ∫ (x : Config N), den χ x = ∫ (x : Config N), |(L x).det| • den χ (Φ x)
    --> ⊢ 0 ≤ ∫ (x : Config N), den χ x
    exact den_nonneg tχ fun i j a b x => p i j a b fun i => k (x i)
  --> x : Config N  ⊢ (fun x => |(L x).det| • den χ (Φ x)) x ≤ …
  have J : 0 ≤ ∏ i, (ContinuousLinearMap.id ℝ Space + t • S (x i)).det := by
    obtain ⟨-, h1, h2⟩ := hD (ψ, x)
    --> h1 : |∑ i, dv ((ψ, x).2 i)| ≤ D * 1
    --> h2 : |∏ i, (ContinuousLinearMap.id ℝ Space + t • S ((ψ, x).2 i)).det - 1 - t * ∑ i, dv ((ψ, x).2 i)| ≤ t ^ 2 * (D * 1)
    have h3 : |t * ∑ i, dv (x i)| ≤ |t| * D := by rw [abs_mul]; gcongr; /-> ⊢ |∑ i, dv (x i)| ≤ D -/ simpa using h1
    have : t ^ 2 * D ≤ 1 / 2 := by rw [← sq_abs]; /-> ⊢ |t| ^ 2 * D ≤ 1 / 2 -/ nlinarith [abs_nonneg t]
    linarith [(abs_le.1 h2).1, (abs_le.1 h3).1]
  have kin (i) := kin_le (hS (x i)) tM (p := grOf i ψ x) (q := grOf i χ (Φ x)) (by
    --> i : Fin N  ⊢ grOf i χ (Φ x) = 0 ∨ grOf i ψ x = grOf i χ (Φ x) + t • (S (x i)) (grOf i χ (Φ x))
    by_cases d : DifferentiableAt ℝ χ (Φ x)
    swap; /-> d : ¬DifferentiableAt ℝ χ (Φ x) -/ · left; ext l; /-> l : Fin 3  ⊢ (grOf i χ (Φ x)).ofLp l = WithLp.ofLp 0 l -/ simp [grOf, pd, fderiv_zero_of_not_differentiableAt d]
    --> d : DifferentiableAt ℝ χ (Φ x)
    right
    --> ⊢ grOf i ψ x = grOf i χ (Φ x) + t • (S (x i)) (grOf i χ (Φ x))
    have := (d.hasFDerivAt.comp x (dΦ x)).fderiv
    --> this : fderiv ℝ (χ ∘ Φ) x = fderiv ℝ χ (Φ x) ∘SL L x
    rw [show χ ∘ Φ = ψ from funext back] at this
    --> this : fderiv ℝ ψ x = fderiv ℝ χ (Φ x) ∘SL L x
    refine ext_inner_left ℝ fun v => ?_
    --> v : Space  ⊢ ⟪v, grOf i ψ x⟫ = ⟪v, grOf i χ (Φ x) + t • (S (x i)) (grOf i χ (Φ x))⟫
    have e : L x (Pi.single i v) = Pi.single i (v + t • S (x i) v) := by
      funext j; /-> j : Fin N  ⊢ (L x) (Pi.single i v) j = Pi.single i (v + t • (S (x i)) v) j -/ by_cases h : j = i <;> simp [L, h]
    rw [grOf_pd, this, ContinuousLinearMap.comp_apply, e, ← grOf_pd, inner_add_left, inner_add_right, real_inner_smul_left, real_inner_smul_right, sym])
  --> kin : ∀ (i : Fin N), ‖grOf i χ (Φ x)‖ ^ 2 / 2 ≤ ‖grOf i ψ x‖ ^ 2 / 2 - t * ⟪grOf i ψ x, (S (x i)) (grOf i ψ x)⟫ + t ^ 2 * (4 * ↑M ^ 2 * ‖grOf i ψ x‖ ^ 2)
  have le := mul_le_mul_of_nonneg_left (sum_le_sum fun i (_ : i ∈ univ) => kin i) J
  --> le : (∏ i, (ContinuousLinearMap.id ℝ Space + t • S (x i)).det) * ∑ i, ‖grOf i χ (Φ x)‖ ^ 2 / 2 ≤ (∏ i, (ContinuousLinearMap.id ℝ Space + t • S (x i)).det) * ∑ i, (‖grOf i ψ x‖ ^ 2 / 2 - t * ⟪grOf i ψ x, (S (x i)) (grOf i ψ x)⟫ + t ^ 2 * (4 * ↑M ^ 2 * ‖grOf i ψ x‖ ^ 2))
  have h := (abs_le.1 (hC (ψ, x)).2.2).2
  simp only [L, ContinuousLinearMap.det_pi, abs_of_nonneg J, smul_eq_mul]
  --> ⊢ (∏ i, (ContinuousLinearMap.id ℝ Space + t • S (x i)).det) * den χ (Φ x) ≤ …
  rw [← fold χ, back]
  --> ⊢ … * (∑ i, ‖grOf i χ (Φ x)‖ ^ 2 / 2 + ((Mol N).potential (Φ x) - E0 N) * ψ x ^ 2) ≤ …
  dsimp only at h
  --> h : (∏ i, (ContinuousLinearMap.id ℝ Space + t • S (x i)).det) * (∑ x_1, (‖grOf x_1 ψ x‖ ^ 2 / 2 - t * ⟪grOf x_1 ψ x, (S (x x_1)) (grOf x_1 ψ x)⟫ + t ^ 2 * (4 * ↑M ^ 2 * ‖grOf x_1 ψ x‖ ^ 2)) + (((Mol N).potential fun i => x i + t • g (x i)) - E0 N) * ψ x ^ 2) - den ψ x - t * ((∑ i, dv (x i)) * den ψ x + (∑ x_1, -⟪grOf x_1 ψ x, (S (x x_1)) (grOf x_1 ψ x)⟫ + dV g x * ψ x ^ 2)) ≤ t ^ 2 * (C * wt ψ x)
  linarith
end W
end
end

-- Module Removal
section
/-! Removing an electron can't lower the energy. -/
noncomputable section
namespace W
open QM Finset Numerics Function Topology
variable {N : ℕ}
def rest (i : Fin N) (ψ : Config N → ℝ) (x : Config N) : ℝ := den ψ x - (gradSqOf i ψ x / 2 + own i x * ψ x ^ 2)
theorem pot_update (i : Fin (N + 1)) (x : Config (N + 1)) (y) :
    (Mol _).potential (update x i y) - own i (update x i y) = (Mol _).potential x - own i x := by
  have : ∀ x : Config (N + 1), (Mol _).potential x - own i x = (Mol N).potential fun j => x (i.succAbove j) := by
    intro x
    simp only [pot_eq, own, Fin.sum_univ_succAbove _ i, sum_add_distrib, norm_sub_rev (x (i.succAbove _)) (x i),
      sub_self, norm_zero, div_zero]
    --> ⊢ (0 + ∑ i_1, 1 / ‖x i - x (i.succAbove i_1)‖ + (∑ x_1, 1 / ‖x i - x (i.succAbove x_1)‖ + ∑ x_1, ∑ i_1, 1 / ‖x (i.succAbove x_1) - x (i.succAbove i_1)‖)) / 2 - (vn (x i) + ∑ i_1, vn (x (i.succAbove i_1))) + nuclearRepulsion nuclei - (0 + ∑ i_1, 1 / ‖x i - x (i.succAbove i_1)‖ - vn (x i)) = (∑ x_1, ∑ i_1, 1 / ‖x (i.succAbove x_1) - x (i.succAbove i_1)‖) / 2 - ∑ i_1, vn (x (i.succAbove i_1)) + nuclearRepulsion nuclei
    ring
  --> this : ∀ (x : Config (N + 1)), (Mol (N + 1)).potential x - own i x = (Mol N).potential fun j => x (i.succAbove j)
  rw [this, this]; /-> ⊢ ((Mol N).potential fun j => update x i y (i.succAbove j)) = (Mol N).potential fun j => x (i.succAbove j) -/ simp

theorem far_bump (R : ℝ) {ε : ℝ} (hε : 0 < ε) : ∃ φ : Space → ℝ, Test φ ∧ 0 < ∫ y, φ y ^ 2 ∧
    (∀ y, ‖y‖ < R → φ y = 0) ∧ ∫ y, gradSq φ y ≤ ε * ∫ y, φ y ^ 2 := by
  obtain ⟨c, hc⟩ := exists_norm_eq Space (show (0:ℝ) ≤ 3 by norm_num)
  --> c : Space;  hc : ‖c‖ = 3
  let b : ContDiffBump c := ⟨1, 2, one_pos, one_lt_two⟩
  have hb : Test b := ⟨b.contDiff, b.hasCompactSupport⟩
  have pos : 0 < ∫ y, b y ^ 2 := (hb.pow 2).continuous.integral_pos_of_hasCompactSupport_nonneg_nonzero (x := c)
    (hb.pow 2).2 (fun y => sq_nonneg _) (by rw [b.one_of_mem_closedBall (by simp [b])]; /-> ⊢ 1 ^ 2 ≠ 0 -/ simp)
  have e1 : ∀ᶠ t : ℝ in 𝓝 0, t * R < 1 := ContinuousAt.eventually_lt (by fun_prop) (by fun_prop) (by simp)
  have e2 : ∀ᶠ t : ℝ in 𝓝 0, t ^ 2 * (∫ y, gradSq b y) < ε * ∫ y, b y ^ 2 :=
    ContinuousAt.eventually_lt (by fun_prop) (by fun_prop) (by simp; /-> ⊢ 0 < ε * ∫ (y : Space), ↑b y ^ 2 -/ positivity)
  obtain ⟨t, ht, h1, h2⟩ := (e1.and e2).exists_gt
  --> t : ℝ;  ht : 0 < t;  h1 : t * R < 1
  --> h2 : t ^ 2 * ∫ (y : Space), gradSq (↑b) y < ε * ∫ (y : Space), ↑b y ^ 2
  have sc (F : Space → ℝ) : ∫ y, F (t • y) = (t ^ 3)⁻¹ * ∫ y, F y := by
    rw [Measure.integral_comp_smul_of_nonneg volume F t (hR := ht.le)]; /-> ⊢ (t ^ Module.finrank ℝ Space)⁻¹ • ∫ (x : Space), F x = (t ^ 3)⁻¹ * ∫ (y : Space), F y -/ simp
  refine ⟨fun y => b (t • y), hb.comp (Proper.id.smul ht.ne') (by fun_prop), ?_, fun y hy => ?_, ?_⟩
  --> ⊢ 0 < ∫ (y : Space), (fun y => ↑b (t • y)) y ^ 2
  · rw [sc fun y => b y ^ 2]; /-> ⊢ 0 < (t ^ 3)⁻¹ * ∫ (y : Space), ↑b y ^ 2 -/ positivity
  --> y : Space;  hy : ‖y‖ < R  ⊢ (fun y => ↑b (t • y)) y = 0
  · apply b.zero_of_le_dist
    --> ⊢ b.rOut ≤ dist (t • y) c
    have := norm_sub_norm_le c (t • y)
    --> this : ‖c‖ - ‖t • y‖ ≤ ‖c - t • y‖
    rw [norm_smul, Real.norm_of_nonneg ht.le] at this
    --> this : ‖c‖ - t * ‖y‖ ≤ ‖c - t • y‖
    rw [dist_eq_norm']; show (2:ℝ) ≤ _; /-> ⊢ 2 ≤ ‖c - t • y‖ -/ nlinarith
  --> ⊢ ∫ (y : Space), gradSq (fun y => ↑b (t • y)) y ≤ ε * ∫ (y : Space), (fun y => ↑b (t • y)) y ^ 2
  · have d (y) : gradSq (fun y => b (t • y)) y = t ^ 2 * gradSq b (t • y) := by
      simp [gradSq, pd, fderiv_comp_smul (f := b), mul_pow, mul_sum]
    simp only [d]; rw [integral_const_mul, sc, sc fun y => b y ^ 2]
    --> ⊢ t ^ 2 * ((t ^ 3)⁻¹ * ∫ (y : Space), gradSq (↑b) y) ≤ ε * ((t ^ 3)⁻¹ * ∫ (y : Space), ↑b y ^ 2)
    have : 0 < (t ^ 3)⁻¹ := by positivity
    nlinarith

theorem apart_nonneg {χ : Config N → ℝ} (hχ : Trial χ) (i : Fin N) (R : ℝ)
    (h1 : ∀ x, ‖x i‖ < R + 1 → χ x = 0) (h2 : ∀ x j, j ≠ i → R < ‖x j‖ → χ x = 0)
    (h3 : ∀ p, spinPerm N 7 p i = i → ∀ x, χ (x ∘ spinPerm N 7 p) = qm_perm_sign N 7 p * χ x) : 0 ≤ ∫ x, den χ x := by
  have h := den_nonneg (trial_antisym 7 hχ) (pauli_antisym 7 χ)
  --> h : 0 ≤ ∫ (x : Config N), den (antisym 7 χ) x
  rw [int_den (trial_antisym 7 hχ), ← form_self, form_antisym (by fun_prop) (fun _ _ => rfl)
    (fun _ _ => molecule_potential_comp _ _ _) hχ hχ] at h
  --> h : 0 ≤ (↑(qm_perms N 7) * ∑ p ∈ range (qm_perms N 7), qm_perm_sign N 7 p * form (molecule N 7 nuclei) χ fun x => χ (x ∘ ⇑(Equiv.symm (spinPerm N 7 p)))) - E0 N * ∫ (x : Config N), antisym 7 χ x ^ 2
  simp only [sq] at h
  --> h : 0 ≤ … - E0 N * ∫ (x : Config N), antisym 7 χ x * antisym 7 χ x
  rw [integral_antisym hχ.memLp hχ.memLp, mul_left_comm (E0 N), ← mul_sub, mul_sum _ _ (E0 N), ← sum_sub_distrib] at h
  --> h : 0 ≤ ↑(qm_perms N 7) * ∑ x ∈ range (qm_perms N 7), ((qm_perm_sign N 7 x * form (molecule N 7 nuclei) χ fun x_1 => χ (x_1 ∘ ⇑(Equiv.symm (spinPerm N 7 x)))) - E0 N * (qm_perm_sign N 7 x * ∫ (x_1 : Config N), χ x_1 * χ (x_1 ∘ ⇑(Equiv.symm (spinPerm N 7 x)))))
  obtain ⟨p0, hp0, e0⟩ := Antisymmetry.perm_surjective (N := N) (up := 7) le_rfl (σ := 1) (fun i => by simp)
  --> p0 : ℕ;  hp0 : p0 < qm_perms N 7;  e0 : Antisymmetry.perm N 7 N p0 = 1
  rw [sum_congr rfl (g := fun p => (if spinPerm N 7 p i = i then 1 else 0) * ∫ x, den χ x), ← sum_mul] at h
  --> h : 0 ≤ ↑(qm_perms N 7) * ((∑ i_1 ∈ range (qm_perms N 7), if (spinPerm N 7 i_1) i = i then 1 else 0) * ∫ (x : Config N), den χ x)
  · refine nonneg_of_mul_nonneg_right (nonneg_of_mul_nonneg_right h (by norm_cast; omega)) ?_
    --> ⊢ 0 < ∑ i_1 ∈ range (qm_perms N 7), if (spinPerm N 7 i_1) i = i then 1 else 0
    exact sum_pos' (fun _ _ => by positivity) ⟨p0, mem_range.2 hp0, by simp [spinPerm, e0]⟩
  --> ⊢ ∀ x ∈ range (qm_perms N 7), (qm_perm_sign N 7 x * form (molecule N 7 nuclei) χ fun x_1 => χ (x_1 ∘ ⇑(Equiv.symm (spinPerm N 7 x)))) - E0 N * (qm_perm_sign N 7 x * ∫ (x_1 : Config N), χ x_1 * χ (x_1 ∘ ⇑(Equiv.symm (spinPerm N 7 x)))) = (if (spinPerm N 7 x) i = i then 1 else 0) * ∫ (x : Config N), den χ x
  intro p _
  --> p : ℕ;  a✝ : p ∈ range (qm_perms N 7)
  --> ⊢ (qm_perm_sign N 7 p * form (molecule N 7 nuclei) χ fun x => χ (x ∘ ⇑(Equiv.symm (spinPerm N 7 p)))) - E0 N * (qm_perm_sign N 7 p * ∫ (x : Config N), χ x * χ (x ∘ ⇑(Equiv.symm (spinPerm N 7 p)))) = (if (spinPerm N 7 p) i = i then 1 else 0) * ∫ (x : Config N), den χ x
  split_ifs with hp
  --> hp : (spinPerm N 7 p) i = i  ⊢ … = 1 * ∫ (x : Config N), den χ x
  · have e (x) : qm_perm_sign N 7 p * χ (x ∘ (spinPerm N 7 p).symm) = χ x := by
      rw [← h3 p hp]; congr 1; funext j; /-> j : Fin N  ⊢ ((x ∘ ⇑(Equiv.symm (spinPerm N 7 p))) ∘ ⇑(spinPerm N 7 p)) j = x j -/ simp
    rw [form_comm, ← form_const_mul, ← integral_const_mul]
    --> ⊢ form (molecule N 7 nuclei) (fun x => qm_perm_sign N 7 p * …) χ - E0 N * ∫ (a : Config N), qm_perm_sign N 7 p * (χ a * χ (a ∘ ⇑(Equiv.symm (spinPerm N 7 p)))) = 1 * ∫ (x : Config N), den χ x
    simp only [mul_left_comm (qm_perm_sign N 7 p), e, form_self, int_den hχ, sq, one_mul]
  --> hp : ¬(spinPerm N 7 p) i = i  ⊢ … = 0 * ∫ (x : Config N), den χ x
  · set g := fun x : Config N => χ (x ∘ (spinPerm N 7 p).symm) with hg
    --> ⊢ qm_perm_sign N 7 p * form (molecule N 7 nuclei) χ g - … = 0 * ∫ (x : Config N), den χ x
    have z (x : Config N) : χ =ᶠ[𝓝 x] (fun _ => 0) ∨ g =ᶠ[𝓝 x] (fun _ => 0) := by
      by_cases hx : R < ‖x i‖
      --> hx : R < ‖x i‖
      · right
        --> ⊢ g =ᶠ[𝓝 x] fun x => 0
        filter_upwards [ContinuousAt.eventually_lt (g := fun x : Config N => ‖x i‖) continuousAt_const (continuous_apply i).norm.continuousAt hx] with y hy
        --> y : Config N;  hy : R < ‖y i‖  ⊢ g y = 0
        exact h2 _ _ hp (by simpa using hy)
      --> hx : ¬R < ‖x i‖
      · left
        --> ⊢ χ =ᶠ[𝓝 x] fun x => 0
        filter_upwards [ContinuousAt.eventually_lt (f := fun x : Config N => ‖x i‖) (x₀ := x) (g := fun _ => R + 1) (continuous_apply i).norm.continuousAt continuousAt_const (by linarith)] with y hy
        --> y : Config N;  hy : ‖y i‖ < R + 1  ⊢ χ y = 0
        exact h1 _ hy
    --> z : ∀ (x : Config N), (χ =ᶠ[𝓝 x] fun x => 0) ∨ g =ᶠ[𝓝 x] fun x => 0
    have a : form (Mol N) χ g = 0 := integral_eq_zero_of_ae (.of_forall fun x => by
      --> x : Config N
      --> ⊢ (fun x => ∑ i, ∑ k, pd (unitOf i k) χ x * pd (unitOf i k) g x / (2 * (Mol N).mass i) + (Mol N).potential x * (χ x * g x)) x = 0 x
      rcases z x with h | h <;> simp [pd, h.fderiv_eq, h.eq_of_nhds])
    have b : ∫ x, χ x * g x = 0 := integral_eq_zero_of_ae (.of_forall fun x => by
      --> x : Config N  ⊢ (fun x => χ x * g x) x = 0 x
      rcases z x with h | h <;> simp [h.eq_of_nhds])
    rw [a, b]; /-> ⊢ qm_perm_sign N 7 p * 0 - E0 N * (qm_perm_sign N 7 p * 0) = 0 * ∫ (x : Config N), den χ x -/ simp

theorem rest_slice {ψ : Config (N + 1) → ℝ} (hψ : Test ψ) (hP : Pauli 7 ψ) (i : Fin (N + 1)) (y0 : Space) :
    0 ≤ ∫ z : Config N, rest i ψ (i.insertNth y0 z) := by
  by_cases hI : Integrable fun z : Config N => rest i ψ (i.insertNth y0 z)
  swap; /-> hI : ¬Integrable (fun z => rest i ψ (i.insertNth y0 z)) volume -/ · rw [integral_undef hI]
  --> hI : Integrable (fun z => rest i ψ (i.insertNth y0 z)) volume
  obtain ⟨R, hR⟩ := hψ.2.isBounded.subset_closedBall 0
  --> R : ℝ;  hR : tsupport ψ ⊆ Metric.closedBall 0 R
  have zero (x : Config (N + 1)) (j) (h : R < ‖x j‖) : ψ x = 0 := by
    by_contra hx; have := hR (subset_tsupport _ hx); simp at this; /-> hx : ¬ψ x = 0;  this : ‖x‖ ≤ R  ⊢ False -/ linarith [norm_le_pi_norm x j]
  have hJ : Integrable fun z : Config N => ψ (i.insertNth y0 z) ^ 2 := by
    have := hψ.continuous
    --> this : Continuous ψ
    refine Continuous.integrable_of_hasCompactSupport (by fun_prop) (.intro (isCompact_univ_pi fun _ => isCompact_closedBall 0 R) fun z hz => ?_)
    --> z : Config N;  hz : z ∉ Set.univ.pi fun x => Metric.closedBall 0 R  ⊢ ψ (i.insertNth y0 z) ^ 2 = 0
    simp at hz; obtain ⟨j, hj⟩ := hz
    --> j : Fin N;  hj : R < ‖z j‖
    rw [zero _ (i.succAbove j) (by simpa)]; /-> ⊢ 0 ^ 2 = 0 -/ simp
  suffices h : ∀ ε > 0, 0 ≤ (∫ z : Config N, rest i ψ (i.insertNth y0 z)) + ε * ((N + 2) * ∫ z : Config N, ψ (i.insertNth y0 z) ^ 2) by
    --> h : ∀ ε > 0, 0 ≤ (∫ (z : Config N), rest i ψ (i.insertNth y0 z)) + ε * ((↑N + 2) * ∫ (z : Config N), ψ (i.insertNth y0 z) ^ 2)
    by_contra! hn
    --> hn : ∫ (z : Config N), rest i ψ (i.insertNth y0 z) < 0  ⊢ False
    generalize (∫ z : Config N, rest i ψ (i.insertNth y0 z)) = a at *
    --> a : ℝ;  h : ∀ ε > 0, 0 ≤ a + ε * ((↑N + 2) * ∫ (z : Config N), ψ (i.insertNth y0 z) ^ 2);  hn : a < 0
    generalize ((N + 2) * ∫ z : Config N, ψ (i.insertNth y0 z) ^ 2) = b at *
    --> b : ℝ;  h : ∀ ε > 0, 0 ≤ a + ε * b
    obtain ⟨t, ht, h'⟩ := (ContinuousAt.eventually_lt (f := fun t : ℝ => a + t * b) (x₀ := 0) (g := fun _ => 0) (by fun_prop) (by fun_prop) (by simpa)).exists_gt
    --> t : ℝ;  ht : 0 < t;  h' : a + t * b < 0
    linarith [h t ht]
  intro ε hε
  --> ε : ℝ;  hε : ε > 0
  have hε' := inv_pos.2 hε
  --> hε' : 0 < ε⁻¹
  obtain ⟨φ, hφ, pos, far, kin⟩ := far_bump (R + 1 + ε⁻¹) hε
  --> φ : Space → ℝ;  hφ : Test φ;  pos : 0 < ∫ (y : Space), φ y ^ 2
  --> far : ∀ (y : Space), ‖y‖ < R + 1 + ε⁻¹ → φ y = 0
  --> kin : ∫ (y : Space), gradSq φ y ≤ ε * ∫ (y : Space), φ y ^ 2
  set χ := fun x : Config (N + 1) => φ (x i) * ψ (update x i y0) with eχ
  have upd : (fun x : Config (N + 1) => update x i y0) = fun x => x + (Slice.one i).embed (y0 - (Slice.one i).get x) := by
    funext x; /-> x : Config (N + 1)  ⊢ update x i y0 = x + (Slice.one i).embed (y0 - (Slice.one i).get x) -/ exact (Slice.one_put i x y0).symm
  have su : ContDiff ℝ (⊤ : ℕ∞) fun x : Config (N + 1) => ψ (update x i y0) := hψ.1.comp (by rw [upd]; /-> ⊢ ContDiff ℝ ↑⊤ fun x => x + (Slice.one i).embed (y0 - (Slice.one i).get x) -/ fun_prop)
  have z2 (x : Config (N + 1)) (j) (hj : j ≠ i) (h : R < ‖x j‖) : χ x = 0 := by
    simp [χ, zero (update x i y0) j (by simpa [hj])]
  have hχ : Test χ := by
    refine ⟨(hφ.1.comp (by fun_prop)).mul su, .intro (isCompact_univ_pi fun _ => (isCompact_closedBall 0 R).union hφ.2) fun x hx => ?_⟩
    --> x : Config (N + 1);  hx : x ∉ Set.univ.pi fun x => Metric.closedBall 0 R ∪ tsupport φ  ⊢ χ x = 0
    simp at hx; obtain ⟨j, h1, h2⟩ := hx
    --> j : Fin (N + 1);  h1 : R < ‖x j‖;  h2 : x j ∉ tsupport φ
    by_cases hj : j = i
    --> hj : j = i
    · subst hj; /-> hI : Integrable (fun z => rest j ψ (j.insertNth y0 z)) volume;  hJ : Integrable (fun z => ψ (j.insertNth y0 z) ^ 2) volume;  eχ : χ = fun x => φ (x j) * ψ (update x j y0);  upd : (fun x => update x j y0) = fun x => x + (Slice.one j).embed (y0 - (Slice.one j).get x);  su : ContDiff ℝ ↑⊤ fun x => ψ (update x j y0);  z2 : ∀ (x : Config (N + 1)) (j_1 : Fin (N + 1)), j_1 ≠ j → R < ‖x j_1‖ → χ x = 0 -/ simp [χ, image_eq_zero_of_notMem_tsupport h2]
    --> hj : ¬j = i
    · exact z2 x j hj h1
  have nn := apart_nonneg hχ.trial i R (fun x hx => by simp [χ, far (x i) (by linarith)]) z2 (fun p hp x => by
    --> p : ℕ;  hp : (spinPerm (N + 1) 7 p) i = i;  x : Fin (N + 1) → Space
    --> ⊢ χ (x ∘ ⇑(spinPerm (N + 1) 7 p)) = qm_perm_sign (N + 1) 7 p * χ x
    have : update (x ∘ spinPerm _ 7 p) i y0 = update x i y0 ∘ spinPerm _ 7 p := by
      rw [← update_comp_eq_of_injective _ (spinPerm _ 7 p).injective, hp]
    --> this : update (x ∘ ⇑(spinPerm (N + 1) 7 p)) i y0 = update x i y0 ∘ ⇑(spinPerm (N + 1) 7 p)
    simp only [χ, this, pauli_spinPerm hP, comp_apply, hp]; /-> ⊢ φ (x i) * (qm_perm_sign (N + 1) 7 p * ψ (update x i y0)) = qm_perm_sign (N + 1) 7 p * (φ (x i) * ψ (update x i y0)) -/ ring)
  --> nn : 0 ≤ ∫ (x : Config (N + 1)), den χ x
  have d1 (j k x) : pd (unitOf j k) (fun x => ψ (update x i y0)) x = if i = j then 0 else pd (unitOf j k) ψ (update x i y0) := by
    apply pd_of_line (su.differentiable (by simp) x)
    --> ⊢ HasDerivAt (fun t => ψ (update (x + t • unitOf j k) i y0)) (if i = j then 0 else pd (unitOf j k) ψ (update x i y0)) 0
    split_ifs with h
    --> h : i = j  ⊢ HasDerivAt (fun t => ψ (update (x + t • unitOf j k) i y0)) 0 0
    · refine (hasDerivAt_const (0:ℝ) (ψ (update x i y0))).congr_of_eventuallyEq (.of_forall fun t => congrArg ψ ?_)
      --> t : ℝ  ⊢ update (x + t • unitOf j k) i y0 = update x i y0
      funext l; /-> l : Fin (N + 1)  ⊢ update (x + t • unitOf j k) i y0 l = update x i y0 l -/ by_cases hl : l = i <;> simp [← h, hl, unitOf]
    --> h : ¬i = j
    --> ⊢ HasDerivAt (fun t => ψ (update (x + t • unitOf j k) i y0)) (pd (unitOf j k) ψ (update x i y0)) 0
    · have := (hψ.differentiable (update x i y0)).hasFDerivAt.hasLineDerivAt (unitOf j k)
      --> this : HasLineDerivAt ℝ ψ ((fderiv ℝ ψ (update x i y0)) (unitOf j k)) (update x i y0) (unitOf j k)
      refine HasDerivAt.congr_of_eventuallyEq this (.of_forall fun t => congrArg ψ ?_)
      --> t : ℝ  ⊢ update (x + t • unitOf j k) i y0 = update x i y0 + t • unitOf j k
      funext l; /-> l : Fin (N + 1)  ⊢ update (x + t • unitOf j k) i y0 l = (update x i y0 + t • unitOf j k) l -/ by_cases hl : l = i <;> simp [h, hl, unitOf]
  have d2 (j x) : gradSqOf j χ x = if i = j then gradSq φ (x i) * ψ (update x i y0) ^ 2 else φ (x i) ^ 2 * gradSqOf j ψ (update x i y0) := by
    have := hφ.differentiable
    --> this : Differentiable ℝ φ
    simp only [gradSqOf, gradSq, eχ, pd_mul (f := fun x : Config (N + 1) => φ (x i)) (x := x) (by fun_prop) (su.differentiable (by simp) x), d1, pd_particle _ _ _ (this _)]
    --> ⊢ ∑ x_1, ((if i = j then pd (unit x_1) φ (x i) else 0) * ψ (update x i y0) + φ (x i) * if i = j then 0 else pd (unitOf j x_1) ψ (update x i y0)) ^ 2 = if i = j then (∑ k, pd (unit k) φ (x i) ^ 2) * ψ (update x i y0) ^ 2 else φ (x i) ^ 2 * ∑ k, pd (unitOf j k) ψ (update x i y0) ^ 2
    split_ifs <;> simp [mul_pow, sum_mul, mul_sum]
  have le (x) : den χ x ≤ φ (x i) ^ 2 * (rest i ψ (update x i y0) + (N + 1) * ε * ψ (update x i y0) ^ 2) + gradSq φ (x i) * ψ (update x i y0) ^ 2 := by
    have a : own i x * χ x ^ 2 ≤ (N + 1) * ε * χ x ^ 2 := by
      by_cases h0 : χ x = 0
      --> h0 : χ x = 0
      · simp [h0]
      --> h0 : ¬χ x = 0
      gcongr
      --> ⊢ own i x ≤ (↑N + 1) * ε
      have : ∑ j, 1 / ‖x i - x j‖ ≤ ∑ j : Fin (N + 1), ε := sum_le_sum fun j _ => by
        --> j : Fin (N + 1);  x✝ : j ∈ univ  ⊢ 1 / ‖x i - x j‖ ≤ ε
        by_cases hj : j = i
        --> hj : j = i
        · simp [hj, hε.le]
        --> hj : ¬j = i
        have a := mt (z2 x j hj) h0
        --> a : ¬R < ‖x j‖
        have b := mt (far (x i)) (left_ne_zero_of_mul h0)
        --> b : ¬‖x i‖ < R + 1 + ε⁻¹
        rw [one_div]; /-> ⊢ ‖x i - x j‖⁻¹ ≤ ε -/ exact inv_le_of_inv_le₀ hε (by linarith [norm_sub_norm_le (x i) (x j)])
      simp only [sum_const, card_univ, Fintype.card_fin, nsmul_eq_mul] at this
      --> this : ∑ j, 1 / ‖x i - x j‖ ≤ ↑(N + 1) * ε
      push_cast at this
      --> this : ∑ j, 1 / ‖x i - x j‖ ≤ (↑N + 1) * ε
      unfold own; /-> ⊢ ∑ j, 1 / ‖x i - x j‖ - vn (x i) ≤ (↑N + 1) * ε -/ linarith [vn_nonneg (x i)]
    have b : 0 ≤ gradSq φ (x i) * ψ (update x i y0) ^ 2 := by unfold gradSq; /-> ⊢ 0 ≤ (∑ k, pd (unit k) φ (x i) ^ 2) * ψ (update x i y0) ^ 2 -/ positivity
    simp only [rest, den, Fin.sum_univ_succAbove _ i, d2, if_true, (Fin.succAbove_ne i _).symm, if_false, mul_div_assoc, ← mul_sum]
    rw [sub_eq_iff_eq_add.1 (pot_update i x y0)]
    simp only [χ] at a ⊢
    --> a : own i x * (φ (x i) * ψ (update x i y0)) ^ 2 ≤ (↑N + 1) * ε * (φ (x i) * ψ (update x i y0)) ^ 2
    --> ⊢ (long)
    linarith
  have i1 : Integrable fun y => φ y ^ 2 := by fun_prop
  have i2 : Integrable (gradSq φ) := by fun_prop
  have mp := (volume_preserving_piFinSuccAbove (fun _ => Space) i).symm
  --> mp : MeasurePreserving (⇑(MeasurableEquiv.piFinSuccAbove (fun x => Space) i).symm) volume volume
  have j1 := i1.mul_prod (hI.fun_add (hJ.const_mul ((N + 1) * ε)))
  --> j1 : Integrable (fun z => φ z.1 ^ 2 * (rest i ψ (i.insertNth y0 z.2) + (↑N + 1) * ε * ψ (i.insertNth y0 z.2) ^ 2)) (volume.prod volume)
  have j2 := i2.mul_prod hJ
  --> j2 : Integrable (fun z => gradSq φ z.1 * ψ (i.insertNth y0 z.2) ^ 2) (volume.prod volume)
  rw [← mp.integral_comp'] at nn
  --> nn : 0 ≤ ∫ (x : Space × (Fin N → Space)), den χ ((MeasurableEquiv.piFinSuccAbove (fun x => Space) i).symm x) ∂volume
  have := nn.trans (integral_mono (mp.integrable_comp_of_integrable (decays_den hχ.trial).integrable) (j1.fun_add j2) fun p => by
    --> p : Space × (Fin N → Space)
    --> ⊢ den χ ((MeasurableEquiv.piFinSuccAbove (fun x => Space) i).symm p) ≤ φ p.1 ^ 2 * (rest i ψ (i.insertNth y0 p.2) + (↑N + 1) * ε * ψ (i.insertNth y0 p.2) ^ 2) + gradSq φ p.1 * ψ (i.insertNth y0 p.2) ^ 2
    simpa [Fin.insertNthEquiv] using le (i.insertNth p.1 p.2))
  --> this : 0 ≤ ∫ (x : Space × (Fin N → Space)), φ x.1 ^ 2 * (rest i ψ (i.insertNth y0 x.2) + (↑N + 1) * ε * ψ (i.insertNth y0 x.2) ^ 2) + gradSq φ x.1 * ψ (i.insertNth y0 x.2) ^ 2 ∂volume
  rw [Measure.volume_eq_prod, integral_add j1 j2, integral_prod_mul (fun y => φ y ^ 2) (fun z => rest i ψ (i.insertNth y0 z) + (N + 1) * ε * ψ (i.insertNth y0 z) ^ 2),
    integral_prod_mul (gradSq φ) (fun z => ψ (i.insertNth y0 z) ^ 2), integral_add hI (hJ.const_mul _), integral_const_mul] at this
  --> this : 0 ≤ (∫ (x : Space), φ x ^ 2 ∂volume) * ((∫ (a : Config N), rest i ψ (i.insertNth y0 a)) + (↑N + 1) * ε * ∫ (a : Config N), ψ (i.insertNth y0 a) ^ 2) + (∫ (x : Space), gradSq φ x ∂volume) * ∫ (y : Fin N → Space), ψ (i.insertNth y0 y) ^ 2 ∂volume
  refine nonneg_of_mul_nonneg_right ?_ pos
  --> ⊢ 0 ≤ (∫ (y : Space), φ y ^ 2) * (… + …)
  have n2 : 0 ≤ ∫ z : Config N, ψ (i.insertNth y0 z) ^ 2 := by positivity
  linarith [mul_le_mul_of_nonneg_right kin n2]

theorem removal {ψ : Config (N + 1) → ℝ} (hψ : Test ψ) (hP : Pauli 7 ψ) (i : Fin (N + 1)) {f : Space → ℝ} (hf : ∀ y, 0 ≤ f y) :
    0 ≤ ∫ x, f (x i) * rest i ψ x := by
  by_cases hI : Integrable fun x => f (x i) * rest i ψ x
  swap; /-> hI : ¬Integrable (fun x => f (x i) * rest i ψ x) volume -/ · rw [integral_undef hI]
  --> hI : Integrable (fun x => f (x i) * rest i ψ x) volume
  have mp := (volume_preserving_piFinSuccAbove (fun _ => Space) i).symm
  --> mp : MeasurePreserving (⇑(MeasurableEquiv.piFinSuccAbove (fun x => Space) i).symm) volume volume
  rw [← mp.integral_comp']
  --> ⊢ 0 ≤ ∫ (x : Space × (Fin N → Space)), f ((MeasurableEquiv.piFinSuccAbove (fun x => Space) i).symm x i) * rest i ψ ((MeasurableEquiv.piFinSuccAbove (fun x => Space) i).symm x) ∂volume
  refine le_of_le_of_eq ?_ (integral_prod _ (mp.integrable_comp_of_integrable hI)).symm
  --> ⊢ 0 ≤ ∫ (x : Space) (y : Fin N → Space), ((fun x => f (x i) * rest i ψ x) ∘ ⇑…) (x, y)
  refine integral_nonneg fun y => ?_
  --> y : Space  ⊢ 0 y ≤ ∫ (y_1 : Fin N → Space), … (y, y_1)
  simpa [Fin.insertNthEquiv, integral_const_mul] using mul_nonneg (hf y) (rest_slice hψ hP i y)
end W
end
end

-- Module Fun
def Fun.Facts : Prop :=
  (∀ «k» : ℕ, «k» < (Numerics.«nKn») → (((Numerics.«kt» «k») ^ (2 : ℕ)) ≤ ((3.24 : ℝ) ^ (2 : ℕ)))) ∧
  (∀ «g» : ℕ, «g» < (Numerics.«nV») → ((0 : ℝ) ≤ (Numerics.«va» «g»))) ∧
  (∀ «s» : ℕ, «s» < (6 : ℕ) → (((Numerics.«rc» «s» (0 : ℕ)) = (0 : ℝ)) ∧ (((14 : ℝ) ≤ (Numerics.«rc» «s» (Numerics.«nC» «s»))) ∧ (((Numerics.«an» «s» (Numerics.«nC» «s»)) = (0 : ℝ)) ∧ (∀ «i» : ℕ, «i» < ((Numerics.«nC» «s») + (1 : ℕ)) → (((Numerics.«rc» «s» «i») < (Numerics.«rc» «s» («i» + (1 : ℕ)))) ∧ ((0 : ℝ) ≤ (Numerics.«an» «s» «i»)))))))) ∧
  True
section
noncomputable section
namespace W
open QM Numerics Finset Real
open scoped RealInnerProductSpace
variable {x y z l h e f t t0 t1 r : ℝ} {s w i : ℕ}
theorem mn_le (a : x ≤ y) (z0 : 0 ≤ z) (b : l ≤ z) (c : z ≤ h) : mn x l h ≤ y * z := by
  unfold mn; rw [min_le_iff]; rcases le_total 0 x with k | k
  --> k : 0 ≤ x  ⊢ x * l ≤ y * z ∨ x * h ≤ y * z
  · left; /-> ⊢ x * l ≤ y * z -/ nlinarith
  --> k : x ≤ 0  ⊢ x * l ≤ y * z ∨ x * h ≤ y * z
  · right; /-> ⊢ x * h ≤ y * z -/ nlinarith
theorem le_mx (a : y ≤ x) (z0 : 0 ≤ z) (b : l ≤ z) (c : z ≤ h) : y * z ≤ mx x l h := by
  unfold mx; rw [le_max_iff]; rcases le_total x 0 with k | k
  --> k : x ≤ 0  ⊢ y * z ≤ x * l ∨ y * z ≤ x * h
  · left; /-> ⊢ y * z ≤ x * l -/ nlinarith
  --> k : 0 ≤ x  ⊢ y * z ≤ x * l ∨ y * z ≤ x * h
  · right; /-> ⊢ y * z ≤ x * h -/ nlinarith
theorem babs (a : |x - y| ≤ e) : |x| ≤ |y| + e := by linarith [abs_sub_abs_le_abs_sub x y]
theorem bmul {X Y : ℝ} (a : |X - x| ≤ e) (b : |Y - y| ≤ f) : |X * Y - x * y| ≤ emul x e y f := by
  have := (abs_nonneg _).trans a
  --> this : 0 ≤ e
  rw [show X * Y - x * y = x * (Y - y) + (X - x) * Y by ring, emul]
  --> ⊢ |x * (Y - y) + (X - x) * Y| ≤ |x| * f + e * (|y| + f)
  grw [abs_add_le, abs_mul, abs_mul, a, b, babs b]
theorem bmid (a : t0 ≤ t) (b : t ≤ t1) : |t - (t0 + t1) / 2| ≤ (t1 - t0) / 2 := by rw [abs_le]; constructor <;> linarith
theorem mvt {F F' : ℝ → ℝ} (d : ∀ x, HasDerivAt F (F' x) x) (k : ∀ x, t0 ≤ x → x ≤ t1 → |F' x| ≤ e) (a : t0 ≤ t) (b : t ≤ t1) :
    |F t - F ((t0 + t1) / 2)| ≤ e * ((t1 - t0) / 2) :=
  ((convex_Icc t0 t1).norm_image_sub_le_of_norm_hasDerivWithin_le (fun x _ => (d x).hasDerivWithinAt) (fun x h => k x h.1 h.2)
    ⟨by linarith, by linarith⟩ ⟨a, b⟩).trans (mul_le_mul_of_nonneg_left (bmid a b) ((abs_nonneg _).trans (k t a b)))
theorem d_pos (n : ℕ) (x : ℝ) : HasDerivAt (fun x : ℝ => max x 0 ^ (n + 2)) ((n + 2) * max x 0 ^ (n + 1)) x := …  -- left out, as it's much like another proof
theorem d_sp (s w n t) : HasDerivAt (sp s w (n + 2)) (-(n + 2) * sp s w (n + 1) t) t := by
  unfold sp; rw [mul_sum]
  --> ⊢ HasDerivAt (fun t => ∑ k ∈ range (nK s), sc w k * max (kt k ^ 2 - t) 0 ^ (n + 2)) (∑ i ∈ range (nK s), -(↑n + 2) * (sc w i * max (kt i ^ 2 - t) 0 ^ (n + 1))) t
  exact .fun_sum fun k _ => (((d_pos n _).comp t ((hasDerivAt_id' t).const_sub _)).const_mul _).congr_deriv (by ring)
theorem d_sp2 (s w t) : HasDerivAt (sp s w 2) (-2 * sp s w 1 t) t := (d_sp s w 0 t).congr_deriv (by norm_num)
theorem d_sp3 (s w t) : HasDerivAt (sp s w 3) (-3 * sp s w 2 t) t := (d_sp s w 1 t).congr_deriv (by norm_num)
theorem b1 (s w) (a : t0 ≤ t) (b : t ≤ t1) : |sp s w 1 t - sp s w 1 ((t0 + t1) / 2)| ≤ se1 s w t0 t1 := by
  have e : sp s w 1 t - sp s w 1 ((t0 + t1) / 2) = ((t0 + t1) / 2 - t) * (∑ k ∈ range (nK s), if t1 ≤ kt k ^ 2 then sc w k else 0) +
      ∑ k ∈ range (nK s), (max (kt k ^ 2 - t) 0 - max (kt k ^ 2 - (t0 + t1) / 2) 0 - if t1 ≤ kt k ^ 2 then (t0 + t1) / 2 - t else 0) * sc w k := by
    simp only [sp, mul_sum, ← sum_sub_distrib, ← sum_add_distrib]
    --> ⊢ ∑ x ∈ range (nK s), (sc w x * max (kt x ^ 2 - t) 0 ^ 1 - sc w x * max (kt x ^ 2 - (t0 + t1) / 2) 0 ^ 1) = ∑ x ∈ range (nK s), ((((t0 + t1) / 2 - t) * if t1 ≤ kt x ^ 2 then sc w x else 0) + (max (kt x ^ 2 - t) 0 - max (kt x ^ 2 - (t0 + t1) / 2) 0 - if t1 ≤ kt x ^ 2 then (t0 + t1) / 2 - t else 0) * sc w x)
    exact sum_congr rfl fun k _ => by split_ifs <;> ring
  rw [e, se1, mul_add]; refine (abs_add_le _ _).trans (add_le_add ?_ ?_)
  --> ⊢ |((t0 + t1) / 2 - t) * ∑ k ∈ range (nK s), if t1 ≤ kt k ^ 2 then sc w k else 0| ≤ (t1 - t0) / 2 * |∑ k ∈ range (nK s), if t1 ≤ kt k ^ 2 then sc w k else 0|
  · grw [abs_mul, abs_sub_comm, bmid a b]
  --> ⊢ |∑ k ∈ range (nK s), (max (kt k ^ 2 - t) 0 - max (kt k ^ 2 - (t0 + t1) / 2) 0 - if t1 ≤ kt k ^ 2 then (t0 + t1) / 2 - t else 0) * sc w k| ≤ (t1 - t0) / 2 * ∑ k ∈ range (nK s), if t0 < kt k ^ 2 ∧ kt k ^ 2 < t1 then |sc w k| else 0
  rw [mul_sum]; refine (abs_sum_le_sum_abs _ _).trans (sum_le_sum fun k _ => ?_)
  --> k : ℕ;  x✝ : k ∈ range (nK s)  ⊢ |…| ≤ (t1 - t0) / 2 * …
  rw [abs_mul]; refine (mul_le_mul_of_nonneg_right (c := if t0 < kt k ^ 2 ∧ kt k ^ 2 < t1 then (t1 - t0) / 2 else 0) ?_ (abs_nonneg _)).trans (by split_ifs <;> simp)
  --> ⊢ |… - …| ≤ if t0 < kt k ^ 2 ∧ kt k ^ 2 < t1 then (t1 - t0) / 2 else 0
  clear e; generalize kt k ^ 2 = T; /-> T : ℝ  ⊢ |max (T - t) 0 - max (T - (t0 + t1) / 2) 0 - if t1 ≤ T then (t0 + t1) / 2 - t else 0| ≤ if t0 < T ∧ T < t1 then (t1 - t0) / 2 else 0 -/ grind
theorem b2 (s w) (a : t0 ≤ t) (b : t ≤ t1) : |sp s w 2 t - sp s w 2 ((t0 + t1) / 2)| ≤ se2 s w t0 t1 :=
  mvt (d_sp2 s w) (fun x a b => by rw [abs_mul]; norm_num; exact babs (b1 s w a b)) a b
theorem b3 (s w) (a : t0 ≤ t) (b : t ≤ t1) : |sp s w 3 t - sp s w 3 ((t0 + t1) / 2)| ≤ se3 s w t0 t1 :=
  mvt (d_sp3 s w) (fun x a b => by rw [abs_mul]; norm_num; exact babs (b2 s w a b)) a b
theorem bexp (S : Finset ℕ) (c α : ℕ → ℝ) (hα : ∀ g ∈ S, 0 ≤ α g) (a : t0 ≤ t) (b : t ≤ t1) :
    |∑ g ∈ S, c g * exp (-α g * t) - ∑ g ∈ S, c g * exp (-α g * ((t0 + t1) / 2))| ≤
      (|∑ g ∈ S, c g * -α g * exp (-α g * ((t0 + t1) / 2))| + (∑ g ∈ S, |c g| * α g ^ 2 * exp (-α g * t0)) * ((t1 - t0) / 2)) * ((t1 - t0) / 2) := by
  have d (c : ℕ → ℝ) (t) : HasDerivAt (fun t => ∑ g ∈ S, c g * exp (-α g * t)) (∑ g ∈ S, c g * -α g * exp (-α g * t)) t :=
    .fun_sum fun g _ => (((hasDerivAt_id' t).const_mul _).exp.const_mul _).congr_deriv (by ring)
  refine mvt (d c) (fun x a b => babs (mvt (d _) (fun x a b => (abs_sum_le_sum_abs _ _).trans (sum_le_sum fun g hg => ?_)) a b)) a b
  --> a✝ : t0 ≤ x✝;  b✝ : x✝ ≤ t1;  x : ℝ;  a : t0 ≤ x;  b : x ≤ t1;  g : ℕ;  hg : g ∈ S
  --> ⊢ |c g * -α g * -α g * rexp (-α g * x)| ≤ |c g| * α g ^ 2 * rexp (-α g * t0)
  simp only [abs_mul, abs_neg, abs_exp, abs_of_nonneg (hα g hg), sq, ← mul_assoc]
  --> ⊢ |c g| * α g * α g * rexp (-α g * x) ≤ |c g| * α g * α g * rexp (-α g * t0)
  have := hα g hg
  --> this : 0 ≤ α g
  exact mul_le_mul_of_nonneg_left (exp_le_exp.2 (by nlinarith)) (by positivity)
theorem gtail_le {c a : ℝ} (ha : 0 ≤ a) (h : t0 ≤ t) : gtail c a t0 ≤ c * exp (-a * t) := by
  unfold gtail; split_ifs with e
  --> e : a = 0  ⊢ c ≤ c * rexp (-a * t)
  · simp [e]
  --> e : ¬a = 0  ⊢ -|c| * rexp (-a * t0) ≤ c * rexp (-a * t)
  have : exp (-a * t) ≤ exp (-a * t0) := exp_le_exp.2 (by nlinarith)
  nlinarith [abs_nonneg c, neg_abs_le c, exp_pos (-a * t)]
theorem norm3 (x : Space) : ‖x‖ = √(x 0 ^ 2 + x 1 ^ 2 + x 2 ^ 2) := by rw [← Sphere.norm_sq, sqrt_sq (norm_nonneg _)]
theorem gball_le (S : Finset ℕ) (c a : ℕ → ℝ) (X : ℕ → Space) (ha : ∀ g ∈ S, 0 ≤ a g) {δ : Space} (hδ : ‖δ‖ ≤ r) :
    ∑ g ∈ S, gball (c g * exp (-a g * ‖X g‖ ^ 2)) (a g) (‖X g‖ ^ 2) r - 2 * r * ‖∑ g ∈ S, (c g * exp (-a g * ‖X g‖ ^ 2) * a g) • X g‖ ≤
      ∑ g ∈ S, c g * exp (-a g * ‖X g + δ‖ ^ 2) := by
  have cs := real_inner_le_norm (∑ g ∈ S, (c g * exp (-a g * ‖X g‖ ^ 2) * a g) • X g) δ
  --> cs : ⟪∑ g ∈ S, (c g * rexp (-a g * ‖X g‖ ^ 2) * a g) • X g, δ⟫ ≤ ‖∑ g ∈ S, (c g * rexp (-a g * ‖X g‖ ^ 2) * a g) • X g‖ * ‖δ‖
  grw [hδ] at cs; simp only [sum_inner, real_inner_smul_left] at cs
  --> cs : ∑ x ∈ S, c x * rexp (-a x * ‖X x‖ ^ 2) * a x * ⟪X x, δ⟫ ≤ … * r
  suffices ∀ g ∈ S, gball (c g * exp (-a g * ‖X g‖ ^ 2)) (a g) (‖X g‖ ^ 2) r - 2 * (c g * exp (-a g * ‖X g‖ ^ 2) * a g * ⟪X g, δ⟫) ≤ c g * exp (-a g * ‖X g + δ‖ ^ 2) by
    --> this : ∀ g ∈ S, gball (c g * rexp (-a g * ‖X g‖ ^ 2)) (a g) (‖X g‖ ^ 2) r - 2 * (c g * rexp (-a g * ‖X g‖ ^ 2) * a g * ⟪X g, δ⟫) ≤ c g * rexp (-a g * ‖X g + δ‖ ^ 2)
    have := sum_le_sum this; rw [sum_sub_distrib, ← mul_sum] at this; /-> this : ∑ x ∈ S, gball (c x * rexp (-a x * ‖X x‖ ^ 2)) (a x) (‖X x‖ ^ 2) r - 2 * ∑ i ∈ S, c i * rexp (-a i * ‖X i‖ ^ 2) * a i * ⟪X i, δ⟫ ≤ ∑ i ∈ S, c i * rexp (-a i * ‖X i + δ‖ ^ 2) -/ linarith
  intro g hg
  --> g : ℕ;  hg : g ∈ S
  have a0 := ha g hg
  --> a0 : 0 ≤ a g
  obtain ⟨u, eu⟩ : ∃ u, u = -(a g * (2 * ⟪X g, δ⟫ + ‖δ‖ ^ 2)) := ⟨_, rfl⟩
  rw [show -a g * ‖X g + δ‖ ^ 2 = -a g * ‖X g‖ ^ 2 + u by rw [norm_add_sq_real, eu]; ring, exp_add, ← mul_assoc (c g)]
  --> ⊢ … ≤ c g * rexp (-a g * ‖X g‖ ^ 2) * rexp u
  generalize c g * exp (-a g * ‖X g‖ ^ 2) = v
  --> v : ℝ  ⊢ gball v (a g) (‖X g‖ ^ 2) r - 2 * (v * a g * ⟪X g, δ⟫) ≤ v * rexp u
  simp only [gball, sqrt_sq (norm_nonneg _)]
  --> ⊢ v - max v 0 * (a g * r ^ 2) + min v 0 * (rexp (a g * (2 * ‖X g‖ * r + r ^ 2)) - 1 - a g * (2 * ‖X g‖ * r + r ^ 2)) - 2 * (v * a g * ⟪X g, δ⟫) ≤ v * rexp u
  have hu : |u| ≤ a g * (2 * ‖X g‖ * r + r ^ 2) := by
    rw [eu, abs_neg, abs_mul, abs_of_nonneg a0]; /-> ⊢ a g * |2 * ⟪X g, δ⟫ + ‖δ‖ ^ 2| ≤ a g * (2 * ‖X g‖ * r + r ^ 2) -/ grw [abs_add_le, abs_mul, abs_two, abs_sq, abs_real_inner_le_norm, hδ, mul_assoc]
  generalize a g * (2 * ‖X g‖ * r + r ^ 2) = U at *
  --> U : ℝ;  hu : |u| ≤ U
  --> ⊢ v - max v 0 * (a g * r ^ 2) + min v 0 * (rexp U - 1 - U) - 2 * (v * a g * ⟪X g, δ⟫) ≤ v * rexp u
  rcases le_total 0 v with k | k
  --> k : 0 ≤ v
  · rw [max_eq_left k, min_eq_right k]
    --> ⊢ v - v * (a g * r ^ 2) + 0 * (rexp U - 1 - U) - 2 * (v * a g * ⟪X g, δ⟫) ≤ v * rexp u
    have h1 := mul_le_mul_of_nonneg_left (add_one_le_exp u) k
    --> h1 : v * (u + 1) ≤ v * rexp u
    have h2 : v * (a g * ‖δ‖ ^ 2) ≤ v * (a g * r ^ 2) := by gcongr
    generalize exp u = E at *; subst eu; /-> E : ℝ;  hu : |(-(a g * (2 * ⟪X g, δ⟫ + ‖δ‖ ^ 2)))| ≤ U;  h1 : v * (-(a g * (2 * ⟪X g, δ⟫ + ‖δ‖ ^ 2)) + 1) ≤ v * E  ⊢ v - v * (a g * r ^ 2) + 0 * (rexp U - 1 - U) - 2 * (v * a g * ⟪X g, δ⟫) ≤ v * E -/ linarith
  --> k : v ≤ 0
  · rw [max_eq_right k, min_eq_left k]
    --> ⊢ v - 0 * (a g * r ^ 2) + v * (rexp U - 1 - U) - 2 * (v * a g * ⟪X g, δ⟫) ≤ v * rexp u
    have h0 : exp u - u ≤ exp |u| - |u| := by
      rcases le_total 0 u with p | p
      --> p : 0 ≤ u
      · rw [abs_of_nonneg p]
      --> p : u ≤ 0
      · have := sinh_le_self_iff.2 p; rw [sinh_eq] at this; rw [abs_of_nonpos p]; /-> this : (rexp u - rexp (-u)) / 2 ≤ u  ⊢ rexp u - u ≤ rexp (-u) - -u -/ linarith
    have h1 : exp |u| - |u| ≤ exp U - U := by
      have := add_one_le_exp (U - |u|); rw [exp_sub, le_div_iff₀ (exp_pos _)] at this
      --> this : (U - |u| + 1) * rexp |u| ≤ rexp U
      nlinarith [one_le_exp (abs_nonneg u)]
    have h2 := mul_le_mul_of_nonpos_left (h0.trans h1) k
    --> h2 : v * (rexp U - U) ≤ v * (rexp u - u)
    have h3 := mul_nonpos_of_nonpos_of_nonneg k (mul_nonneg a0 (sq_nonneg ‖δ‖))
    --> h3 : v * (a g * ‖δ‖ ^ 2) ≤ 0
    clear h0 h1 hu; generalize exp u = E at *; subst eu; /-> E : ℝ;  h2 : v * (rexp U - U) ≤ v * (E - -(a g * (2 * ⟪X g, δ⟫ + ‖δ‖ ^ 2)))  ⊢ v - 0 * (a g * r ^ 2) + v * (rexp U - 1 - U) - 2 * (v * a g * ⟪X g, δ⟫) ≤ v * E -/ linarith

@[fun_prop] theorem slow_sp (s w n) : Slow (sp s w n) := by unfold sp; /-> ⊢ Slow fun t => ∑ k ∈ range (nK s), sc w k * max (kt k ^ 2 - t) 0 ^ n -/ fun_prop
@[fun_prop] theorem cont_sp (s w n) : Continuous (sp s w n) := by unfold sp; /-> ⊢ Continuous fun t => ∑ k ∈ range (nK s), sc w k * max (kt k ^ 2 - t) 0 ^ n -/ fun_prop
theorem sp_other (h : s ≠ 1) (w n t) : sp s w n t = 0 := by simp [sp, nK, h]
open Classical in
def idx (s : ℕ) (r : ℝ) : ℕ := Nat.findGreatest (fun i => rc s i < r) (nC s)
theorem idx_le (s r) : idx s r ≤ nC s := Nat.findGreatest_le _
theorem idx_lt (s r) : idx s r < nC s + 1 := Nat.lt_succ_of_le (idx_le s r)
@[fun_prop] theorem meas_idx (s) : Measurable (idx s) := Monotone.measurable fun a b h => Nat.findGreatest_mono_left (fun i k => k.trans_le h) _
theorem slow_idx (s) (f : ℕ → ℝ) : Slow fun r => f (idx s r) :=
  .of_bounded (by fun_prop) (∑ i ∈ range (nC s + 1), |f i|) fun r => single_le_sum (f := fun i => |f i|) (fun _ _ => abs_nonneg _) (mem_range.2 (idx_lt s r))
theorem slow_g {a : ℝ} (ha : 0 ≤ a) : Slow fun r : ℝ => exp (-a * r ^ 2) := by fun_prop (disch := assumption)
variable (F : Fun.Facts)
include F
theorem sp_far (h : 3.24 ^ 2 ≤ t) (s w n) (hn : n ≠ 0 := by norm_num) : sp s w n t = 0 := sum_eq_zero fun k hk => by
  --> ⊢ sc w k * max (kt k ^ 2 - t) 0 ^ n = 0
  have := F.1 k (by rw [mem_range, nK] at hk; /-> hk : k < if s = 1 then nKn else 0  ⊢ k < nKn -/ split_ifs at hk <;> omega)
  --> this : kt k ^ 2 ≤ 3.24 ^ 2
  rw [max_eq_right (by linarith)]; /-> ⊢ sc w k * 0 ^ n = 0 -/ simp [hn]
theorem bgs (s k) (a : t0 ≤ t) (b : t ≤ t1) : |gs s k t - gs s k ((t0 + t1) / 2)| ≤ gse s k t0 t1 := by
  simp only [gs, gse, ← sum_filter]
  --> ⊢ |∑ a ∈ range nV with vs a = s ∧ vk a = k, vc a * rexp (-va a * t) - ∑ a ∈ range nV with vs a = s ∧ vk a = k, vc a * rexp (-va a * ((t0 + t1) / 2))| ≤ (|∑ a ∈ range nV with vs a = s ∧ vk a = k, vc a * -va a * rexp (-va a * ((t0 + t1) / 2))| + (∑ a ∈ range nV with vs a = s ∧ vk a = k, |vc a| * va a ^ 2 * rexp (-va a * t0)) * ((t1 - t0) / 2)) * ((t1 - t0) / 2)
  exact bexp _ _ _ (fun g h => F.2.1 g (mem_range.1 (mem_filter.1 h).1)) a b
theorem slow_gs (s k) : Slow fun r : ℝ => gs s k (r ^ 2) :=
  Slow.sum _ fun g h => .ite ((slow_g (F.2.1 g (mem_range.1 h))).const_mul _) (.const _)
variable (hs : s < 6)
include hs
theorem rc_lt (h : i ≤ nC s) : rc s i < rc s (i + 1) := ((F.2.2.1 s hs).2.2.2 i (by omega)).1
theorem rc_mono {j : ℕ} (h : i ≤ j) (k : j ≤ nC s + 1) : rc s i ≤ rc s j := by
  induction j, h using Nat.le_induction with
  --> k : i ≤ nC s + 1  ⊢ rc s i ≤ rc s i
  | base => rfl
  --> ih : j ≤ nC s + 1 → rc s i ≤ rc s j;  k : j + 1 ≤ nC s + 1  ⊢ rc s i ≤ rc s (j + 1)
  | succ j _ ih => exact (ih (by omega)).trans (rc_lt F hs (by omega)).le
theorem rc_nonneg (k : i ≤ nC s + 1) : 0 ≤ rc s i := (F.2.2.1 s hs).1 ▸ rc_mono F hs (Nat.zero_le _) k
theorem idx_lo (h : 0 < r) : rc s (idx s r) < r :=
  Nat.findGreatest_spec (P := fun i => rc s i < r) (Nat.zero_le _) (by rwa [(F.2.2.1 s hs).1])
omit F hs in
theorem idx_hi (h : idx s r < nC s) : r ≤ rc s (idx s r + 1) :=
  not_lt.1 (Nat.findGreatest_is_greatest (P := fun i => rc s i < r) (Nat.lt_succ_self _) h)
theorem idx_eq (h : i ≤ nC s) (a : rc s i < r) (b : i = nC s ∨ r ≤ rc s (i + 1)) : idx s r = i := by
  refine le_antisymm ?_ (Nat.le_findGreatest h a)
  --> ⊢ idx s r ≤ i
  have := idx_le s r
  --> this : idx s r ≤ nC s
  by_contra! k
  --> k : i < idx s r  ⊢ False
  linarith [b.resolve_left (by omega), idx_lo F hs ((rc_nonneg F hs (by omega)).trans_lt a), rc_mono F hs (i := i + 1) k (by omega)]
end W
end
end

-- Module Rad
section
/-! Central forms with different radial and tangential masses. -/
noncomputable section
namespace W
open QM Numerics Function Real Set PartialWave
open scoped RealInnerProductSpace
theorem amgm (x y : ℝ) {k : ℝ} (hk : 0 < k) : 2 * x * y ≤ x ^ 2 / k + k * y ^ 2 := by
  field_simp; linarith [sq_nonneg (x - k * y)]
theorem rad_cell {u u' G : ℝ → ℝ} {a b A B V σ ε δ L : ℝ} (hu : ∀ x, HasDerivAt u (u' x) x) (hG : IntegrableOn G (Icc a b))
    (ha : 0 ≤ a) (hab : a < b) (hδ : 0 < δ) (hL : 0 < L) (hA : 0 ≤ A)
    (h : ∀ r ∈ Ioo a b, (A + 4 * (|V| * (1 + 1 / δ) + L) * ((b - a) / b) ^ 2) * (r ^ 2 * u' r ^ 2) + 2 * B * u r * u' r + V * u r ^ 2 - 2 * σ * u r + σ ^ 2 / L - ε ≤ G r) :
    A * a ^ 2 / (b - a) * (u b - u a) ^ 2 + B * (u b ^ 2 - u a ^ 2) + (b - a) * (V - |V| * δ) * u b ^ 2 - 2 * ((b - a) * σ) * u b - (b - a) * ε ≤ ∫ r in a..b, G r := by
  have h0 := sub_pos.2 hab
  --> h0 : 0 < b - a
  have b0 : 0 < b := by linarith
  have K0 : 0 ≤ |V| * (1 + 1 / δ) + L := by positivity
  generalize eK : |V| * (1 + 1 / δ) + L = K at *
  --> K : ℝ;  eK : |V| * (1 + 1 / δ) + L = K
  --> h : ∀ r ∈ Ioo a b, (A + 4 * K * ((b - a) / b) ^ 2) * (r ^ 2 * u' r ^ 2) + 2 * B * u r * u' r + V * u r ^ 2 - 2 * σ * u r + σ ^ 2 / L - ε ≤ G r
  --> K0 : 0 ≤ K
  obtain ⟨s, es⟩ : ∃ s, s = (u b - u a) / (b - a) := ⟨_, rfl⟩
  obtain ⟨C, eC⟩ : ∃ C, C = (V - |V| * δ) * u b ^ 2 - 2 * σ * u b - ε - A * a ^ 2 * s ^ 2 := ⟨_, rfl⟩
  have d (r) : HasDerivAt (fun r => B * u r ^ 2 - 2 * K * ((r - a) * (u r - u b) ^ 2) + 2 * A * a ^ 2 * s * u r + C * r)
      (2 * B * u r * u' r - 2 * K * ((u r - u b) ^ 2 + 2 * (r - a) * (u r - u b) * u' r) + 2 * A * a ^ 2 * s * u' r + C) r :=
    ((((((hu r).fun_pow 2).const_mul B).fun_sub ((((hasDerivAt_id' r).sub_const a).fun_mul (((hu r).sub_const _).fun_pow 2)).const_mul _)).fun_add
      ((hu r).const_mul _)).fun_add ((hasDerivAt_id' r).const_mul C)).congr_deriv (by simp; /-> r : ℝ  ⊢ B * (2 * u r * u' r) - 2 * K * ((u r - u b) ^ 2 + (r - a) * (2 * (u r - u b) * u' r)) = 2 * B * u r * u' r - 2 * K * ((u r - u b) ^ 2 + 2 * (r - a) * (u r - u b) * u' r) -/ ring)
  refine le_trans (le_of_eq (by simp only [eC, es]; field_simp; ring)) (intervalIntegral.sub_le_integral_of_hasDeriv_right_of_le hab.le
    (fun x _ => (d x).continuousAt.continuousWithinAt) (fun x _ => (d x).hasDerivWithinAt) hG fun r hr => le_trans ?_ (h r hr))
  --> r : ℝ;  hr : r ∈ Ioo a b
  --> ⊢ 2 * B * u r * u' r - 2 * K * ((u r - u b) ^ 2 + 2 * (r - a) * (u r - u b) * u' r) + 2 * A * a ^ 2 * s * u' r + C ≤ (A + 4 * K * ((b - a) / b) ^ 2) * (r ^ 2 * u' r ^ 2) + 2 * B * u r * u' r + V * u r ^ 2 - 2 * σ * u r + σ ^ 2 / L - ε
  obtain ⟨r1, r2⟩ := hr
  --> r1 : a < r;  r2 : r < b
  have a1 : K * ((r - a) ^ 2 * u' r ^ 2) ≤ K * (((b - a) / b * r) ^ 2 * u' r ^ 2) := by
    have : r - a ≤ (b - a) / b * r := by field_simp; /-> ⊢ (r - a) * b ≤ r * (b - a) -/ nlinarith
    have := sub_nonneg.2 r1.le
    --> this : 0 ≤ r - a
    gcongr
  have a2 : A * (a ^ 2 * u' r ^ 2) ≤ A * (r ^ 2 * u' r ^ 2) := by gcongr
  have a3 : 0 ≤ A * a ^ 2 * (u' r - s) ^ 2 + K * (2 * (r - a) * u' r + (u r - u b)) ^ 2 := by positivity
  have a4 := amgm σ (u r - u b) hL
  --> a4 : 2 * σ * (u r - u b) ≤ σ ^ 2 / L + L * (u r - u b) ^ 2
  have a5 : |u r ^ 2 - u b ^ 2| ≤ δ * u b ^ 2 + (1 + 1 / δ) * (u r - u b) ^ 2 := by
    rw [abs_le, add_mul, one_div_mul_eq_div]
    --> ⊢ -(δ * u b ^ 2 + (1 * (u r - u b) ^ 2 + (u r - u b) ^ 2 / δ)) ≤ u r ^ 2 - u b ^ 2 ∧ u r ^ 2 - u b ^ 2 ≤ δ * u b ^ 2 + (1 * (u r - u b) ^ 2 + (u r - u b) ^ 2 / δ)
    constructor <;> linarith [amgm (u r - u b) (u b) hδ, amgm (u r - u b) (-u b) hδ, sq_nonneg (u r - u b)]
  have a6 := neg_abs_le (V * (u r ^ 2 - u b ^ 2)); rw [abs_mul] at a6
  --> a6 : -(|V| * |u r ^ 2 - u b ^ 2|) ≤ V * (u r ^ 2 - u b ^ 2)
  have a7 := mul_le_mul_of_nonneg_left a5 (abs_nonneg V)
  --> a7 : |V| * |u r ^ 2 - u b ^ 2| ≤ |V| * (δ * u b ^ 2 + (1 + 1 / δ) * (u r - u b) ^ 2)
  subst eK eC; linarith

theorem slow_loc {f : ℝ → ℝ} (h : Slow f) : LocallyIntegrable f := by
  obtain ⟨C, n, b⟩ := h.growth
  exact (Continuous.locallyIntegrable (f := fun x : ℝ => C * (1 + ‖x‖) ^ n) (by fun_prop)).mono h.measurable.aestronglyMeasurable
    (.of_forall fun x => (b x).trans (le_abs_self _))
def rayE (w b v u : ℝ → ℝ) : ℝ := ∫ r in Ioi 0, w r * deriv u r ^ 2 + b r * (u r * deriv u r) + v r * u r ^ 2
theorem Y00 (ω : Space) : solidHarmonic 0 0 ω = √(1 / (4 * π)) := by simp [solidHarmonic, legendreFactor]
theorem waves {f : Space → ℝ} (hf : Test f) (c : Space) {A C β v : ℝ → ℝ} (sA : Slow A) (sC : Slow C) (sβ : Slow β) (sv : Slow v)
    (A0 : ∀ r > 0, 0 ≤ A r)
    (tail : ∀ u, Test u → 0 ≤ rayE (fun r => r ^ 2 * (A r + C r * r ^ 2)) (fun r => r ^ 3 * β r) (fun r => v r + 2 * A r) u) :
    rayE (fun r => r ^ 2 * (A r + C r * r ^ 2)) (fun r => r ^ 3 * β r) v (partialWave c 0 0 f) ≤
      ∫ y, A ‖y - c‖ * gradSq f y + C ‖y - c‖ * ⟪y - c, gr f y⟫ ^ 2 + β ‖y - c‖ * (f y * ⟪y - c, gr f y⟫) + v ‖y - c‖ / ‖y - c‖ ^ 2 * f y ^ 2 := by
  obtain ⟨ρ, hρ⟩ := PartialWave.far hf.2 c
  --> ρ : ℝ
  --> hρ : ∀ (r : ℝ) (ω : Space), ρ < |r| → ‖ω‖ = 1 → f (c + r • ω) = 0 ∧ ∀ (v : Space), pd v f (c + r • ω) = 0
  have sf := hf.1
  --> sf : ContDiff ℝ (↑⊤) f
  have cf := sf.continuous
  --> cf : Continuous f
  have cpd := Sphere.continuous_pd sf
  --> cpd : Continuous fun p => pd p.1 f p.2
  have cgrad : Continuous (gradSq f) := hf.gradSq.continuous
  have l1 : LocallyIntegrable fun r => r ^ 2 * (A r + C r * r ^ 2) := slow_loc (by fun_prop)
  have l2 : LocallyIntegrable fun r => r ^ 3 * β r := slow_loc (by fun_prop)
  have l3 : LocallyIntegrable fun r => v r + 2 * A r := slow_loc (by fun_prop)
  have l4 := slow_loc sv
  --> l4 : LocallyIntegrable v volume
  let a := partialWave c 0 0 f
  let a' (r : ℝ) := ∫ ω, solidHarmonic 0 0 ω * pd ω f (c + r • ω) ∂solidAngle
  let g (r : ℝ) (ω : Space) := f (c + r • ω) - a r * solidHarmonic 0 0 ω
  let g' (r : ℝ) (ω : Space) := pd ω f (c + r • ω) - a' r * solidHarmonic 0 0 ω
  have da (r) : HasDerivAt a (a' r) r := hasDerivAt_mean (by fun_prop) sf c r
  have sa : ContDiff ℝ (⊤ : ℕ∞) a := (test_partialWave hf ..).1
  have ca := sa.continuous
  --> ca : Continuous a
  have ca' : Continuous a' := (sa.continuous_deriv (by simp)).congr fun r => (da r).deriv
  have za (r) (hr : ρ < |r|) : a r = 0 ∧ a' r = 0 := by
    constructor <;> exact integral_eq_zero_of_ae (Sphere.ae_norm.mono fun ω hω => by simp [hρ r ω hr hω])
  have zg (r ω) (hr : ρ < |r|) (hω : ‖ω‖ = 1) : g r ω = 0 ∧ g' r ω = 0 := by simp [g, g', za r hr, hρ r ω hr hω]
  have cg : Continuous fun p : ℝ × Space => g p.1 p.2 := by simp only [g]; /-> ⊢ Continuous fun p => f (c + p.1 • p.2) - a p.1 * solidHarmonic 0 0 p.2 -/ fun_prop
  have cg' : Continuous fun p : ℝ × Space => g' p.1 p.2 := by simp only [g']; /-> ⊢ Continuous fun p => pd p.2 f (c + p.1 • p.2) - a' p.1 * solidHarmonic 0 0 p.2 -/ fun_prop
  let D (v r y y' : ℝ) := r ^ 2 * (A r + C r * r ^ 2) * y' ^ 2 + r ^ 3 * β r * (y * y') + v * y ^ 2
  let whole (p : ℝ × Space) := D (v p.1) p.1 (f (c + p.1 • p.2)) (pd p.2 f (c + p.1 • p.2)) +
    A p.1 * (p.1 ^ 2 * gradSq f (c + p.1 • p.2) - p.1 ^ 2 * pd p.2 f (c + p.1 • p.2) ^ 2)
  have iwhole : Integrable whole Sphere.polar := by
    refine (((integrable_polar l1 ρ ?_ ?_).fun_add (integrable_polar l2 ρ ?_ ?_)).fun_add (integrable_polar l4 ρ ?_ ?_)).fun_add (integrable_polar (slow_loc sA) ρ ?_ ?_)
    --> ⊢ Continuous fun p => pd p.2 f (c + p.1 • p.2) ^ 2
    all_goals first | (intro r ω hr hω; simp [gradSq, hρ r ω hr hω]) | fun_prop
  have irest : Integrable (fun p => D (v p.1 + 2 * A p.1) p.1 (g p.1 p.2) (g' p.1 p.2)) Sphere.polar := by
    refine ((integrable_polar l1 ρ ?_ ?_).fun_add (integrable_polar l2 ρ ?_ ?_)).fun_add (integrable_polar l3 ρ ?_ ?_)
    --> ⊢ Continuous fun p => g' p.1 p.2 ^ 2
    all_goals first | (intro r ω hr hω; simp [zg r ω hr hω]) | fun_prop
  have iwave : Integrable (fun r => D (v r) r (a r) (a' r)) (volume.restrict (Ioi 0)) := by
    have one {u F : ℝ → ℝ} (hu : LocallyIntegrable u) (hF : Continuous F) (h : ∀ r, ρ < |r| → F r = 0) :
        Integrable (fun r => u r * F r) (volume.restrict (Ioi 0)) :=
      (hu.integrable_smul_right_of_hasCompactSupport hF (compact_of_far h)).restrict
    refine ((one l1 ?_ ?_).fun_add (one l2 ?_ ?_)).fun_add (one l4 ?_ ?_)
    --> ⊢ Continuous fun r => a' r ^ 2
    all_goals first | (intro r hr; simp [za r hr]) | fun_prop
  have rest : 0 ≤ ∫ p, D (v p.1 + 2 * A p.1) p.1 (g p.1 p.2) (g' p.1 p.2) ∂Sphere.polar := by
    rw [integral_prod_symm _ irest]
    --> ⊢ 0 ≤ ∫ (y : Space), ∫ (x : ℝ) in Ioi 0, D (v (x, y).1 + 2 * A (x, y).1) (x, y).1 (g (x, y).1 (x, y).2) (g' (x, y).1 (x, y).2) ∂solidAngle
    refine integral_nonneg_of_ae (Sphere.ae_norm.mono fun ω hω => ?_)
    --> ω : Space;  hω : ‖ω‖ = 1  ⊢ 0 ω ≤ (fun y => …) ω
    have d (r : ℝ) : deriv (g · ω) r = g' r ω := ((hasDerivAt_ray sf c ω r).fun_sub ((da r).mul_const _)).deriv
    have := tail (g · ω) ⟨by simp only [g]; fun_prop, compact_of_far fun r hr => (zg r ω hr hω).1⟩
    --> this : 0 ≤ rayE (fun r => r ^ 2 * (A r + C r * r ^ 2)) (fun r => r ^ 3 * β r) (fun r => v r + 2 * A r) fun x => g x ω
    simp only [rayE, d] at this
    --> this : 0 ≤ ∫ (r : ℝ) in Ioi 0, r ^ 2 * (A r + C r * r ^ 2) * g' r ω ^ 2 + r ^ 3 * β r * (g r ω * g' r ω) + (v r + 2 * A r) * g r ω ^ 2
    exact this
  have pol {F G : Space → ℝ} (hF : Continuous F) (hG : Continuous G) :
      ∫ ω, (F ω - (∫ ω, solidHarmonic 0 0 ω * F ω ∂solidAngle) * solidHarmonic 0 0 ω) * (G ω - (∫ ω, solidHarmonic 0 0 ω * G ω ∂solidAngle) * solidHarmonic 0 0 ω) ∂solidAngle =
      ∫ ω, F ω * G ω ∂solidAngle - (∫ ω, solidHarmonic 0 0 ω * F ω ∂solidAngle) * ∫ ω, solidHarmonic 0 0 ω * G ω ∂solidAngle := by
    have o := solidHarmonic_orthonormal (l := 0) (l' := 0) (m := 0) (m' := 0) (by simp) (by simp)
    --> o : ∫ (ω : Space), solidHarmonic 0 0 ω * solidHarmonic 0 0 ω ∂solidAngle = if 0 = 0 ∧ 0 = 0 then 1 else 0
    simp only [show ∀ F G a b Y : ℝ, (F - a * Y) * (G - b * Y) = F * G - b * (Y * F) - a * (Y * G) + a * b * (Y * Y) by intros; /-> ⊢ (F✝ - a✝ * Y✝) * (G✝ - b✝ * Y✝) = F✝ * G✝ - b✝ * (Y✝ * F✝) - a✝ * (Y✝ * G✝) + a✝ * b✝ * (Y✝ * Y✝) -/ ring]
    --> ⊢ ∫ (ω : Space), F ω * G ω - … * (solidHarmonic 0 0 ω * F ω) - … * (solidHarmonic 0 0 ω * G ω) + ((∫ (ω : Space), solidHarmonic 0 0 ω * F ω ∂solidAngle) * …) * (solidHarmonic 0 0 ω * solidHarmonic 0 0 ω) ∂solidAngle = ∫ (ω : Space), F ω * G ω ∂solidAngle - (∫ (ω : Space), solidHarmonic 0 0 ω * F ω ∂solidAngle) * ∫ (ω : Space), solidHarmonic 0 0 ω * G ω ∂solidAngle
    simp (disch := exact integrable_solidAngle (by fun_prop)) only [integral_add, integral_sub, integral_const_mul, o]
    --> ⊢ (∫ (a : Space), F a * G a ∂solidAngle - … * ∫ (a : Space), solidHarmonic 0 0 a * F a ∂solidAngle - (∫ (a : Space), solidHarmonic 0 0 a * F a ∂solidAngle) * … + ((∫ (a : Space), solidHarmonic 0 0 a * F a ∂solidAngle) * …) * if True ∧ True then 1 else 0) = ∫ (a : Space), F a * G a ∂solidAngle - (∫ (a : Space), solidHarmonic 0 0 a * F a ∂solidAngle) * ∫ (ω : Space), solidHarmonic 0 0 ω * G ω ∂solidAngle
    simp; /-> ⊢ (∫ (ω : Space), solidHarmonic 0 0 ω * G ω ∂solidAngle) * ∫ (a : Space), solidHarmonic 0 0 a * F a ∂solidAngle = (∫ (a : Space), solidHarmonic 0 0 a * F a ∂solidAngle) * ∫ (ω : Space), solidHarmonic 0 0 ω * G ω ∂solidAngle -/ ring
  have shell (r : ℝ) (hr : 0 < r) : D (v r) r (a r) (a' r) + ∫ ω, D (v r + 2 * A r) r (g r ω) (g' r ω) ∂solidAngle ≤ ∫ ω, whole (r, ω) ∂solidAngle := by
    have c1 : Continuous fun ω => f (c + r • ω) := by fun_prop
    have c2 : Continuous fun ω => pd ω f (c + r • ω) := by fun_prop
    have e1 : ∫ ω, g r ω * g r ω ∂solidAngle = _ - a r * a r := pol c1 c1
    --> e1 : ∫ (ω : Space), g r ω * g r ω ∂solidAngle = ∫ (ω : Space), f (c + r • ω) * f (c + r • ω) ∂solidAngle - a r * a r
    have e2 : ∫ ω, g r ω * g' r ω ∂solidAngle = _ - a r * a' r := pol c1 c2
    --> e2 : ∫ (ω : Space), g r ω * g' r ω ∂solidAngle = ∫ (ω : Space), f (c + r • ω) * pd ω f (c + r • ω) ∂solidAngle - a r * a' r
    have e3 : ∫ ω, g' r ω * g' r ω ∂solidAngle = _ - a' r * a' r := pol c2 c2
    --> e3 : ∫ (ω : Space), g' r ω * g' r ω ∂solidAngle = ∫ (ω : Space), pd ω f (c + r • ω) * pd ω f (c + r • ω) ∂solidAngle - a' r * a' r
    simp only [← sq] at e1 e3
    --> e1 : ∫ (ω : Space), g r ω ^ 2 ∂solidAngle = ∫ (ω : Space), f (c + r • ω) ^ 2 ∂solidAngle - a r ^ 2
    --> e3 : ∫ (ω : Space), g' r ω ^ 2 ∂solidAngle = ∫ (ω : Space), pd ω f (c + r • ω) ^ 2 ∂solidAngle - a' r ^ 2
    have d (u ω : Space) : pd u (fun y => f (c + r • y)) ω = r * pd u f (c + r • ω) := by
      simp [pd, fderiv_comp_smul (f := fun y => f (c + y)), fderiv_comp_add_left]
    have dsq (ω : Space) : gradSq (fun y => f (c + r • y)) ω = r ^ 2 * gradSq f (c + r • ω) := by
      simp only [gradSq, d, mul_pow, Finset.mul_sum]
    have gap := solidHarmonic_spectrum (f := fun y => f (c + r • y)) 1 (by fun_prop)
    --> gap : ↑1 * (↑1 + 1) * ∫ (ω : Space), f (c + r • ω) ^ 2 ∂solidAngle - ∑ l ∈ Finset.range 1, ∑ m ∈ Finset.Icc (-↑l) ↑l, (↑1 * (↑1 + 1) - ↑l * (↑l + 1)) * (∫ (ω : Space), solidHarmonic l m ω * f (c + r • ω) ∂solidAngle) ^ 2 ≤ ∫ (ω : Space), gradSq (fun y => f (c + r • y)) ω - pd ω (fun y => f (c + r • y)) ω ^ 2 ∂solidAngle
    simp only [Finset.sum_range_one, Nat.cast_zero, Nat.cast_one, neg_zero, Finset.Icc_self, Finset.sum_singleton] at gap
    --> gap : 1 * (1 + 1) * … - (1 * (1 + 1) - 0 * (0 + 1)) * (∫ (ω : Space), solidHarmonic 0 0 ω * f (c + r • ω) ∂solidAngle) ^ 2 ≤ …
    simp (disch := exact integrable_solidAngle (by fun_prop)) only [D, whole, d, dsq, mul_pow,
      integral_add, integral_sub, integral_const_mul] at gap ⊢
    --> gap : … ≤ r ^ 2 * ∫ (a : Space), gradSq f (c + r • a) ∂solidAngle - r ^ 2 * ∫ (a : Space), pd a f (c + r • a) ^ 2 ∂solidAngle
    --> ⊢ (long)
    simp only [e1, e2, e3, a, partialWave]
    linarith [mul_le_mul_of_nonneg_left gap (A0 r hr)]
  have total := setIntegral_mono_on (iwave.fun_add irest.integral_prod_left) iwhole.integral_prod_left measurableSet_Ioi shell
  --> total : ∫ (x : ℝ) in Ioi 0, D (v x) x (a x) (a' x) + ∫ (y : Space), D (v (x, y).1 + 2 * A (x, y).1) (x, y).1 (g (x, y).1 (x, y).2) (g' (x, y).1 (x, y).2) ∂solidAngle ≤ ∫ (x : ℝ) in Ioi 0, ∫ (y : Space), whole (x, y) ∂solidAngle
  rw [integral_add iwave irest.integral_prod_left, ← integral_prod _ irest, ← integral_prod _ iwhole] at total
  --> total : (∫ (a_1 : ℝ) in Ioi 0, D (v a_1) a_1 (a a_1) (a' a_1)) + ∫ (z : ℝ × Space), D (v z.1 + 2 * A z.1) z.1 (g z.1 z.2) (g' z.1 z.2) ∂(volume.restrict (Ioi 0)).prod solidAngle ≤ ∫ (z : ℝ × Space), whole z ∂(volume.restrict (Ioi 0)).prod solidAngle
  have := sA.measurable; have := sC.measurable; have := sβ.measurable; have := sv.measurable
  --> this✝² : Measurable A;  this✝¹ : Measurable C;  this✝ : Measurable β;  this : Measurable v
  have : Continuous (gr f) := (PiLp.continuous_toLp 2 _).comp (continuous_pi fun k => (hf.pd _).continuous)
  rw [← integral_add_left_eq_self (μ := (volume : Measure Space)) _ c, Sphere.integral_eq (Measurable.aestronglyMeasurable (by fun_prop))]
  --> ⊢ … ≤ ∫ (p : ℝ × Space), p.1 ^ 2 * (A ‖c + p.1 • p.2 - c‖ * gradSq f (c + p.1 • p.2) + C ‖c + p.1 • p.2 - c‖ * ⟪c + p.1 • p.2 - c, gr f (c + p.1 • p.2)⟫ ^ 2 + β ‖c + p.1 • p.2 - c‖ * (f (c + p.1 • p.2) * ⟪c + p.1 • p.2 - c, gr f (c + p.1 • p.2)⟫) + v ‖c + p.1 • p.2 - c‖ / ‖c + p.1 • p.2 - c‖ ^ 2 * f (c + p.1 • p.2) ^ 2) ∂Sphere.polar
  simp only [rayE, show ∀ r, deriv (partialWave c 0 0 f) r = a' r from fun r => (da r).deriv]
  --> ⊢ ∫ (r : ℝ) in Ioi 0, r ^ 2 * (A r + C r * r ^ 2) * a' r ^ 2 + r ^ 3 * β r * (partialWave c 0 0 f r * a' r) + v r * partialWave c 0 0 f r ^ 2 ≤ …
  refine ((le_add_of_nonneg_right rest).trans total).trans_eq (integral_congr_ae ?_)
  --> ⊢ whole =ᵐ[(volume.restrict (Ioi 0)).prod solidAngle] fun p => …
  filter_upwards [Measure.quasiMeasurePreserving_snd.ae Sphere.ae_norm,
    Measure.quasiMeasurePreserving_fst.ae (ae_restrict_mem measurableSet_Ioi)] with p hω (hr : 0 < p.1)
  --> p : ℝ × Space;  hω : ‖p.2‖ = 1;  hr : 0 < p.1  ⊢ whole p = …
  simp only [whole, D, add_sub_cancel_left, real_inner_smul_left]
  simp only [gr_inner, norm_smul, hω, norm_of_nonneg hr.le, mul_one]; field_simp; ring

theorem wave_overlap {f : Space → ℝ} (hf : Test f) (c : Space) {m : ℝ → ℝ} (hm : Slow m) :
    (∫ y, m ‖y - c‖ * f y) ^ 2 = 4 * π * (∫ r in Ioi 0, r ^ 2 * m r * partialWave c 0 0 f r) ^ 2 := by
  have := integral_timesHarmonic_mul (R := m) (l := 0) (m := 0) (f := f) c (by simp only [timesHarmonic, Y00]; /-> ⊢ Integrable (fun x => m ‖x - c‖ * √(1 / (4 * π)) * f x) volume -/ fun_prop)
  --> this : ∫ (x : Space), timesHarmonic m 0 0 (x - c) * f x = ∫ (r : ℝ) in Ioi 0, r ^ 2 * (m r * partialWave c 0 0 f r)
  simp only [mul_assoc (_ ^ 2), ← this, timesHarmonic, Y00, mul_right_comm _ (√_), integral_mul_const]
  --> ⊢ (∫ (y : Space), m ‖y - c‖ * f y) ^ 2 = 4 * π * ((∫ (a : Space), m ‖a - c‖ * f a) * √(1 / (4 * π))) ^ 2
  rw [mul_pow, sq_sqrt (by positivity)]; /-> ⊢ (∫ (y : Space), m ‖y - c‖ * f y) ^ 2 = 4 * π * ((∫ (a : Space), m ‖a - c‖ * f a) ^ 2 * (1 / (4 * π))) -/ field_simp
end W
end
end

-- Module Site
def Site.Facts : Prop :=
  (∀ «s» : ℕ, «s» < (6 : ℕ) → (∀ «j» : ℕ, «j» < (Numerics.«nJ» «s») → ((0 : ℝ) < (Numerics.«ba» (Numerics.«bi» «s» «j»))))) ∧
  (((Numerics.«rf» (0 : ℕ)) = (0 : ℝ)) ∧ (∀ «k» : ℕ, «k» < (Numerics.«nF») → (((0 : ℝ) ≤ (Numerics.«rf» «k»)) ∧ ((Numerics.«rf» «k») < … (the rest restates the numerics in Lean)
section
/-! The one-body inequality at each nucleus. -/
noncomputable section
namespace W
open QM Numerics Finset Real
open scoped RealInnerProductSpace
variable {s k l : ℕ} {r : ℝ}
theorem rho_ge (r) : 0.003 ≤ rho r := le_sqrt_of_sq_le (by nlinarith)
theorem le_rho (r) : r ≤ rho r := le_sqrt_of_sq_le (by nlinarith)
theorem rho_pos (r) : 0 < rho r := by linarith [rho_ge r]
theorem rho_mono {a b : ℝ} (h : 0 ≤ a) (k : a ≤ b) : rho a ≤ rho b := by unfold rho; /-> ⊢ √(a ^ 2 + 3e-3 ^ 2) ≤ √(b ^ 2 + 3e-3 ^ 2) -/ gcongr
theorem isLi_mem (s) : 0 ≤ isLi s ∧ isLi s ≤ 1 := by unfold isLi; /-> ⊢ (0 ≤ if s = 1 then 1 else 0) ∧ (if s = 1 then 1 else 0) ≤ 1 -/ split_ifs <;> simp
def sA (s : ℕ) (r : ℝ) : ℝ := gs s 6 (r ^ 2) + sp s 1 3 (r ^ 2) + sp s 0 3 (r ^ 2) / 2 - an s (idx s r) * r ^ 2
def sC (s : ℕ) (r : ℝ) : ℝ := an s (idx s r) - 6 * sp s 1 2 (r ^ 2)
def dq (s : ℕ) (t : ℝ) : ℝ := 12 * (t * sp s 1 1 t) - 15 * sp s 1 2 t - 3 * sp s 0 2 t
def sB (s : ℕ) (r : ℝ) : ℝ := dq s (r ^ 2) + isLi s / (2 * π * rho r ^ 3)
def cusp (s : ℕ) (r : ℝ) : ℝ := isLi s * (3 + 5 * r) * 0.003 ^ 2 / (π * rho r * (rho r + |r|))
def sV (s : ℕ) (r : ℝ) : ℝ := (gs s 5 (r ^ 2) + extl s (idx s r)) * r ^ 2 - (zeff s + 3 * (sp s 0 3 (r ^ 2) + sp s 1 3 (r ^ 2))) * r - cusp s r
theorem slow_inv {E : Type*} [NormedAddCommGroup E] [NormedSpace ℝ E] [MeasurableSpace E] [BorelSpace E] {f : E → ℝ} (m : Measurable f) {c : ℝ} (h : ∀ x, c ≤ f x) (hc : 0 < c) : Slow fun x => (f x)⁻¹ :=
  .of_bounded m.inv c⁻¹ fun x => by rw [abs_of_pos (inv_pos.2 (hc.trans_le (h x)))]; /-> ⊢ (f x)⁻¹ ≤ c⁻¹ -/ exact inv_anti₀ hc (h x)
theorem slow_sp2 (s w n) : Slow fun r : ℝ => sp s w n (r ^ 2) := (slow_sp s w n).comp (by fun_prop)
theorem slow_sA (F : Fun.Facts) (s) : Slow (sA s) := (((slow_gs F s 6).add (slow_sp2 ..)).add ((slow_sp2 ..).div_const _)).sub ((slow_idx ..).mul (by fun_prop))
theorem slow_sC (s) : Slow (sC s) := (slow_idx ..).sub ((slow_sp2 ..).const_mul _)
theorem slow_sB (s) : Slow (sB s) := Slow.add (by unfold dq sp; fun_prop) ((Slow.const _).div_slow
  (slow_inv (c := 2 * π * 0.003 ^ 3) (by unfold rho; fun_prop) (fun r => by grw [← rho_ge]) (by positivity)))
theorem slow_sV (F : Fun.Facts) (s) : Slow (sV s) := ((((slow_gs F s 5).add (slow_idx ..)).mul (by fun_prop)).sub (by unfold sp; fun_prop)).sub
  (Slow.div_slow (by fun_prop) (slow_inv (c := π * 0.003 * (0.003 + 0)) (by unfold rho; fun_prop) (fun r => by
    --> ⊢ π * 3e-3 * (3e-3 + 0) ≤ π * rho r * (rho r + |r|)
    have := rho_pos r; have := rho_ge r; gcongr; positivity) (by positivity)))
def sig (s : ℕ) (η : ℕ → ℝ) (r : ℝ) : ℝ := ∑ a ∈ range (nA s), η a * (r ^ 2 * mv s a (idx s r) (r ^ 2))
def rayD (s l : ℕ) (u : ℝ → ℝ) (r : ℝ) : ℝ := r ^ 2 * (sA s r + sC s r * r ^ 2) * deriv u r ^ 2 + r ^ 3 * sB s r * (u r * deriv u r) + (sV s r + 2 * l * sA s r) * u r ^ 2
def siteD (s : ℕ) (y : Space) (u : ℝ) (p : Space) : ℝ :=
  sA s ‖y‖ * ‖p‖ ^ 2 + sC s ‖y‖ * ⟪y, p⟫ ^ 2 + sB s ‖y‖ * (u * ⟪y, p⟫) + sV s ‖y‖ / ‖y‖ ^ 2 * u ^ 2
theorem fe2_eq (s w k) : fe2 s w k = se2 s w (rf k ^ 2) (rf (k + 1) ^ 2) := rfl
theorem fe3_eq (s w k) : fe3 s w k = se3 s w (rf k ^ 2) (rf (k + 1) ^ 2) := rfl
variable (F : Fun.Facts) (S : Site.Facts) (hs : s < 6)
include F S hs
theorem coef_bounds (hk : k < nF) (h : r ∈ Set.Ioc (rf k) (rf (k + 1))) :
    arl s k ≤ sA s r + sC s r * r ^ 2 ∧ atl s k ≤ sA s r ∧ |sB s r - bem s k| ≤ bee s k ∧ vl s k ≤ sV s r := by
  obtain ⟨a0, ab⟩ := S.2.1.2 k hk
  --> a0 : 0 ≤ rf k;  ab : rf k < rf (k + 1)
  obtain ⟨i1, i2, i3, -⟩ := S.2.2.1 s hs k hk
  --> i1 : fi s k ≤ nC s;  i2 : rc s (fi s k) ≤ rf k;  i3 : fi s k = nC s ∨ rf (k + 1) ≤ rc s (fi s k + 1)
  have ix := idx_eq F hs i1 (i2.trans_lt h.1) (i3.imp_right h.2.trans)
  --> ix : idx s r = fi s k
  have r0 := a0.trans h.1.le
  --> r0 : 0 ≤ r
  have t0 := pow_le_pow_left₀ a0 h.1.le 2
  --> t0 : rf k ^ 2 ≤ r ^ 2
  have t1 := pow_le_pow_left₀ r0 h.2 2
  --> t1 : r ^ 2 ≤ rf (k + 1) ^ 2
  have g5 := abs_le.1 (bgs F s 5 t0 t1); have g6 := abs_le.1 (bgs F s 6 t0 t1)
  --> g5 : -gse s 5 (rf k ^ 2) (rf (k + 1) ^ 2) ≤ gs s 5 (r ^ 2) - gs s 5 ((rf k ^ 2 + rf (k + 1) ^ 2) / 2) ∧ gs s 5 (r ^ 2) - gs s 5 ((rf k ^ 2 + rf (k + 1) ^ 2) / 2) ≤ gse s 5 (rf k ^ 2) (rf (k + 1) ^ 2)
  --> g6 : -gse s 6 (rf k ^ 2) (rf (k + 1) ^ 2) ≤ gs s 6 (r ^ 2) - gs s 6 ((rf k ^ 2 + rf (k + 1) ^ 2) / 2) ∧ gs s 6 (r ^ 2) - gs s 6 ((rf k ^ 2 + rf (k + 1) ^ 2) / 2) ≤ gse s 6 (rf k ^ 2) (rf (k + 1) ^ 2)
  have f3 := abs_le.1 (b3 s 0 t0 t1); have g3 := abs_le.1 (b3 s 1 t0 t1)
  --> f3 : -se3 s 0 (rf k ^ 2) (rf (k + 1) ^ 2) ≤ sp s 0 3 (r ^ 2) - sp s 0 3 ((rf k ^ 2 + rf (k + 1) ^ 2) / 2) ∧ sp s 0 3 (r ^ 2) - sp s 0 3 ((rf k ^ 2 + rf (k + 1) ^ 2) / 2) ≤ se3 s 0 (rf k ^ 2) (rf (k + 1) ^ 2)
  --> g3 : -se3 s 1 (rf k ^ 2) (rf (k + 1) ^ 2) ≤ sp s 1 3 (r ^ 2) - sp s 1 3 ((rf k ^ 2 + rf (k + 1) ^ 2) / 2) ∧ sp s 1 3 (r ^ 2) - sp s 1 3 ((rf k ^ 2 + rf (k + 1) ^ 2) / 2) ≤ se3 s 1 (rf k ^ 2) (rf (k + 1) ^ 2)
  have f2 := abs_le.1 (b2 s 0 t0 t1); have g2 := abs_le.1 (b2 s 1 t0 t1)
  --> f2 : -se2 s 0 (rf k ^ 2) (rf (k + 1) ^ 2) ≤ sp s 0 2 (r ^ 2) - sp s 0 2 ((rf k ^ 2 + rf (k + 1) ^ 2) / 2) ∧ sp s 0 2 (r ^ 2) - sp s 0 2 ((rf k ^ 2 + rf (k + 1) ^ 2) / 2) ≤ se2 s 0 (rf k ^ 2) (rf (k + 1) ^ 2)
  --> g2 : -se2 s 1 (rf k ^ 2) (rf (k + 1) ^ 2) ≤ sp s 1 2 (r ^ 2) - sp s 1 2 ((rf k ^ 2 + rf (k + 1) ^ 2) / 2) ∧ sp s 1 2 (r ^ 2) - sp s 1 2 ((rf k ^ 2 + rf (k + 1) ^ 2) / 2) ≤ se2 s 1 (rf k ^ 2) (rf (k + 1) ^ 2)
  have li := (isLi_mem s).1
  --> li : 0 ≤ isLi s
  have p1 := rho_pos (rf k); have p2 := rho_pos r
  --> p1 : 0 < rho (rf k);  p2 : 0 < rho r
  have m1 := rho_mono a0 h.1.le; have m2 := rho_mono r0 h.2
  --> m1 : rho (rf k) ≤ rho r;  m2 : rho r ≤ rho (rf (k + 1))
  refine ⟨?_, ?_, ?_, ?_⟩
  --> ⊢ arl s k ≤ sA s r + sC s r * r ^ 2
  · simp only [arl, fs1, fs2, fs3, fe1, fe2_eq, fe3_eq, fg, sA, sC]; linarith [le_mx (sub_le_iff_le_add'.1 g2.2) (sq_nonneg r) t0 t1]
  --> ⊢ atl s k ≤ sA s r
  · simp only [atl, fs1, fs2, fs3, fe1, fe2_eq, fe3_eq, fg, sA, ix]; /-> ⊢ gs s 6 ((rf k ^ 2 + rf (k + 1) ^ 2) / 2) - gse s 6 (rf k ^ 2) (rf (k + 1) ^ 2) + sp s 1 3 ((rf k ^ 2 + rf (k + 1) ^ 2) / 2) - se3 s 1 (rf k ^ 2) (rf (k + 1) ^ 2) + (sp s 0 3 ((rf k ^ 2 + rf (k + 1) ^ 2) / 2) - se3 s 0 (rf k ^ 2) (rf (k + 1) ^ 2)) / 2 - an s (fi s k) * rf (k + 1) ^ 2 ≤ gs s 6 (r ^ 2) + sp s 1 3 (r ^ 2) + sp s 0 3 (r ^ 2) / 2 - an s (fi s k) * r ^ 2 -/ linarith [mul_le_mul_of_nonneg_left t1 ((F.2.2.1 s hs).2.2.2 (fi s k) (by omega)).2]
  --> ⊢ |sB s r - bem s k| ≤ bee s k
  · have := abs_le.1 (bmul (bmid t0 t1) (b1 s 1 t0 t1))
    have : isLi s / (2 * π * rho r ^ 3) ≤ isLi s / (2 * π * rho (rf k) ^ 3) := by gcongr
    have : isLi s / (2 * π * rho (rf (k + 1)) ^ 3) ≤ isLi s / (2 * π * rho r ^ 3) := by gcongr
    simp only [sB, dq, bem, bee, fs1, fs2, fs3, fe1, fe2_eq, fe3_eq, fg, abs_le]; constructor <;> linarith
  --> ⊢ vl s k ≤ sV s r
  · simp only [vl, fs1, fs2, fs3, fe1, fe2_eq, fe3_eq, fg, sV, ix, cusp, abs_of_nonneg r0]
    refine sub_le_sub (sub_le_sub (mn_le (by linarith) (sq_nonneg r) t0 t1) (le_mx (by linarith) r0 h.1.le h.2)) ?_
    --> ⊢ isLi s * (3 + 5 * r) * 3e-3 ^ 2 / (π * rho r * (rho r + r)) ≤ isLi s * (3 + 5 * rf (k + 1)) * 3e-3 ^ 2 / (π * rho (rf k) * (rho (rf k) + rf k))
    have := h.1.le; have := h.2; have := r0.trans h.2
    --> this✝¹ : rf k ≤ r;  this✝ : r ≤ rf (k + 1);  this : 0 ≤ rf (k + 1)
    gcongr
theorem tail_bounds (h : rf nF < r) : 1 ≤ r ^ 2 * (sA s r + sC s r * r ^ 2) ∧ 0 ≤ sA s r ∧ |r ^ 3 * sB s r| ≤ 1 ∧ 2 ≤ sV s r := by
  obtain ⟨a, b, z, c⟩ := S.2.2.2.2.1 s hs
  --> a : rc s (nC s) ≤ rf nF;  b : 1 ≤ rf nF ^ 2 * gst s 6;  z : 0 ≤ zeff s
  --> c : zeff s + 10 ≤ rf nF * (gst s 5 + extl s (nC s))
  obtain ⟨-, d, e, -⟩ := F.2.2.1 s hs
  --> d : 14 ≤ rc s (nC s);  e : an s (nC s) = 0
  have ix := idx_eq F hs le_rfl (a.trans_lt h) (.inl rfl)
  --> ix : idx s r = nC s
  have r0 : 0 < r := by linarith
  have T0 : 0 < rf nF := by linarith
  have t := pow_le_pow_left₀ T0.le h.le 2
  --> t : rf nF ^ 2 ≤ r ^ 2
  have far : 3.24 ^ 2 ≤ r ^ 2 := by gcongr; /-> ⊢ 3.24 ≤ r -/ linarith
  have g (k) : gst s k ≤ gs s k (r ^ 2) := sum_le_sum fun g hg => by
    --> k g : ℕ;  hg : g ∈ range nV
    --> ⊢ (if vs g = s ∧ vk g = k then gtail (vc g) (va g) (rf nF ^ 2) else 0) ≤ if vs g = s ∧ vk g = k then vc g * rexp (-va g * r ^ 2) else 0
    split_ifs; /-> h✝ : vs g = s ∧ vk g = k  ⊢ gtail (vc g) (va g) (rf nF ^ 2) ≤ vc g * rexp (-va g * r ^ 2) -/ exacts [gtail_le (F.2.1 g (mem_range.1 hg)) t, le_rfl]
  have g0 : 0 ≤ gst s 6 := nonneg_of_mul_nonneg_right (zero_le_one.trans b) (by positivity)
  have g1 : 0 ≤ gst s 5 + extl s (nC s) := nonneg_of_mul_nonneg_right (by linarith) T0
  obtain ⟨l0, l1⟩ := isLi_mem s
  --> l0 : 0 ≤ isLi s;  l1 : isLi s ≤ 1
  have p := rho_pos r
  --> p : 0 < rho r
  simp only [sA, sC, sB, sV, dq, ix, e, sp_far F far _ _ 1, sp_far F far _ _ 2, sp_far F far _ _ 3, mul_zero, zero_mul, sub_zero, add_zero, zero_div, zero_add]
  --> ⊢ 1 ≤ r ^ 2 * gs s 6 (r ^ 2) ∧ 0 ≤ gs s 6 (r ^ 2) ∧ |r ^ 3 * (isLi s / (2 * π * rho r ^ 3))| ≤ 1 ∧ 2 ≤ (gs s 5 (r ^ 2) + extl s (nC s)) * r ^ 2 - zeff s * r - cusp s r
  refine ⟨by grw [← g, ← t]; exact b, g0.trans (g _), ?_, ?_⟩
  --> ⊢ |r ^ 3 * (isLi s / (2 * π * rho r ^ 3))| ≤ 1
  · rw [abs_of_nonneg (by positivity)]; grw [l1, ← le_rho r]; field_simp; /-> ⊢ 1 ≤ 2 * π -/ linarith [pi_gt_three]
  --> ⊢ 2 ≤ (gs s 5 (r ^ 2) + extl s (nC s)) * r ^ 2 - zeff s * r - cusp s r
  · have : cusp s r ≤ 1 * (3 + 5 * r) * 0.003 ^ 2 / (1 * 0.003 * (0.003 + 0)) := by
      have := rho_ge r; have : 1 ≤ π := by linarith [pi_gt_three]
      unfold cusp; gcongr; /-> ⊢ 0 ≤ |r| -/ positivity
    have k : (zeff s + 10) * r ≤ r * (gs s 5 (r ^ 2) + extl s (nC s)) * r := by grw [c, h.le, g]
    norm_num at this; /-> this : cusp s r ≤ 3 + 5 * r -/ linarith
theorem cell_ineq (hl : l < 2) (hk : k < nF) {u : ℝ → ℝ} (hu : Differentiable ℝ u) (η : ℕ → ℝ)
    (I : Integrable fun r => rayD s l u r - 2 * (sig s η r * u r)) :
    cc s l k * (u (rf (k + 1)) - u (rf k)) ^ 2 + cB s k * (u (rf (k + 1)) ^ 2 - u (rf k) ^ 2) + cD s l k * u (rf (k + 1)) ^ 2 -
      2 * (hh k * ∑ a ∈ range (nA s), η a * mh s a k) * u (rf (k + 1)) - hh k * ((∑ a ∈ range (nA s), η a ^ 2) * ce s k) ≤
    ∫ r in rf k..rf (k + 1), (rayD s l u r - 2 * (sig s η r * u r)) := by
  obtain ⟨a0, ab⟩ := S.2.1.2 k hk
  --> a0 : 0 ≤ rf k;  ab : rf k < rf (k + 1)
  have b0 := a0.trans_lt ab
  --> b0 : 0 < rf (k + 1)
  have h0 : 0 < hh k := sub_pos.2 ab
  have ar0 := (S.2.2.1 s hs k hk).2.2.2.1
  --> ar0 : 0 < arl s k
  have L0 : 0 < cL s k := by unfold cL; /-> ⊢ 0 < min (2e-2 * arl s k) (4e-5 * arl s k + 5e-5) * (rf (k + 1) / hh k) ^ 2 -/ positivity
  have w0 : 0 < ew k := by unfold ew; /-> ⊢ 0 < 4e-4 * rf (k + 1) ^ 2 -/ positivity
  refine rad_cell (δ := cd k) (L := cL s k) (A := cA s l k) (V := cV s l k) (fun x => (hu x).hasDerivAt) I.integrableOn a0 ab (by unfold cd; positivity) L0 ((S.2.2.2.1 s hs l hl).1 k hk) fun r ⟨r1, r2⟩ => ?_
  --> r : ℝ;  x✝ : r ∈ Set.Ioo (rf k) (rf (k + 1));  r1 : rf k < r;  r2 : r < rf (k + 1)
  --> ⊢ (cA s l k + 4 * (|cV s l k| * (1 + 1 / cd k) + cL s k) * ((rf (k + 1) - rf k) / rf (k + 1)) ^ 2) * (r ^ 2 * deriv u r ^ 2) + 2 * cB s k * u r * deriv u r + cV s l k * u r ^ 2 - (2 * ∑ a ∈ range (nA s), η a * mh s a k) * u r + (∑ a ∈ range (nA s), η a * mh s a k) ^ 2 / cL s k - (∑ a ∈ range (nA s), η a ^ 2) * ce s k ≤ …
  obtain ⟨c1, c2, c3, c4⟩ := coef_bounds F S hs hk ⟨r1, r2.le⟩
  --> c1 : arl s k ≤ sA s r + sC s r * r ^ 2;  c2 : atl s k ≤ sA s r;  c3 : |sB s r - bem s k| ≤ bee s k
  --> c4 : vl s k ≤ sV s r
  have r0 := a0.trans_lt r1
  --> r0 : 0 < r
  have t0 := pow_le_pow_left₀ a0 r1.le 2
  --> t0 : rf k ^ 2 ≤ r ^ 2
  have t1 := pow_le_pow_left₀ r0.le r2.le 2
  --> t1 : r ^ 2 ≤ rf (k + 1) ^ 2
  have e0 := (abs_nonneg _).trans c3
  --> e0 : 0 ≤ bee s k
  have d0 : 0 ≤ dp s k := by unfold dp; /-> ⊢ 0 ≤ rf (k + 1) ^ 2 * bee s k + 3 * rf (k + 1) * hh k * |bem s k| -/ positivity
  unfold rayD
  --> ⊢ … ≤ r ^ 2 * (sA s r + sC s r * r ^ 2) * deriv u r ^ 2 + r ^ 3 * sB s r * (u r * deriv u r) + (sV s r + 2 * ↑l * sA s r) * u r ^ 2 - 2 * (sig s η r * u r)
  generalize u r = x; generalize deriv u r = y
  --> x y : ℝ
  --> ⊢ … * (r ^ 2 * y ^ 2) + 2 * cB s k * x * y + cV s l k * x ^ 2 - … * x + … - … ≤ r ^ 2 * (sA s r + sC s r * r ^ 2) * y ^ 2 + r ^ 3 * sB s r * (x * y) + (sV s r + 2 * ↑l * sA s r) * x ^ 2 - 2 * (sig s η r * x)
  have x1 := mul_le_mul_of_nonneg_right c1 (sq_nonneg (r * y))
  --> x1 : arl s k * (r * y) ^ 2 ≤ (sA s r + sC s r * r ^ 2) * (r * y) ^ 2
  have x2 : cV s l k * x ^ 2 ≤ (sV s r + 2 * l * sA s r - 3 * rf (k + 1) * dp s k / 2 - ew k) * x ^ 2 := by
    gcongr; /-> ⊢ cV s l k ≤ sV s r + 2 * ↑l * sA s r - 3 * rf (k + 1) * dp s k / 2 - ew k -/ exact (min_le_left _ _).trans (by gcongr)
  have x3 : |r ^ 3 * sB s r - 2 * cB s k| ≤ r * dp s k := by
    rw [show r ^ 3 * sB s r - 2 * cB s k = r * r ^ 2 * (sB s r - bem s k) + (r - rf k) * (r * r + r * rf k + rf k * rf k) * bem s k by unfold cB; /-> ⊢ r ^ 3 * sB s r - 2 * (rf k ^ 3 * bem s k / 2) = … -/ ring]
    --> ⊢ |r * r ^ 2 * (sB s r - bem s k) + (r - rf k) * (r * r + r * rf k + rf k * rf k) * bem s k| ≤ r * dp s k
    have := sub_pos.2 r1
    --> this : 0 < r - rf k
    grw [abs_add_le, abs_mul, abs_mul _ (bem s k), c3]; rw [abs_of_pos (by positivity), abs_of_pos (by positivity)]
    --> ⊢ r * r ^ 2 * bee s k + (r - rf k) * (r * r + r * rf k + rf k * rf k) * |bem s k| ≤ r * dp s k
    calc _ ≤ r * rf (k + 1) ^ 2 * bee s k + (rf (k + 1) - rf k) * (r * rf (k + 1) + r * rf (k + 1) + r * rf (k + 1)) * |bem s k| := by gcongr
      _ = _ := by unfold dp hh; /-> ⊢ … = r * (rf (k + 1) ^ 2 * bee s k + 3 * rf (k + 1) * (rf (k + 1) - rf k) * |bem s k|) -/ ring
  have x4 : -((r ^ 3 * sB s r - 2 * cB s k) * (x * y)) ≤ r * dp s k * (|x| * |y|) := by grw [neg_le_abs, abs_mul, abs_mul x, x3]
  have x5 := mul_le_mul_of_nonneg_left (amgm (r * |y|) |x| (show 0 < 3 * rf (k + 1) by positivity)) d0
  --> x5 : dp s k * (2 * (r * |y|) * |x|) ≤ dp s k * ((r * |y|) ^ 2 / (3 * rf (k + 1)) + 3 * rf (k + 1) * |x| ^ 2)
  simp only [mul_pow, sq_abs] at x5
  --> x5 : dp s k * (2 * (r * |y|) * |x|) ≤ dp s k * (r ^ 2 * y ^ 2 / (3 * rf (k + 1)) + 3 * rf (k + 1) * x ^ 2)
  have x6 := amgm (sig s η r - ∑ a ∈ range (nA s), η a * mh s a k) x w0
  --> x6 : 2 * (sig s η r - ∑ a ∈ range (nA s), η a * mh s a k) * x ≤ (sig s η r - ∑ a ∈ range (nA s), η a * mh s a k) ^ 2 / ew k + ew k * x ^ 2
  have x7 := div_le_div_of_nonneg_right (sum_mul_sq_le_sq_mul_sq (range (nA s)) η fun a => mh s a k) L0.le
  --> x7 : (∑ i ∈ range (nA s), η i * mh s i k) ^ 2 / cL s k ≤ ((∑ i ∈ range (nA s), η i ^ 2) * ∑ i ∈ range (nA s), mh s i k ^ 2) / cL s k
  have x8 : (sig s η r - ∑ a ∈ range (nA s), η a * mh s a k) ^ 2 / ew k ≤ (∑ a ∈ range (nA s), η a ^ 2) * (∑ a ∈ range (nA s), mhe s a k ^ 2) / ew k := by
    refine div_le_div_of_nonneg_right ?_ w0.le
    --> ⊢ … ≤ (∑ a ∈ range (nA s), η a ^ 2) * ∑ a ∈ range (nA s), mhe s a k ^ 2
    simp only [sig, ← sum_sub_distrib, ← mul_sub]
    --> ⊢ (∑ x ∈ range (nA s), η x * (r ^ 2 * mv s x (idx s r) (r ^ 2) - mh s x k)) ^ 2 ≤ …
    refine (sum_mul_sq_le_sq_mul_sq _ _ _).trans (mul_le_mul_of_nonneg_left (sum_le_sum fun a _ => ?_) (by positivity))
    --> a : ℕ;  x✝ : a ∈ range (nA s)  ⊢ (r ^ 2 * mv s a (idx s r) (r ^ 2) - mh s a k) ^ 2 ≤ mhe s a k ^ 2
    rw [← sq_abs]; refine pow_le_pow_left₀ (abs_nonneg _) ?_ 2
    --> ⊢ |r ^ 2 * mv s a (idx s r) (r ^ 2) - mh s a k| ≤ mhe s a k
    obtain ⟨i1, i2, i3, -⟩ := S.2.2.1 s hs k hk
    --> i1 : fi s k ≤ nC s;  i2 : rc s (fi s k) ≤ rf k;  i3 : fi s k = nC s ∨ rf (k + 1) ≤ rc s (fi s k + 1)
    rw [idx_eq F hs i1 (i2.trans_lt r1) (i3.imp_right r2.le.trans)]
    --> ⊢ |r ^ 2 * mv s a (fi s k) (r ^ 2) - mh s a k| ≤ mhe s a k
    exact bmul (bmid t0 t1) (bexp _ (mc s a (fi s k)) (fun j => ba (bi s j)) (fun j hj => (S.1 s hs j (mem_range.1 hj)).le) t0 t1)
  simp only [cA, ce, hh, sub_add_cancel]
  --> ⊢ (arl s k - dp s k / (3 * rf (k + 1)) / 2) * (r ^ 2 * y ^ 2) + 2 * cB s k * x * y + cV s l k * x ^ 2 - … + … - (∑ a ∈ range (nA s), η a ^ 2) * ((∑ a ∈ range (nA s), mh s a k ^ 2) / cL s k + (∑ a ∈ range (nA s), mhe s a k ^ 2) / ew k) ≤ …
  linear_combination x1 + x2 + x4 + x5 / 2 + x6 + x7 + x8
omit F in
theorem slow_mv (a) : Slow fun r : ℝ => mv s a (idx s r) (r ^ 2) := Slow.sum _ fun j hj => (slow_idx s (mc s a · j)).mul (slow_g (S.1 s hs j (mem_range.1 hj)).le)
theorem ray_int (l) {u : ℝ → ℝ} (hu : Test u) : Integrable (rayD s l u) ∧ ∀ a, Integrable fun r => r ^ 2 * mv s a (idx s r) (r ^ 2) * u r := by
  have d : Test (deriv u) := hu.pd 1
  have m {f g : ℝ → ℝ} (hf : Slow f) (hg : Test g) : Integrable fun r => f r * g r := by fun_prop
  have p (n : ℕ) : Slow fun r : ℝ => r ^ n := by fun_prop
  exact ⟨((m ((p 2).mul ((slow_sA F s).add ((slow_sC s).mul (p 2)))) (d.pow 2)).fun_add (m ((p 3).mul (slow_sB s)) (hu.mul_smooth d.1))).fun_add
    (m ((slow_sV F s).add ((slow_sA F s).const_mul _)) (hu.pow 2)), fun a => m ((p 2).mul (slow_mv S hs a)) hu⟩
theorem chain (hl : l < 2) {u : ℝ → ℝ} (hu : Test u) (η M p : ℕ → ℝ) (M0 : M 0 = 0)
    (hM : ∀ k, M (k + 1) = M k * (cc s l k / piv s l k) + (hh k * ∑ a ∈ range (nA s), η a * mh s a k + p k)) :
    -∑ k ∈ range (nF + 1), M k ^ 2 / piv s l k - (∑ a ∈ range (nA s), η a ^ 2) * ceps s +
      ∑ k ∈ range nF, ((if l = 0 then pts s k else 0) * u (rf (k + 1)) ^ 2 + 2 * (p k * u (rf (k + 1)))) ≤
    (∫ r in Set.Ioi 0, rayD s l u r) - 2 * ∑ a ∈ range (nA s), η a * ∫ r in Set.Ioi 0, r ^ 2 * mv s a (idx s r) (r ^ 2) * u r := by
  obtain ⟨I1, I2⟩ := ray_int F S hs l hu
  --> I1 : Integrable (rayD s l u) volume
  --> I2 : ∀ (a : ℕ), Integrable (fun r => r ^ 2 * mv s a (idx s r) (r ^ 2) * u r) volume
  have es (r) : sig s η r * u r = ∑ a ∈ range (nA s), η a * (r ^ 2 * mv s a (idx s r) (r ^ 2) * u r) := by simp only [sig, sum_mul, mul_assoc]
  have I3 : Integrable fun r => 2 * (sig s η r * u r) := by simp only [es]; /-> ⊢ Integrable (fun r => 2 * ∑ a ∈ range (nA s), η a * (r ^ 2 * mv s a (idx s r) (r ^ 2) * u r)) volume -/ exact (integrable_finsetSum _ fun a _ => (I2 a).const_mul _).const_mul _
  have I : Integrable fun r => rayD s l u r - 2 * (sig s η r * u r) := I1.sub I3
  refine le_of_le_of_eq (b := ∫ r in Set.Ioi 0, (rayD s l u r - 2 * (sig s η r * u r))) ?_ (by
    --> ⊢ ∫ (r : ℝ) in Set.Ioi 0, rayD s l u r - 2 * (sig s η r * u r) = …
    rw [integral_sub I1.restrict I3.restrict, integral_const_mul]; simp only [es]
    --> ⊢ (∫ (a : ℝ) in Set.Ioi 0, rayD s l u a) - 2 * ∫ (a : ℝ) in Set.Ioi 0, ∑ a_1 ∈ range (nA s), η a_1 * (a ^ 2 * mv s a_1 (idx s a) (a ^ 2) * u a) = (∫ (a : ℝ) in Set.Ioi 0, rayD s l u a) - …
    rw [integral_finsetSum _ fun a _ => ((I2 a).const_mul _).restrict]; /-> ⊢ … - 2 * ∑ i ∈ range (nA s), ∫ (a : ℝ) in Set.Ioi 0, η i * (a ^ 2 * mv s i (idx s a) (a ^ 2) * u a) ∂volume = … -/ simp only [integral_const_mul])
  --> ⊢ … ≤ ∫ (r : ℝ) in Set.Ioi 0, rayD s l u r - 2 * (sig s η r * u r)
  have pos := (S.2.2.2.1 s hs l hl).2
  --> pos : ∀ k < nF + 1, 0 < piv s l k
  have ind (n) (hn : n ≤ nF) : (if n = 0 then 0 else cP s l n * u (rf n) ^ 2) - 2 * M n * u (rf n) - ∑ k ∈ range n, M k ^ 2 / piv s l k - (∑ a ∈ range (nA s), η a ^ 2) * ∑ k ∈ range n, hh k * ce s k +
      ∑ k ∈ range n, ((if l = 0 then pts s k else 0) * u (rf (k + 1)) ^ 2 + 2 * (p k * u (rf (k + 1)))) ≤ ∫ r in 0..rf n, (rayD s l u r - 2 * (sig s η r * u r)) := by
    induction n with
    --> hn : 0 ≤ nF
    --> ⊢ (if 0 = 0 then 0 else cP s l 0 * u (rf 0) ^ 2) - 2 * M 0 * u (rf 0) - ∑ k ∈ range 0, M k ^ 2 / piv s l k - (∑ a ∈ range (nA s), η a ^ 2) * ∑ k ∈ range 0, hh k * ce s k + ∑ k ∈ range 0, … ≤ ∫ (r : ℝ) in 0..rf 0, …
    | zero => simp [M0, S.2.1.1]
    | succ n ih =>
      --> ih : n ≤ nF → (if n = 0 then 0 else cP s l n * u (rf n) ^ 2) - 2 * M n * u (rf n) - ∑ k ∈ range n, M k ^ 2 / piv s l k - (∑ a ∈ range (nA s), η a ^ 2) * ∑ k ∈ range n, hh k * ce s k + ∑ k ∈ range n, ((if l = 0 then pts s k else 0) * u (rf (k + 1)) ^ 2 + 2 * (p k * u (rf (k + 1)))) ≤ ∫ (r : ℝ) in 0..rf n, rayD s l u r - 2 * (sig s η r * u r)
      --> hn : n + 1 ≤ nF
      --> ⊢ (if n + 1 = 0 then 0 else cP s l (n + 1) * u (rf (n + 1)) ^ 2) - 2 * M (n + 1) * u (rf (n + 1)) - ∑ k ∈ range (n + 1), M k ^ 2 / piv s l k - (∑ a ∈ range (nA s), η a ^ 2) * ∑ k ∈ range (n + 1), hh k * ce s k + ∑ k ∈ range (n + 1), … ≤ ∫ (r : ℝ) in 0..rf (n + 1), …
      have ih := ih (by omega)
      --> ih : (if n = 0 then 0 else cP s l n * u (rf n) ^ 2) - 2 * M n * u (rf n) - ∑ k ∈ range n, M k ^ 2 / piv s l k - (∑ a ∈ range (nA s), η a ^ 2) * ∑ k ∈ range n, hh k * ce s k + ∑ k ∈ range n, ((if l = 0 then pts s k else 0) * u (rf (k + 1)) ^ 2 + 2 * (p k * u (rf (k + 1)))) ≤ ∫ (r : ℝ) in 0..rf n, rayD s l u r - 2 * (sig s η r * u r)
      have c := cell_ineq F S hs hl hn hu.differentiable η I
      --> c : cc s l n * (u (rf (n + 1)) - u (rf n)) ^ 2 + cB s n * (u (rf (n + 1)) ^ 2 - u (rf n) ^ 2) + cD s l n * u (rf (n + 1)) ^ 2 - 2 * (hh n * ∑ a ∈ range (nA s), η a * mh s a n) * u (rf (n + 1)) - hh n * ((∑ a ∈ range (nA s), η a ^ 2) * ce s n) ≤ ∫ (r : ℝ) in rf n..rf (n + 1), rayD s l u r - 2 * (sig s η r * u r)
      rw [← intervalIntegral.integral_add_adjacent_intervals (b := rf n) I.intervalIntegrable I.intervalIntegrable]
      --> ⊢ … ≤ (∫ (x : ℝ) in 0..rf n, rayD s l u x - 2 * (sig s η x * u x)) + ∫ (x : ℝ) in rf n..rf (n + 1), rayD s l u x - 2 * (sig s η x * u x)
      have e : piv s l n = cP s l n - cB s n + cc s l n := if_pos hn
      rw [cP, hM]; simp only [Nat.add_one_ne_zero, if_false, Nat.add_sub_cancel, sum_range_succ, pstep, ← e]
      by_cases n0 : n = 0
      --> n0 : n = 0  ⊢ (long)
      · have z1 : cc s l n = 0 := by simp [cc, n0, S.2.1.1]
        have z2 : cB s n = 0 := by simp [cB, n0, S.2.1.1]
        have z3 : M n = 0 := n0 ▸ M0
        rw [if_pos n0] at ih; simp only [z1, z2, z3] at ih c ⊢
        --> ih : 0 - 2 * 0 * u (rf n) - ∑ k ∈ range n, M k ^ 2 / piv s l k - … + … ≤ …
        --> c : 0 * (u (rf (n + 1)) - u (rf n)) ^ 2 + 0 * (u (rf (n + 1)) ^ 2 - u (rf n) ^ 2) + cD s l n * u (rf (n + 1)) ^ 2 - … - … ≤ …
        --> ⊢ (long)
        linear_combination ih + c
      --> n0 : ¬n = 0  ⊢ (long)
      rw [if_neg n0] at ih
      --> ih : cP s l n * u (rf n) ^ 2 - 2 * M n * u (rf n) - ∑ k ∈ range n, M k ^ 2 / piv s l k - … + … ≤ …
      --> ⊢ (long)
      linear_combination ih + c + amgm (M n + cc s l n * u (rf (n + 1))) (u (rf n)) (pos n (by omega)) + u (rf n) ^ 2 * e
  have T0 : 0 < rf nF := by linarith [(S.2.2.2.2.1 s hs).1, (F.2.2.1 s hs).2.1]
  have fin := ind nF le_rfl
  --> fin : (if nF = 0 then 0 else cP s l nF * u (rf nF) ^ 2) - 2 * M nF * u (rf nF) - ∑ k ∈ range nF, M k ^ 2 / piv s l k - (∑ a ∈ range (nA s), η a ^ 2) * ∑ k ∈ range nF, hh k * ce s k + ∑ k ∈ range nF, ((if l = 0 then pts s k else 0) * u (rf (k + 1)) ^ 2 + 2 * (p k * u (rf (k + 1)))) ≤ ∫ (r : ℝ) in 0..rf nF, rayD s l u r - 2 * (sig s η r * u r)
  rw [if_neg fun h => by rw [h, S.2.1.1] at T0; simp at T0] at fin
  --> fin : cP s l nF * u (rf nF) ^ 2 - 2 * M nF * u (rf nF) - ∑ k ∈ range nF, M k ^ 2 / piv s l k - … + … ≤ …
  have e : piv s l nF = cP s l nF := if_neg (lt_irrefl _)
  have tail := setIntegral_mono_on (((integrableOn_Ioi_rpow_of_lt (a := -4) (by norm_num) T0)).const_mul (-((∑ a ∈ range (nA s), η a ^ 2) * mtail s))) I.integrableOn measurableSet_Ioi fun r (hr : rf nF < r) => by
    --> r : ℝ;  hr : rf nF < r
    --> ⊢ -((∑ a ∈ range (nA s), η a ^ 2) * mtail s) * r ^ (-4) ≤ rayD s l u r - 2 * (sig s η r * u r)
    have r0 := T0.trans hr
    --> r0 : 0 < r
    obtain ⟨c1, c2, c3, c4⟩ := tail_bounds F S hs hr
    --> c1 : 1 ≤ r ^ 2 * (sA s r + sC s r * r ^ 2);  c2 : 0 ≤ sA s r;  c3 : |r ^ 3 * sB s r| ≤ 1
    --> c4 : 2 ≤ sV s r
    have x0 : sig s η r ^ 2 ≤ (∑ a ∈ range (nA s), η a ^ 2) * (mtail s / r ^ 4) := by
      rw [mtail, sum_div]
      --> ⊢ sig s η r ^ 2 ≤ (∑ a ∈ range (nA s), η a ^ 2) * ∑ i ∈ range (nA s), (∑ j ∈ range (nJ s), 2 * |mc s i (nC s) j| / ba (bi s j) ^ 2) ^ 2 / r ^ 4
      refine (sum_mul_sq_le_sq_mul_sq _ _ _).trans (mul_le_mul_of_nonneg_left (sum_le_sum fun a _ => ?_) (by positivity))
      --> a : ℕ;  x✝ : a ∈ range (nA s)
      --> ⊢ (r ^ 2 * mv s a (idx s r) (r ^ 2)) ^ 2 ≤ (∑ j ∈ range (nJ s), 2 * |mc s a (nC s) j| / ba (bi s j) ^ 2) ^ 2 / r ^ 4
      rw [← sq_abs, show r ^ 4 = (r ^ 2) ^ 2 by ring, ← div_pow]; refine pow_le_pow_left₀ (abs_nonneg _) ?_ 2
      --> ⊢ |r ^ 2 * mv s a (idx s r) (r ^ 2)| ≤ (∑ j ∈ range (nJ s), 2 * |mc s a (nC s) j| / ba (bi s j) ^ 2) / r ^ 2
      rw [idx_eq F hs le_rfl ((S.2.2.2.2.1 s hs).1.trans_lt hr) (.inl rfl), mv, mul_sum, sum_div]; refine (abs_sum_le_sum_abs _ _).trans (sum_le_sum fun j hj => ?_)
      --> j : ℕ;  hj : j ∈ range (nJ s)
      --> ⊢ |r ^ 2 * (mc s a (nC s) j * rexp (-ba (bi s j) * r ^ 2))| ≤ 2 * |mc s a (nC s) j| / ba (bi s j) ^ 2 / r ^ 2
      have a0 := S.1 s hs j (mem_range.1 hj)
      --> a0 : 0 < ba (bi s j)
      have := pow_div_factorial_le_exp (ba (bi s j) * r ^ 2) (by positivity) 2
      --> this : (ba (bi s j) * r ^ 2) ^ 2 / ↑(Nat.factorial 2) ≤ rexp (ba (bi s j) * r ^ 2)
      rw [abs_mul, abs_mul, abs_exp, abs_sq, neg_mul, exp_neg]; grw [← this]; norm_num; apply le_of_eq; /-> ⊢ r ^ 2 * (|mc s a (nC s) j| * (2 / (ba (bi s j) * r ^ 2) ^ 2)) = … -/ field_simp
    have x1 := mul_le_mul_of_nonneg_right c1 (sq_nonneg (deriv u r))
    --> x1 : 1 * deriv u r ^ 2 ≤ r ^ 2 * (sA s r + sC s r * r ^ 2) * deriv u r ^ 2
    have x2 := mul_le_mul_of_nonneg_right c4 (sq_nonneg (u r))
    --> x2 : 2 * u r ^ 2 ≤ sV s r * u r ^ 2
    have x3 : 0 ≤ 2 * l * sA s r * u r ^ 2 + (sig s η r - u r) ^ 2 := by positivity
    have x4 : -(r ^ 3 * sB s r * (u r * deriv u r)) ≤ u r ^ 2 + deriv u r ^ 2 := by
      grw [neg_le_abs, abs_mul, c3, one_mul]; rw [abs_le]; /-> ⊢ -(u r ^ 2 + deriv u r ^ 2) ≤ u r * deriv u r ∧ u r * deriv u r ≤ u r ^ 2 + deriv u r ^ 2 -/ constructor <;> nlinarith [sq_nonneg (u r + deriv u r), sq_nonneg (u r - deriv u r)]
    rw [rpow_neg r0.le, rpow_ofNat, rayD]
    --> ⊢ … * (r ^ 4)⁻¹ ≤ r ^ 2 * (sA s r + sC s r * r ^ 2) * deriv u r ^ 2 + r ^ 3 * sB s r * (u r * deriv u r) + (sV s r + 2 * ↑l * sA s r) * u r ^ 2 - 2 * (sig s η r * u r)
    linear_combination x0 + x1 + x2 + x3 + x4
  --> tail : ∫ (x : ℝ) in Set.Ioi (rf nF), -((∑ a ∈ range (nA s), η a ^ 2) * mtail s) * x ^ (-4) ≤ ∫ (x : ℝ) in Set.Ioi (rf nF), rayD s l u x - 2 * (sig s η x * u x)
  rw [integral_const_mul, integral_Ioi_rpow_of_lt (by norm_num) T0, show (-4 + 1 : ℝ) = -3 by norm_num, rpow_neg T0.le, rpow_ofNat] at tail
  --> tail : … * (-(rf nF ^ 3)⁻¹ / -3) ≤ …
  rw [← intervalIntegral.integral_interval_add_Ioi (b := rf nF) I.integrableOn I.integrableOn, sum_range_succ, ceps]
  --> ⊢ -(∑ x ∈ range nF, M x ^ 2 / piv s l x + M nF ^ 2 / piv s l nF) - (∑ a ∈ range (nA s), η a ^ 2) * (∑ k ∈ range nF, hh k * ce s k + mtail s / rf nF ^ 3 / 3) + … ≤ (∫ (x : ℝ) in 0..rf nF, rayD s l u x - 2 * (sig s η x * u x)) + ∫ (x : ℝ) in Set.Ioi (rf nF), rayD s l u x - 2 * (sig s η x * u x) ∂volume
  linear_combination fin + tail + amgm (M nF) (u (rf nF)) (pos nF (by omega)) + u (rf nF) ^ 2 * e
theorem ray1 {u : ℝ → ℝ} (hu : Test u) : 0 ≤ ∫ r in Set.Ioi 0, rayD s 1 u r := by
  simpa using chain F S hs (l := 1) (by norm_num) hu 0 0 0 rfl (by simp)
theorem ray0 {u : ℝ → ℝ} (hu : Test u) : 0 ≤ (∫ r in Set.Ioi 0, rayD s 0 u r) + ∑ a ∈ range (nA s), mw s a * (∫ r in Set.Ioi 0, r ^ 2 * mv s a (idx s r) (r ^ 2) * u r) ^ 2 := by
  obtain ⟨hp, ps⟩ := S.2.2.2.2.2.1 s hs
  --> hp : ∀ a < nP s, kp s a < nF
  --> ps : psd (nA s + nP s) fun a b => (2 * mE s a b + if a = b then mw s a else 0) - ∑ i ∈ range (nA s + nP s), ∑ j ∈ range (nA s + nP s), mE s a i * mG s i j * mE s b j
  let y (a) := if a < nA s then ∫ r in Set.Ioi 0, r ^ 2 * mv s a (idx s r) (r ^ 2) * u r else u (rf (kp s (a - nA s) + 1))
  have y1 (a) (h : a ∈ range (nA s)) : ∫ r in Set.Ioi 0, r ^ 2 * mv s a (idx s r) (r ^ 2) * u r = y a := (if_pos (mem_range.1 h)).symm
  have y2 (a) : u (rf (kp s a + 1)) = y (nA s + a) := by simp [y]
  clear_value y
  set n := nA s + nP s with en
  obtain ⟨η, eη⟩ : ∃ η : ℕ → ℝ, η = fun i => ∑ a ∈ range n, y a * mE s a i := ⟨_, rfl⟩
  have q : 0 ≤ quad n _ y := ps y
  --> q : 0 ≤ quad n (fun a b => (2 * mE s a b + if a = b then mw s a else 0) - ∑ i ∈ range n, ∑ j ∈ range n, mE s a i * mG s i j * mE s b j) y
  rw [quad_sub, quad_add, quad_mul, quad_diagonal] at q
  --> q : 0 ≤ 2 * quad n (mE s) y + ∑ i ∈ range n, mw s i * y i ^ 2 - quad n (fun a b => …) y
  have q1 := quad_conj (n := n) (A := mG s) (range n) (mE s) y
  --> q1 : (quad n (mG s) fun i => ∑ a ∈ range n, y a * mE s a i) = ∑ a ∈ range n, ∑ b ∈ range n, (y a * ∑ i ∈ range n, ∑ j ∈ range n, mE s a i * mG s i j * mE s b j) * y b
  rw [← eη] at q1
  --> q1 : quad n (mG s) η = …
  have q2 : quad n (mE s) y = ∑ a ∈ range n, η a * y a := by rw [quad, sum_comm, eη]; /-> ⊢ ∑ y_1 ∈ range n, ∑ x ∈ range n, y x * mE s x y_1 * y y_1 = ∑ a ∈ range n, (fun i => ∑ a ∈ range n, y a * mE s a i) a * y a -/ simp only [sum_mul]
  have q3 : quad n (mG s) η = ∑ k ∈ range (nF + 1), (∑ a ∈ range n, η a * mM s a k) ^ 2 / piv s 0 k + (∑ a ∈ range (nA s), η a ^ 2) * ceps s := by
    unfold mG; rw [quad_add, quad_sum]; congr 1
    --> ⊢ ∑ a ∈ range (nF + 1), quad n (fun a_1 b => mM s a_1 a * mM s b a / piv s 0 a) η = …
    · refine sum_congr rfl fun k _ => ?_
      --> k : ℕ;  x✝ : k ∈ range (nF + 1)
      --> ⊢ quad n (fun a b => mM s a k * mM s b k / piv s 0 k) η = (∑ a ∈ range n, η a * mM s a k) ^ 2 / piv s 0 k
      simp only [quad, sq, sum_mul_sum, sum_div]; /-> ⊢ ∑ x ∈ range n, ∑ x_1 ∈ range n, η x * (mM s x k * mM s x_1 k / piv s 0 k) * η x_1 = ∑ x ∈ range n, ∑ i ∈ range n, η x * mM s x k * (η i * mM s i k) / piv s 0 k -/ exact sum_congr rfl fun _ _ => sum_congr rfl fun _ _ => by ring
    --> ⊢ quad n (fun a b => if a = b ∧ a < nA s then ceps s else 0) η = (∑ a ∈ range (nA s), η a ^ 2) * ceps s
    · simp only [ite_and]; rw [quad_diagonal, sum_range_add, sum_mul]; simp +contextual [mul_comm]
      --> ⊢ (∑ x ∈ range (nA s), if x < nA s then ceps s * η x ^ 2 else 0) = ∑ x ∈ range (nA s), ceps s * η x ^ 2
      exact sum_congr rfl fun a h => if_pos (mem_range.1 h)
  have c := chain F S hs (l := 0) (by norm_num) hu η (fun k => ∑ a ∈ range n, η a * mM s a k) (fun k => ∑ a ∈ range (nP s), if k = kp s a then η (nA s + a) else 0)
    (sum_eq_zero fun a _ => by rw [mM]; simp) fun k => by
      --> k : ℕ
      --> ⊢ ∑ a ∈ range n, η a * mM s a (k + 1) = (∑ a ∈ range n, η a * mM s a k) * (cc s 0 k / piv s 0 k) + (hh k * ∑ a ∈ range (nA s), η a * mh s a k + ∑ a ∈ range (nP s), if k = kp s a then η (nA s + a) else 0)
      have (a : ℕ) : mM s a (k + 1) = mM s a k * (cc s 0 k / piv s 0 k) + mm s a k := by rw [mM]; /-> ⊢ (if k + 1 = 0 then 0 else mM s a (k + 1 - 1) * (cc s 0 (k + 1 - 1) / piv s 0 (k + 1 - 1)) + mm s a (k + 1 - 1)) = … -/ simp
      simp only [this, mul_add, sum_add_distrib, sum_mul, mul_assoc, add_right_inj]
      --> ⊢ ∑ x ∈ range n, η x * mm s x k = … + …
      rw [sum_range_add, mul_sum]; congr 1
      --> ⊢ ∑ x ∈ range (nA s), η x * mm s x k = ∑ i ∈ range (nA s), hh k * (η i * mh s i k)
      · exact sum_congr rfl fun a h => by rw [mm, if_pos (mem_range.1 h)]; /-> a : ℕ;  h : a ∈ range (nA s)  ⊢ η a * (hh k * mh s a k) = hh k * (η a * mh s a k) -/ ring
      --> ⊢ ∑ x ∈ range (nP s), η (nA s + x) * mm s (nA s + x) k = …
      · simp [mm]
  --> c : -∑ k ∈ range (nF + 1), (∑ a ∈ range n, η a * mM s a k) ^ 2 / piv s 0 k - (∑ a ∈ range (nA s), η a ^ 2) * ceps s + ∑ k ∈ range nF, ((if 0 = 0 then pts s k else 0) * u (rf (k + 1)) ^ 2 + 2 * ((∑ a ∈ range (nP s), if k = kp s a then η (nA s + a) else 0) * u (rf (k + 1)))) ≤ (∫ (r : ℝ) in Set.Ioi 0, rayD s 0 u r) - 2 * ∑ a ∈ range (nA s), η a * ∫ (r : ℝ) in Set.Ioi 0, r ^ 2 * mv s a (idx s r) (r ^ 2) * u r
  have sw (f g : ℕ → ℝ) : ∑ k ∈ range nF, (∑ a ∈ range (nP s), if k = kp s a then f a else 0) * g k = ∑ a ∈ range (nP s), f a * g (kp s a) := by
    simp only [sum_mul]; rw [sum_comm]; /-> ⊢ ∑ y ∈ range (nP s), ∑ x ∈ range nF, (if x = kp s y then f y else 0) * g x = … -/ exact sum_congr rfl fun a h => by simp [hp a (mem_range.1 h)]
  simp only [if_true, pts, sum_add_distrib, ← mul_sum, sw, y2] at c
  --> c : … + (∑ x ∈ range (nP s), mw s (nA s + x) * y (nA s + x) ^ 2 + 2 * ∑ x ∈ range (nP s), η (nA s + x) * y (nA s + x)) ≤ …
  rw [sum_congr rfl fun a h => congrArg (η a * ·) (y1 a h)] at c
  --> c : … ≤ … - 2 * ∑ a ∈ range (nA s), η a * y a
  rw [sum_congr rfl fun a h => congrArg (mw s a * · ^ 2) (y1 a h)]
  --> ⊢ 0 ≤ (∫ (r : ℝ) in Set.Ioi 0, rayD s 0 u r) + ∑ a ∈ range (nA s), mw s a * y a ^ 2
  rw [q2, quad, ← q1, q3, sum_range_add (fun a => η a * y a), sum_range_add (fun a => mw s a * y a ^ 2)] at q
  --> q : 0 ≤ 2 * (∑ x ∈ range (nA s), η x * y x + ∑ x ∈ range (nP s), η (nA s + x) * y (nA s + x)) + (∑ x ∈ range (nA s), mw s x * y x ^ 2 + ∑ x ∈ range (nP s), mw s (nA s + x) * y (nA s + x) ^ 2) - (∑ k ∈ range (nF + 1), (∑ a ∈ range n, η a * mM s a k) ^ 2 / piv s 0 k + (∑ a ∈ range (nA s), η a ^ 2) * ceps s)
  linarith
omit F hs in
theorem fine_cell (h : 0 < r) : rf nF < r ∨ ∃ k < nF, r ∈ Set.Ioc (rf k) (rf (k + 1)) := by
  induction nF with
  --> ⊢ rf 0 < r ∨ ∃ k < 0, r ∈ Set.Ioc (rf k) (rf (k + 1))
  | zero => left; /-> ⊢ rf 0 < r -/ rwa [S.2.1.1]
  --> n : ℕ;  ih : rf n < r ∨ ∃ k < n, r ∈ Set.Ioc (rf k) (rf (k + 1))
  --> ⊢ rf (n + 1) < r ∨ ∃ k < n + 1, r ∈ Set.Ioc (rf k) (rf (k + 1))
  | succ n ih => rcases ih with a | ⟨k, a, b⟩; /-> a : rf n < r -/ exacts [(lt_or_ge _ _).imp_right fun b => ⟨n, by omega, a, b⟩, .inr ⟨k, by omega, b⟩]
theorem f_nonneg (h : 0 ≤ r) : 0 ≤ sp s 0 3 (r ^ 2) := by
  have T : 14 ≤ rf nF := (F.2.2.1 s hs).2.1.trans (S.2.2.2.2.1 s hs).1
  rcases le_total (rf nF) r with a | a
  --> a : rf nF ≤ r
  · rw [sp_far F (by gcongr; linarith) _ _ 3]
  --> a : r ≤ rf nF
  obtain ⟨k, hk, a, b⟩ := exists_mesh_cell rf (m := nF) (x := r) (Nat.pos_of_ne_zero fun h => by rw [h, S.2.1.1] at T; linarith) ⟨by rwa [S.2.1.1], a⟩
  --> k : ℕ;  hk : k < nF;  a : rf k ≤ r;  b : r ≤ rf (k + 1)
  have c := (S.2.2.1 s hs k hk).2.2.2.2.2; split_ifs at c
  --> h✝ : 3.2 < rf k;  c : ∀ j < nK s, kt j ^ 2 ≤ rf k ^ 2 ∨ 0 ≤ sc 0 j
  · refine sum_nonneg fun j hj => (c j (mem_range.1 hj)).elim (fun e => ?_) fun e => by positivity
    --> j : ℕ;  hj : j ∈ range (nK s);  e : kt j ^ 2 ≤ rf k ^ 2  ⊢ 0 ≤ sc 0 j * max (kt j ^ 2 - r ^ 2) 0 ^ 3
    rw [max_eq_right (by linarith [pow_le_pow_left₀ (S.2.1.2 k hk).1 a 2])]; /-> ⊢ 0 ≤ sc 0 j * 0 ^ 3 -/ simp
  --> h✝ : ¬3.2 < rf k
  --> c : 0 ≤ sp s 0 3 ((rf k ^ 2 + rf (k + 1) ^ 2) / 2) - se3 s 0 (rf k ^ 2) (rf (k + 1) ^ 2)
  linarith [(abs_le.1 (b3 s 0 (pow_le_pow_left₀ (S.2.1.2 k hk).1 a 2) (pow_le_pow_left₀ h b 2))).1]
theorem site_ineq {f : Space → ℝ} (hf : Test f) :
    0 ≤ (∫ y, siteD s (y - P s) (f y) (gr f y)) + ∑ a ∈ range (nA s), mw s a / (4 * π) * (∫ y, mv s a (idx s ‖y - P s‖) (‖y - P s‖ ^ 2) * f y) ^ 2 := by
  have w := waves hf (P s) (slow_sA F s) (slow_sC s) (slow_sB s) (slow_sV F s) (fun r hr => by
    --> r : ℝ;  hr : r > 0  ⊢ 0 ≤ sA s r
    rcases fine_cell S hr with a | ⟨k, hk, a⟩
    --> a : rf nF < r
    exacts [(tail_bounds F S hs a).2.1, (S.2.2.1 s hs k hk).2.2.2.2.1.trans (coef_bounds F S hs hk a).2.1])
    (fun u hu => by simpa only [rayE, rayD, Nat.cast_one, mul_one] using ray1 F S hs hu)
  --> w : rayE (fun r => r ^ 2 * (sA s r + sC s r * r ^ 2)) (fun r => r ^ 3 * sB s r) (sV s) (partialWave (P s) 0 0 f) ≤ ∫ (y : Space), sA s ‖y - P s‖ * gradSq f y + sC s ‖y - P s‖ * ⟪y - P s, gr f y⟫ ^ 2 + sB s ‖y - P s‖ * (f y * ⟪y - P s, gr f y⟫) + sV s ‖y - P s‖ / ‖y - P s‖ ^ 2 * f y ^ 2
  have z := ray0 F S hs (test_partialWave hf (P s) 0 0)
  --> z : 0 ≤ (∫ (r : ℝ) in Set.Ioi 0, rayD s 0 (partialWave (P s) 0 0 f) r) + ∑ a ∈ range (nA s), mw s a * (∫ (r : ℝ) in Set.Ioi 0, r ^ 2 * mv s a (idx s r) (r ^ 2) * partialWave (P s) 0 0 f r) ^ 2
  simp only [rayD, Nat.cast_zero, mul_zero, zero_mul, add_zero] at z
  --> z : 0 ≤ (∫ (r : ℝ) in Set.Ioi 0, r ^ 2 * (sA s r + sC s r * r ^ 2) * deriv (partialWave (P s) 0 0 f) r ^ 2 + r ^ 3 * sB s r * (partialWave (P s) 0 0 f r * deriv (partialWave (P s) 0 0 f) r) + sV s r * partialWave (P s) 0 0 f r ^ 2) + …
  simp only [siteD, gr_sq]
  --> ⊢ 0 ≤ (∫ (y : Space), sA s ‖y - P s‖ * gradSq f y + sC s ‖y - P s‖ * ⟪y - P s, gr f y⟫ ^ 2 + sB s ‖y - P s‖ * (f y * ⟪y - P s, gr f y⟫) + sV s ‖y - P s‖ / ‖y - P s‖ ^ 2 * f y ^ 2) + …
  refine z.trans (add_le_add w (sum_le_sum fun a _ => le_of_eq ?_))
  --> a : ℕ;  x✝ : a ∈ range (nA s)
  --> ⊢ mw s a * (∫ (r : ℝ) in Set.Ioi 0, r ^ 2 * mv s a (idx s r) (r ^ 2) * partialWave (P s) 0 0 f r) ^ 2 = …
  rw [wave_overlap hf (P s) (slow_mv S hs a), ← mul_assoc, div_mul_cancel₀ _ (by positivity)]
end W
end
end

-- Module Gauss
section
/-! Integrals of spherical Gaussians. -/
noncomputable section
namespace W
open QM Numerics Finset Real
open scoped RealInnerProductSpace
variable {a b p : ℝ} {A B x : Space}
def G (a : ℝ) (A x : Space) : ℝ := exp (-a * ‖x - A‖ ^ 2)
theorem G_pos (a A x) : 0 < G a A x := exp_pos _
theorem trial_G (h : 0 < a) (A) : Trial (G a A) := by unfold G; fun_prop (disch := assumption)
theorem temp_G (h : 0 ≤ a) (A) : Tempered (G a A) := by unfold G; fun_prop (disch := assumption)
@[fun_prop] theorem diff_G (a A) : Differentiable ℝ (G a A) := ((differentiable_id.sub_const A).norm_sq ℝ |>.const_mul _).exp
theorem pd_G (a A k x) : pd (unit k) (G a A) x = -2 * a * (x k - A k) * G a A x := by
  unfold G; rw [pd_exp (((differentiableAt_fun_id.sub_const A).norm_sq ℝ).const_mul _), pd_const_mul, pd_norm_sq]; ring
def mid (a : ℝ) (A : Space) (b : ℝ) (B : Space) : Space := (a + b)⁻¹ • (a • A + b • B)
theorem G_mul (h : 0 < a + b) (A B x) : G a A x * G b B x = exp (-(a * b / (a + b)) * ‖A - B‖ ^ 2) * G (a + b) (mid a A b B) x := by
  simp only [G, ← exp_add, Sphere.norm_sq, mid, PiLp.sub_apply, PiLp.smul_apply, PiLp.add_apply, smul_eq_mul]
  congr 1; field_simp; ring
theorem int_G (h : 0 < a) (A) : ∫ x, G a A x = gI a := by
  unfold G; rw [integral_sub_right_eq_self (fun x : Space => exp (-a * ‖x‖ ^ 2)), GaussianFourier.integral_rexp_neg_mul_sq_norm h, gI, sqrt_eq_rpow, ← rpow_natCast, ← rpow_mul (by positivity)]
  norm_num
theorem iG (h : 0 < a) (A) {f : Space → ℝ} (hf : Slow f) : Integrable fun x => f x * G a A x := by
  have := trial_G h A; generalize G a A = g at *; fun_prop
theorem stein (h : 0 < a) (A) {f : Fin 3 → Space → ℝ} (hf : ∀ k, Tempered (f k)) {g : Space → ℝ} (c : ℝ)
    (e : ∀ x, g x = c + ∑ k, (pd (unit k) (f k) x - 2 * a * (x k - A k) * f k x)) : ∫ x, g x * G a A x = c * gI a := by
  have s1 (k) := Slow.pd (hf k) (unit k)
  --> s1 : ∀ (k : Fin 3), Slow (pd (unit k) (f k))
  have s2 (k) : Slow fun x : Space => 2 * a * (x k - A k) * f k x := Slow.mul (by fun_prop) (hf k).slow
  simp only [e, add_mul, sum_mul]
  --> ⊢ ∫ (x : Space), c * G a A x + ∑ i, (pd (unit i) (f i) x - 2 * a * (x.ofLp i - A.ofLp i) * f i x) * G a A x = c * gI a
  rw [integral_add (iG h A (.const _)) (integrable_finsetSum _ fun k _ => iG h A ((s1 k).sub (s2 k))), integral_const_mul, int_G h,
    integral_finsetSum _ fun k _ => iG h A ((s1 k).sub (s2 k)), sum_eq_zero, add_zero]
  --> ⊢ ∀ x ∈ univ, ∫ (a_2 : Space), (pd (unit x) (f x) a_2 - 2 * a * (a_2.ofLp x - A.ofLp x) * f x a_2) * G a A a_2 = 0
  intro k _
  --> k : Fin 3;  a✝ : k ∈ univ
  --> ⊢ ∫ (a_1 : Space), (pd (unit k) (f k) a_1 - 2 * a * (a_1.ofLp k - A.ofLp k) * f k a_1) * G a A a_1 = 0
  simp only [sub_mul _ _ (G _ _ _)]
  --> ⊢ ∫ (a_1 : Space), pd (unit k) (f k) a_1 * G a A a_1 - 2 * a * (a_1.ofLp k - A.ofLp k) * f k a_1 * G a A a_1 = 0
  rw [integral_sub (iG h A (s1 k)) (iG h A (s2 k)), sub_eq_zero, ← neg_inj, ← by_parts (hf k) (trial_G h A), ← integral_neg]
  --> ⊢ ∫ (x : Space), f k x * pd (unit k) (G a A) x = ∫ (a_1 : Space), -(… * G a A a_1)
  congr 1; ext x; rw [pd_G]; /-> x : Space  ⊢ f k x * (-2 * a * (x.ofLp k - A.ofLp k) * G a A x) = -(2 * a * (x.ofLp k - A.ofLp k) * f k x * G a A x) -/ ring
/-- The mean of a product of two quadratics. -/
theorem mom (h : 0 < a) (A M N : Space) (u w u' w' : ℝ) : ∫ x, (u + w * ‖x - M‖ ^ 2) * (u' + w' * ‖x - N‖ ^ 2) * G a A x =
    ((u + w * (3 / (2 * a) + ‖A - M‖ ^ 2)) * (u' + w' * (3 / (2 * a) + ‖A - N‖ ^ 2)) + w * w' * (3 / (2 * a) + 2 * ⟪A - M, A - N⟫) / a) * gI a := by
  obtain ⟨m, em⟩ : ∃ m, m = u + w * (3 / (2 * a) + ‖A - M‖ ^ 2) := ⟨_, rfl⟩
  refine stein h A (f := fun k x => -(1 / a) * (w * ((x k - A k) / 2 + (A k - M k)) * (u' + w' * ((x 0 - N 0) ^ 2 + (x 1 - N 1) ^ 2 + (x 2 - N 2) ^ 2)) +
    m * w' * ((x k - A k) / 2 + (A k - N k)) + w * w' / a * ((x k - A k) / 2 + (A k - M k) + (A k - N k) / 2))) (fun k => by fun_prop) _ fun x => ?_
  --> x : Space  ⊢ (long)
  simp (disch := fun_prop) only [pd_mul, pd_add, pd_sub, pd_pow, pd_const, pd_div_const, pd_coord]
  simp only [em, Sphere.norm_sq, inner3, Fin.sum_univ_three, PiLp.sub_apply]
  simp; field_simp; ring
theorem mom2 (h : 0 < a + b) (A B M N : Space) (u w u' w' : ℝ) : ∫ x, (u + w * ‖x - M‖ ^ 2) * G a A x * ((u' + w' * ‖x - N‖ ^ 2) * G b B x) =
    exp (-(a * b / (a + b)) * ‖A - B‖ ^ 2) * gI (a + b) * ((u + w * (3 / (2 * (a + b)) + ‖mid a A b B - M‖ ^ 2)) * (u' + w' * (3 / (2 * (a + b)) + ‖mid a A b B - N‖ ^ 2)) +
      w * w' * (3 / (2 * (a + b)) + 2 * ⟪mid a A b B - M, mid a A b B - N⟫) / (a + b)) := by
  rw [mul_assoc, mul_comm (gI _), ← mom h, ← integral_const_mul]; congr 1; ext x
  --> x : Space  ⊢ … = … * ((u + w * ‖x - M‖ ^ 2) * (u' + w' * ‖x - N‖ ^ 2) * G (a + b) (mid a A b B) x)
  rw [mul_mul_mul_comm, G_mul h]; /-> ⊢ … * (rexp (-(a * b / (a + b)) * ‖A - B‖ ^ 2) * G (a + b) (mid a A b B) x) = rexp (-(a * b / (a + b)) * ‖A - B‖ ^ 2) * ((u + w * ‖x - M‖ ^ 2) * (u' + w' * ‖x - N‖ ^ 2) * G (a + b) (mid a A b B) x) -/ ring
theorem G_ov (h : 0 < a + b) (A B) : ∫ x, G a A x * G b B x = exp (-(a * b / (a + b)) * ‖A - B‖ ^ 2) * gI (a + b) := by
  simp only [G_mul h, integral_const_mul, int_G h]
theorem G_poincare (h : 0 < a) (A) {f : Space → ℝ} (hf : Trial f) :
    2 * a * (∫ x, G a A x * f x ^ 2) - 2 * a / gI a * (∫ x, G a A x * f x) ^ 2 ≤ ∫ x, G a A x * gradSq f x := by
  refine le_trans (le_of_eq ?_) (gaussian_poincare h A 1 hf)
  --> ⊢ … = (2 * a * ↑1 * ∫ (x : Space), rexp (-a * ‖x - A‖ ^ 2) * f x ^ 2) - ∑ m ∈ shellsBelow 1, 2 * a * (↑1 - ↑(m 0) - ↑(m 1) - ↑(m 2)) * (∫ (x : Space), oscillatorState (fun x => a) A m x * rexp (-(a / 2) * ‖x - A‖ ^ 2) * f x) ^ 2
  have e (x : Space) : oscillatorState (fun _ => a) A ![0, 0, 0] x * exp (-(a / 2) * ‖x - A‖ ^ 2) * f x = √√(a / π) ^ 3 * (G a A x * f x) := by
    have : G a A x = exp (-(a / 2) * (x 0 - A 0) ^ 2) * exp (-(a / 2) * (x 1 - A 1) ^ 2) * exp (-(a / 2) * (x 2 - A 2) ^ 2) * exp (-(a / 2) * ‖x - A‖ ^ 2) := by
      simp only [G, ← exp_add, Sphere.norm_sq, PiLp.sub_apply]; congr 1; /-> ⊢ -a * ((x.ofLp 0 - A.ofLp 0) ^ 2 + (x.ofLp 1 - A.ofLp 1) ^ 2 + (x.ofLp 2 - A.ofLp 2) ^ 2) = -(a / 2) * (x.ofLp 0 - A.ofLp 0) ^ 2 + -(a / 2) * (x.ofLp 1 - A.ofLp 1) ^ 2 + -(a / 2) * (x.ofLp 2 - A.ofLp 2) ^ 2 + -(a / 2) * ((x.ofLp 0 - A.ofLp 0) ^ 2 + (x.ofLp 1 - A.ofLp 1) ^ 2 + (x.ofLp 2 - A.ofLp 2) ^ 2) -/ ring
    rw [this]; simp [oscillatorState, oscillatorMode, Fin.prod_univ_three]; /-> ⊢ √√(a / π) * rexp (-(a / 2 * (x.ofLp 0 - A.ofLp 0) ^ 2)) * (√√(a / π) * rexp (-(a / 2 * (x.ofLp 1 - A.ofLp 1) ^ 2))) * (√√(a / π) * rexp (-(a / 2 * (x.ofLp 2 - A.ofLp 2) ^ 2))) * rexp (-(a / 2 * ‖x - A‖ ^ 2)) * f x = √√(a / π) ^ 3 * (rexp (-(a / 2 * (x.ofLp 0 - A.ofLp 0) ^ 2)) * rexp (-(a / 2 * (x.ofLp 1 - A.ofLp 1) ^ 2)) * rexp (-(a / 2 * (x.ofLp 2 - A.ofLp 2) ^ 2)) * rexp (-(a / 2 * ‖x - A‖ ^ 2)) * f x) -/ ring
  --> e : ∀ (x : Space), oscillatorState (fun x => a) A ![0, 0, 0] x * rexp (-(a / 2) * ‖x - A‖ ^ 2) * f x = √√(a / π) ^ 3 * (G a A x * f x)
  simp only [sum_shellsBelow, sum_range_one, Nat.sub_zero, e, integral_const_mul]
  --> ⊢ … = … - 2 * a * (↑1 - ↑(![0, 0, 0] 0) - ↑(![0, 0, 0] 1) - ↑(![0, 0, 0] 2)) * (√√(a / π) ^ 3 * ∫ (x : Space), G a A x * f x) ^ 2
  rw [mul_pow, pow_right_comm, sq_sqrt (sqrt_nonneg _), gI, div_eq_mul_inv (2 * a), ← inv_pow, ← sqrt_inv, inv_div]
  --> ⊢ … - 2 * a * √(a / π) ^ 3 * (∫ (x : Space), G a A x * f x) ^ 2 = … - … * (√(a / π) ^ 3 * (∫ (x : Space), G a A x * f x) ^ 2)
  simp [G]; /-> ⊢ 2 * a * √(a / π) ^ 3 * (∫ (x : Space), rexp (-(a * ‖x - A‖ ^ 2)) * f x) ^ 2 = 2 * a * (√(a / π) ^ 3 * (∫ (x : Space), rexp (-(a * ‖x - A‖ ^ 2)) * f x) ^ 2) -/ ring
/-- A Gaussian mass acting on a Gaussian. -/
theorem G_kin (ha : 0 < a) (hb : 0 ≤ b) (A B) {f : Space → ℝ} (hf : Trial f) :
    ∫ x, G b B x * ∑ k, pd (unit k) (G a A) x * pd (unit k) f x =
      ∫ x, (6 * a + a * (a + b) * ‖A - mid a A b B‖ ^ 2 + -(4 * a * (a + b)) * ‖x - mid 1 A 1 (mid a A b B)‖ ^ 2) * (G a A x * G b B x) * f x := by
  have t1 := temp_G ha.le A; have t2 := temp_G hb B
  --> t1 : Tempered (G a A);  t2 : Tempered (G b B)
  have t (k : Fin 3) : Tempered fun x : Space => -2 * a * (x k - A k) * (G a A x * G b B x) := Tempered.mul (by fun_prop) (t1.mul t2)
  have I {g h : Space → ℝ} (hg : Slow g) (hh : Rapid h) : Integrable fun x => g x * h x := by fun_prop
  have := sum_congr rfl fun k (_ : k ∈ univ) => by_parts (t k) hf (unit k)
  --> this : ∑ k, ∫ (x : Space), -2 * a * (x.ofLp k - A.ofLp k) * (G a A x * G b B x) * pd (unit k) f x = ∑ k, -∫ (x : Space), pd (unit k) (fun x => -2 * a * (x.ofLp k - A.ofLp k) * (G a A x * G b B x)) x * f x
  rw [sum_neg_distrib, ← integral_finsetSum _ fun k _ => I (t k).slow (by fun_prop), ← integral_finsetSum _ fun k _ => I (.pd (t k) _) hf.rapid, ← integral_neg] at this
  --> this : ∫ (a_1 : Space), ∑ i, -2 * a * (a_1.ofLp i - A.ofLp i) * (G a A a_1 * G b B a_1) * pd (unit i) f a_1 = ∫ (a_1 : Space), -∑ i, pd (unit i) (fun x => -2 * a * (x.ofLp i - A.ofLp i) * (G a A x * G b B x)) a_1 * f a_1
  refine Eq.trans ?_ (this.trans ?_) <;> congr 1 <;> ext x
  --> x : Space  ⊢ … = ∑ i, -2 * a * (x.ofLp i - A.ofLp i) * (G a A x * G b B x) * pd (unit i) f x
  · simp only [pd_G, Fin.sum_univ_three]; /-> ⊢ G b B x * (-2 * a * (x.ofLp 0 - A.ofLp 0) * G a A x * pd (unit 0) f x + -2 * a * (x.ofLp 1 - A.ofLp 1) * G a A x * pd (unit 1) f x + -2 * a * (x.ofLp 2 - A.ofLp 2) * G a A x * pd (unit 2) f x) = -2 * a * (x.ofLp 0 - A.ofLp 0) * (G a A x * G b B x) * pd (unit 0) f x + -2 * a * (x.ofLp 1 - A.ofLp 1) * (G a A x * G b B x) * pd (unit 1) f x + -2 * a * (x.ofLp 2 - A.ofLp 2) * (G a A x * G b B x) * pd (unit 2) f x -/ ring
  --> x : Space
  --> ⊢ -∑ i, pd (unit i) (fun x => -2 * a * (x.ofLp i - A.ofLp i) * (G a A x * G b B x)) x * f x = …
  · simp (disch := fun_prop) only [pd_mul, pd_sub, pd_const, pd_coord, pd_G, if_true]
    --> ⊢ -∑ x_1, (((0 * a + -2 * 0) * (x.ofLp x_1 - A.ofLp x_1) + -2 * a * (1 - 0)) * (G a A x * G b B x) + -2 * a * (x.ofLp x_1 - A.ofLp x_1) * (-2 * a * (x.ofLp x_1 - A.ofLp x_1) * G a A x * G b B x + G a A x * (-2 * b * (x.ofLp x_1 - B.ofLp x_1) * G b B x))) * f x = …
    simp only [Fin.sum_univ_three, Sphere.norm_sq, mid, PiLp.sub_apply, PiLp.smul_apply, PiLp.add_apply, smul_eq_mul]
    have : 0 < a + b := by positivity
    field_simp; ring
theorem vec_d2 (f g : ℕ → ℝ) : ‖vec f - vec g‖ ^ 2 = ∑ k ∈ range 3, (f k - g k) ^ 2 := by simp [Sphere.norm_sq, vec, sum_range_succ]
theorem vec_in (f g h : ℕ → ℝ) : ⟪vec f - vec g, vec f - vec h⟫ = ∑ k ∈ range 3, (f k - g k) * (f k - h k) := by rw [inner3]; /-> ⊢ (vec f - vec g).ofLp 0 * (vec f - vec h).ofLp 0 + (vec f - vec g).ofLp 1 * (vec f - vec h).ofLp 1 + (vec f - vec g).ofLp 2 * (vec f - vec h).ofLp 2 = … -/ simp [vec, sum_range_succ]
theorem vec_mid (a b) (f g : ℕ → ℝ) : mid a (vec f) b (vec g) = vec fun k => (a * f k + b * g k) / (a + b) := by
  ext k; simp only [mid, vec_apply, PiLp.smul_apply, PiLp.add_apply, smul_eq_mul]; /-> k : Fin 3  ⊢ (a + b)⁻¹ * (a * f ↑k + b * g ↑k) = (a * f ↑k + b * g ↑k) / (a + b) -/ ring
end W
end
end

-- Module Angular
section
/-! Angular kinetic energy keeps a pair from avoiding its repulsion. -/
noncomputable section
namespace W
open QM Numerics Function Real Set
open scoped RealInnerProductSpace
variable {N : ℕ}
theorem ang_cell {u u' G : ℝ → ℝ} {a b A w Φ V p q : ℝ} (hu : ∀ x, HasDerivAt u (u' x) x) (hG : IntegrableOn G (Icc a b))
    (ha : 0 ≤ a) (hab : a < b) (hb : b ≤ π) (hA : 0 < A) (hw : 0 < w) (hp : |p| ≤ Φ) (hq : |q| ≤ Φ)
    (wp : p = 0 ∨ w ≤ sin a) (wq : q = 0 ∨ w ≤ sin b) (st : q - V * (b - a) + (b - a) / w / A * Φ ^ 2 ≤ p)
    (h : ∀ x ∈ Ioo a b, A * sin x * u' x ^ 2 + V * u x ^ 2 ≤ G x) : q * u b ^ 2 - p * u a ^ 2 ≤ ∫ x in a..b, G x := by
  have h0 := sub_pos.2 hab
  --> h0 : 0 < b - a
  have d (x) : HasDerivAt (fun x => (p + (q - p) / (b - a) * (x - a)) * u x ^ 2) ((q - p) / (b - a) * u x ^ 2 + 2 * (p + (q - p) / (b - a) * (x - a)) * u x * u' x) x :=
    (((((hasDerivAt_id' x).sub_const a).const_mul _).const_add p).fun_mul ((hu x).fun_pow 2)).congr_deriv (by simp; /-> x : ℝ  ⊢ (p + (q - p) / (b - a) * (x - a)) * (2 * u x * u' x) = 2 * (p + (q - p) / (b - a) * (x - a)) * u x * u' x -/ ring)
  refine le_trans (le_of_eq (by field_simp; ring)) (intervalIntegral.sub_le_integral_of_hasDeriv_right_of_le hab.le
    (fun x _ => (d x).continuousAt.continuousWithinAt) (fun x _ => (d x).hasDerivWithinAt) hG fun x hx => le_trans ?_ (h x hx))
  --> x : ℝ;  hx : x ∈ Ioo a b
  --> ⊢ (q - p) / (b - a) * u x ^ 2 + 2 * (p + (q - p) / (b - a) * (x - a)) * u x * u' x ≤ A * sin x * u' x ^ 2 + V * u x ^ 2
  have en {p a : ℝ} (hp : |p| ≤ Φ) (wp : p = 0 ∨ w ≤ sin a) (s : 0 ≤ sin a) : p ^ 2 ≤ Φ ^ 2 / w * sin a := by
    rcases wp with rfl | wp
    --> wp : p = 0 ∨ w ≤ sin a✝;  st : q - V * (b - a✝) + (b - a✝) / w / A * Φ ^ 2 ≤ p
    --> d : ∀ (x : ℝ), HasDerivAt (fun x => (p + (q - p) / (b - a✝) * (x - a✝)) * u x ^ 2) ((q - p) / (b - a✝) * u x ^ 2 + 2 * (p + (q - p) / (b - a✝) * (x - a✝)) * u x * u' x) x
    --> hp : |0| ≤ Φ  ⊢ 0 ^ 2 ≤ Φ ^ 2 / w * sin a
    · rw [zero_pow two_ne_zero]; /-> ⊢ 0 ≤ Φ ^ 2 / w * sin a -/ positivity
    --> wp : w ≤ sin a
    · grw [← wp, ← sq_abs p, hp]; field_simp; /-> ⊢ Φ ^ 2 ≤ Φ ^ 2 -/ rfl
  have e1 := en hp wp (sin_nonneg_of_nonneg_of_le_pi ha (by linarith))
  --> e1 : p ^ 2 ≤ Φ ^ 2 / w * sin a
  have e2 := en hq wq (sin_nonneg_of_nonneg_of_le_pi (by linarith) hb)
  --> e2 : q ^ 2 ≤ Φ ^ 2 / w * sin b
  have sx : 0 < sin x := sin_pos_of_pos_of_lt_pi (by linarith [hx.1]) (by linarith [hx.2])
  obtain ⟨s, t, hs, ht, e, ex⟩ := (Convex.mem_Ioo hab).1 hx
  --> s t : ℝ;  hs : 0 < s;  ht : 0 < t;  e : s + t = 1;  ex : s * a + t * b = x
  have cc := strictConcaveOn_sin_Icc.concaveOn.2 (x := a) ⟨ha, by linarith⟩ (y := b) ⟨by linarith, hb⟩ hs.le ht.le e
  --> cc : s • sin a + t • sin b ≤ sin (s • a + t • b)
  simp only [smul_eq_mul, ex] at cc
  --> cc : s * sin a + t * sin b ≤ sin x
  obtain rfl := eq_sub_of_add_eq e
  --> hs : 0 < 1 - t;  e : 1 - t + t = 1;  ex : (1 - t) * a + t * b = x
  --> cc : (1 - t) * sin a + t * sin b ≤ sin x
  rw [show p + (q - p) / (b - a) * (x - a) = (1 - t) * p + t * q by rw [← ex]; field_simp; /-> ⊢ p * (b - a) + (q - p) * (a * (1 - t) + b * t - a) = (b - a) * (p * (1 - t) + q * t) -/ ring]
  --> ⊢ (q - p) / (b - a) * u x ^ 2 + 2 * ((1 - t) * p + t * q) * u x * u' x ≤ A * sin x * u' x ^ 2 + V * u x ^ 2
  have k : ((1 - t) * p + t * q) ^ 2 ≤ Φ ^ 2 / w * sin x := by
    grw [← cc]; /-> ⊢ ((1 - t) * p + t * q) ^ 2 ≤ Φ ^ 2 / w * ((1 - t) * sin a + t * sin b) -/ nlinarith [mul_nonneg (mul_pos hs ht).le (sq_nonneg (p - q))]
  generalize (1 - t) * p + t * q = f at *
  --> f : ℝ;  k : f ^ 2 ≤ Φ ^ 2 / w * sin x
  --> ⊢ (q - p) / (b - a) * u x ^ 2 + 2 * f * u x * u' x ≤ A * sin x * u' x ^ 2 + V * u x ^ 2
  have sl : (q - p) / (b - a) ≤ V - Φ ^ 2 / w / A := by rw [div_le_iff₀ h0]; /-> ⊢ q - p ≤ (V - Φ ^ 2 / w / A) * (b - a) -/ linarith [show (b - a) / w / A * Φ ^ 2 = Φ ^ 2 / w / A * (b - a) by ring]
  grw [sl, ← (div_le_iff₀ sx).2 k]
  --> ⊢ (V - f ^ 2 / sin x / A) * u x ^ 2 + 2 * f * u x * u' x ≤ A * sin x * u' x ^ 2 + V * u x ^ 2
  field_simp; /-> ⊢ u x * ((V * sin x * A - f ^ 2) * u x + f * sin x * A * 2 * u' x) ≤ sin x * A * (sin x * A * u' x ^ 2 + V * u x ^ 2) -/ linarith [sq_nonneg (f * u x - A * sin x * u' x)]

def Ang (A : ℝ) (ok : ℝ → ℝ → Prop) : Prop := ∀ u u' G : ℝ → ℝ, (∀ x, HasDerivAt u (u' x) x) → IntegrableOn G (Icc 0 π) →
  (∀ x ∈ Ioo 0 π, ∃ v, ok (cos x) v ∧ sin x * (A * u' x ^ 2 + v * u x ^ 2) ≤ G x) → 0 ≤ ∫ x in 0..π, G x
theorem ang_triv {A : ℝ} (hA : 0 ≤ A) : Ang A fun _ v => 0 ≤ v := fun u u' G _ _ h => by
  --> ⊢ 0 ≤ ∫ (x : ℝ) in 0..π, G x
  rw [intervalIntegral.integral_of_le pi_pos.le, integral_Ioc_eq_integral_Ioo]
  --> ⊢ 0 ≤ ∫ (t : ℝ) in Ioo 0 π, G t ∂volume
  refine setIntegral_nonneg measurableSet_Ioo fun x hx => ?_
  --> x : ℝ;  hx : x ∈ Ioo 0 π  ⊢ 0 ≤ G x
  obtain ⟨v, hv, h⟩ := h x hx
  --> v : ℝ;  hv : 0 ≤ v;  h : sin x * (A * u' x ^ 2 + v * u x ^ 2) ≤ G x
  have := sin_pos_of_mem_Ioo hx
  --> this : 0 < sin x
  exact le_trans (by positivity) h
theorem meridians {G : Space → ℝ} (hG : Measurable G)
    (h : ∀ r > (0:ℝ), ∀ φ, 0 ≤ ∫ θ in 0..π, sin θ * G (r • direction θ φ)) : 0 ≤ ∫ y, G y := by
  by_cases I : Integrable G
  swap; /-> I : ¬Integrable G volume -/ · rw [integral_undef I]
  --> I : Integrable G volume
  rw [integral_radius_solidAngle I]
  --> ⊢ 0 ≤ ∫ (r : ℝ) in Ioi 0, r ^ 2 * ∫ (ω : Space), G (r • ω) ∂solidAngle
  refine setIntegral_nonneg measurableSet_Ioi fun r hr => mul_nonneg (sq_nonneg _) ?_
  --> r : ℝ;  hr : r ∈ Ioi 0  ⊢ 0 ≤ ∫ (ω : Space), G (r • ω) ∂solidAngle
  rw [solidAngle, integral_map (by fun_prop) (Measurable.aestronglyMeasurable (by fun_prop)),
    integral_withDensity_eq_integral_toReal_smul (by fun_prop) (by simp)]
  --> ⊢ 0 ≤ ∫ (x : ℝ × ℝ), (ENNReal.ofReal (sin x.1)).toReal • G (r • direction x.1 x.2) ∂Sphere.angles
  by_cases I : Integrable (fun p : ℝ × ℝ => (ENNReal.ofReal (sin p.1)).toReal • G (r • direction p.1 p.2)) Sphere.angles
  swap; /-> I : ¬Integrable (fun p => (ENNReal.ofReal (sin p.1)).toReal • G (r • direction p.1 p.2)) Sphere.angles -/ · rw [integral_undef I]
  --> I : Integrable (fun p => (ENNReal.ofReal (sin p.1)).toReal • G (r • direction p.1 p.2)) Sphere.angles
  rw [integral_prod_symm _ I]
  --> ⊢ 0 ≤ ∫ (y : ℝ) in Ioo (-π) π, ∫ (x : ℝ) in Ioo 0 π, (ENNReal.ofReal (sin (x, y).1)).toReal • G (r • direction (x, y).1 (x, y).2) ∂volume
  refine integral_nonneg fun φ => (h r hr φ).trans_eq ?_
  --> φ : ℝ
  --> ⊢ ∫ (θ : ℝ) in 0..π, sin θ * G (r • direction θ φ) = ∫ (x : ℝ) in Ioo 0 π, (ENNReal.ofReal (sin (x, φ).1)).toReal • G (r • direction (x, φ).1 (x, φ).2)
  rw [intervalIntegral.integral_of_le pi_pos.le, integral_Ioc_eq_integral_Ioo]
  --> ⊢ ∫ (t : ℝ) in Ioo 0 π, sin t * G (r • direction t φ) ∂volume = …
  exact setIntegral_congr_fun measurableSet_Ioo fun x hx => by simp [(sin_pos_of_mem_Ioo hx).le]
theorem tang_le {y v p : Space} (hy : ‖y‖ = 1) (hv : ‖v‖ = 1) (o : ⟪v, y⟫ = 0) : ⟪v, p⟫ ^ 2 ≤ ‖p‖ ^ 2 - ⟪y, p⟫ ^ 2 := by
  have := real_inner_self_nonneg (x := p - ⟪v, p⟫ • v - ⟪y, p⟫ • y)
  --> this : 0 ≤ ⟪p - ⟪v, p⟫ • v - ⟪y, p⟫ • y, p - ⟪v, p⟫ • v - ⟪y, p⟫ • y⟫
  simp only [inner_sub_left, inner_sub_right, real_inner_smul_left, real_inner_smul_right] at this
  --> this : 0 ≤ ⟪p, p⟫ - ⟪v, p⟫ * ⟪v, p⟫ - ⟪y, p⟫ * ⟪y, p⟫ - (⟪v, p⟫ * ⟪p, v⟫ - ⟪v, p⟫ * (⟪v, p⟫ * ⟪v, v⟫) - ⟪v, p⟫ * (⟪y, p⟫ * ⟪y, v⟫)) - (⟪y, p⟫ * ⟪p, y⟫ - ⟪y, p⟫ * (⟪v, p⟫ * ⟪v, y⟫) - ⟪y, p⟫ * (⟪y, p⟫ * ⟪y, y⟫))
  simp only [real_inner_self_eq_norm_sq, hy, hv, real_inner_comm v y, o, real_inner_comm v p, real_inner_comm y p] at this
  --> this : 0 ≤ ‖p‖ ^ 2 - ⟪v, p⟫ * ⟪v, p⟫ - ⟪y, p⟫ * ⟪y, p⟫ - (⟪v, p⟫ * ⟪v, p⟫ - ⟪v, p⟫ * (⟪v, p⟫ * 1 ^ 2) - ⟪v, p⟫ * (⟪y, p⟫ * 0)) - (⟪y, p⟫ * ⟪y, p⟫ - ⟪y, p⟫ * (⟪v, p⟫ * 0) - ⟪y, p⟫ * (⟪y, p⟫ * 1 ^ 2))
  linarith
theorem ang_space {f G : Space → ℝ} (hf : Differentiable ℝ f) (hG : Measurable G) (c : Space) {e : Space} (he : ‖e‖ = 1)
    (h : ∀ r > (0:ℝ), ∃ A ≥ 0, ∃ κ ≥ 0, ∃ ok, Ang A ok ∧ ∀ ω, ‖ω‖ = 1 → ⟪ω, e⟫ < 1 → ∃ v, ok ⟪ω, e⟫ v ∧
      κ * (A * (r ^ 2 * gradSq f (c + r • ω) - ⟪r • ω, gr f (c + r • ω)⟫ ^ 2) + v * f (c + r • ω) ^ 2) ≤ G (c + r • ω)) : 0 ≤ ∫ y, G y := by
  obtain ⟨R, hR⟩ : ∃ R : Space ≃ₗᵢ[ℝ] Space, R (unit 2) = e := ⟨_, Submodule.reflection_sub (by simp [he, QM.unit])⟩
  rw [← integral_add_left_eq_self _ c, ← MeasureTheory.integral_comp R]
  --> ⊢ 0 ≤ ∫ (x : Space), G (c + R x)
  refine meridians (by fun_prop) fun r hr φ => ?_
  --> r : ℝ;  hr : r > 0;  φ : ℝ  ⊢ 0 ≤ ∫ (θ : ℝ) in 0..π, sin θ * G (c + R (r • direction θ φ))
  obtain ⟨A, hA, κ, hκ, ok, ang, h⟩ := h r hr
  --> A : ℝ;  hA : A ≥ 0;  κ : ℝ;  hκ : κ ≥ 0;  ok : ℝ → ℝ → Prop;  ang : Ang A ok
  --> h : ∀ (ω : Space), ‖ω‖ = 1 → ⟪ω, e⟫ < 1 → ∃ v, ok ⟪ω, e⟫ v ∧ κ * (A * (r ^ 2 * gradSq f (c + r • ω) - ⟪r • ω, gr f (c + r • ω)⟫ ^ 2) + v * f (c + r • ω) ^ 2) ≤ G (c + r • ω)
  simp only [map_smul]
  --> ⊢ 0 ≤ ∫ (θ : ℝ) in 0..π, sin θ * G (c + r • R (direction θ φ))
  by_cases I : IntervalIntegrable (fun θ => sin θ * G (c + r • R (direction θ φ))) volume 0 π
  swap; /-> I : ¬IntervalIntegrable (fun θ => sin θ * G (c + r • R (direction θ φ))) volume 0 π -/ · rw [intervalIntegral.integral_undef I]
  --> I : IntervalIntegrable (fun θ => sin θ * G (c + r • R (direction θ φ))) volume 0 π
  rw [intervalIntegrable_iff_integrableOn_Icc_of_le pi_pos.le] at I
  --> I : IntegrableOn (fun θ => sin θ * G (c + r • R (direction θ φ))) (Icc 0 π) volume
  have d1 (θ) : HasDerivAt (fun θ => direction θ φ) (direction (θ + π / 2) φ) θ := by
    have e (θ) : direction θ φ = sin θ • direction (π / 2) φ + cos θ • direction 0 φ := by ext k; /-> k : Fin 3  ⊢ (direction θ φ).ofLp k = (sin θ • direction (π / 2) φ + cos θ • direction 0 φ).ofLp k -/ fin_cases k <;> simp [direction]
    rw [funext e, e (θ + _), sin_add_pi_div_two, cos_add_pi_div_two]
    --> ⊢ HasDerivAt (fun x => sin x • direction (π / 2) φ + cos x • direction 0 φ) (cos θ • direction (π / 2) φ + -sin θ • direction 0 φ) θ
    exact ((hasDerivAt_sin θ).smul_const _).fun_add ((hasDerivAt_cos θ).smul_const _)
  have d (θ) : HasDerivAt (fun θ => f (c + r • R (direction θ φ))) ⟪r • R (direction (θ + π / 2) φ), gr f (c + r • R (direction θ φ))⟫ θ := by
    rw [gr_inner]
    --> ⊢ HasDerivAt … (pd (r • R (direction (θ + π / 2) φ)) f (c + r • R (direction θ φ))) θ
    exact (hf _).hasFDerivAt.comp_hasDerivAt θ (((R.toContinuousLinearEquiv.hasFDerivAt.comp_hasDerivAt θ (d1 θ)).const_smul r).const_add c)
  have n (θ) : ‖R (direction θ φ)‖ = 1 := by simp [Sphere.norm_direction]
  have cs (θ) : ⟪R (direction θ φ), e⟫ = cos θ := by rw [← hR, R.inner_map_map, inner3]; /-> ⊢ (direction θ φ).ofLp 0 * (QM.unit 2).ofLp 0 + (direction θ φ).ofLp 1 * (QM.unit 2).ofLp 1 + (direction θ φ).ofLp 2 * (QM.unit 2).ofLp 2 = cos θ -/ simp [QM.unit, direction]
  have h (θ) (hθ : θ ∈ Ioo 0 π) := h _ (n θ) (by rw [cs]; /-> θ : ℝ;  hθ : θ ∈ Ioo 0 π  ⊢ cos θ < 1 -/ simpa using cos_lt_cos_of_nonneg_of_le_pi le_rfl hθ.2.le hθ.1)
  --> h : ∀ θ ∈ Ioo 0 π, ∃ v, ok ⟪R (direction θ φ), e⟫ v ∧ κ * (A * (r ^ 2 * gradSq f (c + r • R (direction θ φ)) - ⟪r • R (direction θ φ), gr f (c + r • R (direction θ φ))⟫ ^ 2) + v * f (c + r • R (direction θ φ)) ^ 2) ≤ G (c + r • R (direction θ φ))
  rcases hκ.eq_or_lt with rfl | hκ
  --> hκ : 0 ≥ 0
  --> h✝ : ∀ (ω : Space), ‖ω‖ = 1 → ⟪ω, e⟫ < 1 → ∃ v, ok ⟪ω, e⟫ v ∧ 0 * (A * (r ^ 2 * gradSq f (c + r • ω) - ⟪r • ω, gr f (c + r • ω)⟫ ^ 2) + v * f (c + r • ω) ^ 2) ≤ G (c + r • ω)
  --> h : ∀ θ ∈ Ioo 0 π, ∃ v, ok ⟪R (direction θ φ), e⟫ v ∧ 0 * … ≤ G (c + r • R (direction θ φ))
  · refine ang_triv le_rfl _ _ _ d I fun θ hθ => ⟨0, le_rfl, mul_le_mul_of_nonneg_left ?_ (sin_pos_of_mem_Ioo hθ).le⟩
    --> θ : ℝ;  hθ : θ ∈ Ioo 0 π
    --> ⊢ 0 * ⟪r • R (direction (θ + π / 2) φ), gr f (c + r • R (direction θ φ))⟫ ^ 2 + 0 * f (c + r • R (direction θ φ)) ^ 2 ≤ G (c + r • R (direction θ φ))
    obtain ⟨v, _, h⟩ := h θ hθ; /-> v : ℝ;  left✝ : ok ⟪R (direction θ φ), e⟫ v;  h : 0 * (A * (r ^ 2 * gradSq f (c + r • R (direction θ φ)) - ⟪r • R (direction θ φ), gr f (c + r • R (direction θ φ))⟫ ^ 2) + v * f (c + r • R (direction θ φ)) ^ 2) ≤ G (c + r • R (direction θ φ)) -/ simpa using h
  --> hκ : 0 < κ
  have := ang _ _ _ d (I.const_mul κ⁻¹) fun θ hθ => by
    --> θ : ℝ;  hθ : θ ∈ Ioo 0 π
    --> ⊢ ∃ v, ok (cos θ) v ∧ sin θ * (A * ⟪r • R (direction (θ + π / 2) φ), gr f (c + r • R (direction θ φ))⟫ ^ 2 + v * f (c + r • R (direction θ φ)) ^ 2) ≤ κ⁻¹ * (sin θ * G (c + r • R (direction θ φ)))
    obtain ⟨v, o, h⟩ := h θ hθ
    --> v : ℝ;  o : ok ⟪R (direction θ φ), e⟫ v
    --> h : κ * (A * (r ^ 2 * gradSq f (c + r • R (direction θ φ)) - ⟪r • R (direction θ φ), gr f (c + r • R (direction θ φ))⟫ ^ 2) + v * f (c + r • R (direction θ φ)) ^ 2) ≤ G (c + r • R (direction θ φ))
    refine ⟨v, cs θ ▸ o, ?_⟩
    --> ⊢ sin θ * (A * ⟪r • R (direction (θ + π / 2) φ), gr f (c + r • R (direction θ φ))⟫ ^ 2 + v * f (c + r • R (direction θ φ)) ^ 2) ≤ κ⁻¹ * (sin θ * G (c + r • R (direction θ φ)))
    rw [mul_left_comm]; refine mul_le_mul_of_nonneg_left ((le_inv_mul_iff₀ hκ).2 (le_trans ?_ h)) (sin_pos_of_mem_Ioo hθ).le
    --> ⊢ κ * … ≤ κ * (A * (r ^ 2 * gradSq f (c + r • R (direction θ φ)) - ⟪r • R (direction θ φ), gr f (c + r • R (direction θ φ))⟫ ^ 2) + v * f (c + r • R (direction θ φ)) ^ 2)
    gcongr
    --> ⊢ ⟪r • R (direction (θ + π / 2) φ), gr f (c + r • R (direction θ φ))⟫ ^ 2 ≤ r ^ 2 * gradSq f (c + r • R (direction θ φ)) - ⟪r • R (direction θ φ), gr f (c + r • R (direction θ φ))⟫ ^ 2
    simp only [real_inner_smul_left, mul_pow, ← mul_sub, ← gr_sq]; gcongr
    --> ⊢ ⟪R (direction (θ + π / 2) φ), gr f (c + r • R (direction θ φ))⟫ ^ 2 ≤ ‖gr f (c + r • R (direction θ φ))‖ ^ 2 - ⟪R (direction θ φ), gr f (c + r • R (direction θ φ))⟫ ^ 2
    refine tang_le (n _) (n _) ?_
    --> ⊢ ⟪R (direction (θ + π / 2) φ), R (direction θ φ)⟫ = 0
    rw [R.inner_map_map, inner3]; simp [direction, sin_add_pi_div_two, cos_add_pi_div_two]
    --> ⊢ cos θ * cos φ * (sin θ * cos φ) + cos θ * sin φ * (sin θ * sin φ) + -(sin θ * cos θ) = 0
    linear_combination (sin θ * cos θ) * sin_sq_add_cos_sq φ
  --> this : 0 ≤ ∫ (x : ℝ) in 0..π, κ⁻¹ * (sin x * G (c + r • R (direction x φ)))
  rw [intervalIntegral.integral_const_mul] at this
  --> this : 0 ≤ κ⁻¹ * ∫ (x : ℝ) in 0..π, sin x * G (c + r • R (direction x φ))
  exact nonneg_of_mul_nonneg_right this (by positivity)

def rd (c : Space) (i : Fin N) (ψ : Config N → ℝ) (x : Config N) : ℝ := ⟪x i - c, grOf i ψ x⟫
def tn (c : Space) (i : Fin N) (ψ : Config N → ℝ) (x : Config N) : ℝ := ‖x i - c‖ ^ 2 * gradSqOf i ψ x - rd c i ψ x ^ 2
variable {ψ : Config N → ℝ}
theorem rapid_rd (T : Test ψ) (c i) : Rapid (rd c i ψ) := by
  unfold rd; simp only [grOf_inner, PiLp.sub_apply]; /-> ⊢ Rapid fun x => ∑ k, ((x i).ofLp k - c.ofLp k) * pd (unitOf i k) ψ x -/ fun_prop
theorem rapid_tn (T : Test ψ) (c i) : Rapid (tn c i ψ) := by
  have a := rapid_rd T c i; have b := (T.gradSqOf i).rapid
  --> a : Rapid (rd c i ψ);  b : Rapid (gradSqOf i ψ)
  unfold tn; generalize rd c i ψ = f at *; generalize gradSqOf i ψ = g at *; /-> f : Config N → ℝ;  a : Rapid f;  g : Config N → ℝ;  b : Rapid g  ⊢ Rapid fun x => ‖x i - c‖ ^ 2 * g x - f x ^ 2 -/ fun_prop
theorem int_sr {f g : Config N → ℝ} (hf : Slow f) (hg : Rapid g) : Integrable fun x => f x * g x := by fun_prop
theorem int_wr {f g : Config N → ℝ} (hf : Weight f) (hg : Rapid g) : Integrable fun x => f x * g x := by fun_prop
theorem ang_pair (T : Test ψ) (c : Space) {a : ℝ → ℝ} (sa : Slow a) (a0 : ∀ r, 0 ≤ a r) {V : Space → Space → ℝ}
    (mV : Measurable fun p : Space × Space => V p.1 p.2) (sym : ∀ y z, V y z = V z y)
    (h : ∀ r > 0, ∀ s > 0, ∃ ok, Ang (a r + a s) ok ∧ ∀ y z, ‖y‖ = r → ‖z‖ = s → y ≠ z → ok (⟪y, z⟫ / (r * s)) (V y z))
    (I : ∀ i j, Integrable fun x => V (x i - c) (x j - c) * ψ x ^ 2) {i j : Fin N} (hij : i ≠ j) :
    0 ≤ (∫ x, a ‖x i - c‖ * tn c i ψ x) + (∫ x, a ‖x j - c‖ * tn c j ψ x) + ∫ x, V (x i - c) (x j - c) * ψ x ^ 2 := by
  let k (r s : ℝ) := 1 / 2 + (a r - a s) / (a r + a s) / 2
  have ks (r s) : k r s + k s r = 1 := by simp only [k, add_comm (a s)]; /-> ⊢ 1 / 2 + (a r - a s) / (a r + a s) / 2 + (1 / 2 + (a s - a r) / (a r + a s) / 2) = 1 -/ ring
  have kp (r s) : 0 ≤ k r s ∧ k r s * (a r + a s) = a r := by
    have h1 := a0 r; have h2 := a0 s
    --> h1 : 0 ≤ a r;  h2 : 0 ≤ a s
    rcases (add_nonneg h1 h2).eq_or_lt with e | e
    --> e : 0 = a r + a s
    · simp [k, ← e]; /-> ⊢ 0 = a r -/ linarith
    --> e : 0 < a r + a s
    · simp only [k]; /-> ⊢ 0 ≤ 1 / 2 + (a r - a s) / (a r + a s) / 2 ∧ (1 / 2 + (a r - a s) / (a r + a s) / 2) * (a r + a s) = a r -/ constructor <;> field_simp <;> linarith
  have ma := sa.measurable
  --> ma : Measurable a
  have I1 (i) : Integrable fun x => a ‖x i - c‖ * tn c i ψ x := int_sr (sa.comp (by fun_prop)) (rapid_tn T c i)
  have I2 (i j) : Integrable fun x : Config N => k ‖x i - c‖ ‖x j - c‖ * (V (x i - c) (x j - c) * ψ x ^ 2) :=
    (I i j).bdd_mul (c := 1) (Measurable.aestronglyMeasurable (by simp only [k]; fun_prop)) (.of_forall fun x => by
      --> hij : i✝ ≠ j✝;  x : Config N  ⊢ ‖k ‖x i - c‖ ‖x j - c‖‖ ≤ 1
      rw [norm_of_nonneg (kp _ _).1]; /-> ⊢ k ‖x i - c‖ ‖x j - c‖ ≤ 1 -/ linarith [ks ‖x i - c‖ ‖x j - c‖, (kp ‖x j - c‖ ‖x i - c‖).1])
  have half {i j : Fin N} (hij : j ≠ i) : 0 ≤ ∫ x, (a ‖x i - c‖ * tn c i ψ x + k ‖x i - c‖ ‖x j - c‖ * (V (x i - c) (x j - c) * ψ x ^ 2)) := by
    have II := (I1 i).fun_add (I2 i j)
    --> II : Integrable (fun i_1 => a ‖i_1 i - c‖ * tn c i ψ i_1 + k ‖i_1 i - c‖ ‖i_1 j - c‖ * (V (i_1 i - c) (i_1 j - c) * ψ i_1 ^ 2)) volume
    set F := fun x => a ‖x i - c‖ * tn c i ψ x + k ‖x i - c‖ ‖x j - c‖ * (V (x i - c) (x j - c) * ψ x ^ 2)
    --> ⊢ 0 ≤ integral volume F
    have mF : Measurable F := by
      refine .add (.mul (by fun_prop) (rapid_tn T c i).measurable) (.mul (by simp only [k]; fun_prop) (.mul (mV.comp (f := fun x : Config N => (x i - c, x j - c)) (by fun_prop)) (T.pow 2).measurable))
    have ae : F =ᵐ[volume] fun x => if x j = c then 0 else F x := (ae_particle (volume.ae_ne c) j).mono fun x hx => by simp [hx]
    rw [integral_congr_ae ae, ← ((Slice.one i).fubini (II.congr ae)).2]
    --> ⊢ 0 ≤ ∫ (x : Config N), ∫ (y : Space), if (Slice.one i).put x y j = c then 0 else F ((Slice.one i).put x y) ∂(Slice.one i).rest
    refine integral_nonneg fun x => ?_
    --> x : Config N
    --> ⊢ 0 x ≤ ∫ (y : Space), if (Slice.one i).put x y j = c then 0 else F ((Slice.one i).put x y)
    simp only [Slice.one_put, update_of_ne hij, Pi.zero_apply]
    --> ⊢ 0 ≤ ∫ (y : Space), if x j = c then 0 else F (update x i y)
    split_ifs with hx
    --> hx : x j = c  ⊢ 0 ≤ ∫ (y : Space), 0
    · simp
    --> hx : ¬x j = c  ⊢ 0 ≤ ∫ (y : Space), F (update x i y)
    have s0 : 0 < ‖x j - c‖ := norm_pos_iff.2 (sub_ne_zero.2 hx)
    have tf : Test fun y => ψ (update x i y) := by simpa using (Slice.one i).test T x
    refine ang_space tf.differentiable (mF.comp (measurable_update x)) c (e := ‖x j - c‖⁻¹ • (x j - c)) (by simp [norm_smul, s0.ne']) fun r hr => ?_
    --> r : ℝ;  hr : r > 0
    --> ⊢ ∃ A ≥ 0, ∃ κ ≥ 0, ∃ ok, Ang A ok ∧ ∀ (ω : Space), ‖ω‖ = 1 → ⟪ω, ‖x j - c‖⁻¹ • (x j - c)⟫ < 1 → ∃ v, ok ⟪ω, ‖x j - c‖⁻¹ • (x j - c)⟫ v ∧ κ * (A * (r ^ 2 * gradSq (fun y => ψ (update x i y)) (c + r • ω) - ⟪r • ω, gr (fun y => ψ (update x i y)) (c + r • ω)⟫ ^ 2) + v * ψ (update x i (c + r • ω)) ^ 2) ≤ F (update x i (c + r • ω))
    obtain ⟨ok, ang, h⟩ := h r hr _ s0
    --> ok : ℝ → ℝ → Prop;  ang : Ang (a r + a ‖x j - c‖) ok
    --> h : ∀ (y z : Space), ‖y‖ = r → ‖z‖ = ‖x j - c‖ → y ≠ z → ok (⟪y, z⟫ / (r * ‖x j - c‖)) (V y z)
    refine ⟨_, add_nonneg (a0 _) (a0 _), _, (kp r ‖x j - c‖).1, ok, ang, fun ω hω lt => ?_⟩
    --> ω : Space;  hω : ‖ω‖ = 1;  lt : ⟪ω, ‖x j - c‖⁻¹ • (x j - c)⟫ < 1
    --> ⊢ ∃ v, ok ⟪ω, ‖x j - c‖⁻¹ • (x j - c)⟫ v ∧ k r ‖x j - c‖ * ((a r + a ‖x j - c‖) * … + v * ψ (update x i (c + r • ω)) ^ 2) ≤ F (update x i (c + r • ω))
    have n : ‖r • ω‖ = r := by simp [norm_smul, hω, hr.le]
    refine ⟨V (r • ω) (x j - c), ?_, le_of_eq ?_⟩
    --> ⊢ ok ⟪ω, ‖x j - c‖⁻¹ • (x j - c)⟫ (V (r • ω) (x j - c))
    · convert h (r • ω) _ n rfl (fun e => ?_) using 1
      --> ⊢ ⟪ω, ‖x j - c‖⁻¹ • (x j - c)⟫ = ⟪r • ω, x j - c⟫ / (r * ‖x j - c‖)
      · simp only [real_inner_smul_left, real_inner_smul_right]; /-> ⊢ ‖x j - c‖⁻¹ * ⟪ω, x j - c⟫ = r * ⟪ω, x j - c⟫ / (r * ‖x j - c‖) -/ field_simp
      --> e : r • ω = x j - c  ⊢ False
      · rw [← e, n] at lt; /-> lt : ⟪ω, r⁻¹ • r • ω⟫ < 1 -/ simp [hr.ne', hω] at lt
    --> ⊢ k r ‖x j - c‖ * (… + V (r • ω) (x j - c) * ψ (update x i (c + r • ω)) ^ 2) = F (update x i (c + r • ω))
    · simp only [F, ← gr_sq, gr_update T, grOf_sq, tn, rd, update_self, update_of_ne hij, add_sub_cancel_left, n]
      --> ⊢ k r ‖x j - c‖ * ((a r + a ‖x j - c‖) * (r ^ 2 * gradSqOf i ψ (update x i (c + r • ω)) - ⟪r • ω, grOf i ψ (update x i (c + r • ω))⟫ ^ 2) + …) = a r * (r ^ 2 * gradSqOf i ψ (update x i (c + r • ω)) - ⟪r • ω, grOf i ψ (update x i (c + r • ω))⟫ ^ 2) + k r ‖x j - c‖ * (V (r • ω) (x j - c) * ψ (update x i (c + r • ω)) ^ 2)
      rw [mul_add, ← mul_assoc, (kp _ _).2]
  have h1 := half hij; have h2 := half hij.symm
  --> h1 : 0 ≤ ∫ (x : Config N), a ‖x j - c‖ * tn c j ψ x + k ‖x j - c‖ ‖x i - c‖ * (V (x j - c) (x i - c) * ψ x ^ 2)
  --> h2 : 0 ≤ ∫ (x : Config N), a ‖x i - c‖ * tn c i ψ x + k ‖x i - c‖ ‖x j - c‖ * (V (x i - c) (x j - c) * ψ x ^ 2)
  rw [integral_add (I1 _) (I2 _ _)] at h1 h2
  --> h1 : 0 ≤ (∫ (a_1 : Config N), a ‖a_1 j - c‖ * tn c j ψ a_1) + ∫ (a : Config N), k ‖a j - c‖ ‖a i - c‖ * (V (a j - c) (a i - c) * ψ a ^ 2)
  --> h2 : 0 ≤ (∫ (a_1 : Config N), a ‖a_1 i - c‖ * tn c i ψ a_1) + ∫ (a : Config N), k ‖a i - c‖ ‖a j - c‖ * (V (a i - c) (a j - c) * ψ a ^ 2)
  have := integral_add (I2 i j) (I2 j i)
  --> this : ∫ (a : Config N), k ‖a i - c‖ ‖a j - c‖ * (V (a i - c) (a j - c) * ψ a ^ 2) + k ‖a j - c‖ ‖a i - c‖ * (V (a j - c) (a i - c) * ψ a ^ 2) = (∫ (a : Config N), k ‖a i - c‖ ‖a j - c‖ * (V (a i - c) (a j - c) * ψ a ^ 2)) + ∫ (a : Config N), k ‖a j - c‖ ‖a i - c‖ * (V (a j - c) (a i - c) * ψ a ^ 2)
  rw [integral_congr_ae (g := fun x => V (x i - c) (x j - c) * ψ x ^ 2) (.of_forall fun x => by simp only [sym (x j - c), ← add_mul, ks, one_mul])] at this
  --> this : ∫ (a : Config N), V (a i - c) (a j - c) * ψ a ^ 2 = …
  linarith
end W
end
end

-- Module Hyper
section
/-! The particular deformation and weights, and the step from one electron to all. -/
noncomputable section
namespace W
open QM Numerics Finset Real
open scoped RealInnerProductSpace
variable {N : ℕ} {ι : Type*} {ψ A B : Config N → ℝ} {a b η : ℝ}
def NN (A : Config N → ℝ) (a : ℝ) : Prop := Integrable A ∧ a ≤ ∫ x, A x
theorem NN.add (h : NN A a) (k : NN B b) : NN (fun x => A x + B x) (a + b) := ⟨h.1.add k.1, by rw [integral_add h.1 k.1]; exact add_le_add h.2 k.2⟩
theorem NN.sum {A : ι → Config N → ℝ} {a : ι → ℝ} (t : Finset ι) (h : ∀ i ∈ t, NN (A i) (a i)) : NN (fun x => ∑ i ∈ t, A i x) (∑ i ∈ t, a i) :=
  ⟨integrable_finsetSum _ fun i k => (h i k).1, by rw [integral_finsetSum _ fun i k => (h i k).1]; /-> ⊢ ∑ i ∈ t, a i ≤ ∑ i ∈ t, ∫ (a : Config N), A i a -/ exact sum_le_sum fun i k => (h i k).2⟩
theorem lift (T : Test ψ) (i : Fin N) (Φ : Space → ℝ → Space → ℝ) {q : (Space → ℝ) → ℝ} (L : (Slice.one i).Lifts ψ q a)
    (I : Integrable fun x => Φ (x i) (ψ x) (grOf i ψ x)) (h : ∀ f, Test f → q f ≤ ∫ y, Φ y (f y) (gr f y)) : NN (fun x => Φ (x i) (ψ x) (grOf i ψ x)) a := by
  refine ⟨I, L.le (r := fun f => ∫ y, Φ y (f y) (gr f y)) ?_ fun x => h _ (Slice.test _ T x)⟩
  --> ⊢ (Slice.one i).Lifts ψ (fun f => ∫ (y : Space), Φ y (f y) (gr f y)) (∫ (x : Config N), … x)
  simpa only [Slice.Lifts, Slice.one_put, gr_update T, Function.update_self] using (Slice.one i).fubini I
def ir (a t : ℝ) : ℝ := (√(t + a ^ 2))⁻¹
theorem d_ir (ha : 0 < a) {t : ℝ} (ht : 0 ≤ t) : HasDerivAt (ir a) (-ir a t ^ 3 / 2) t :=
  ((((hasDerivAt_id' t).add_const (a ^ 2)).sqrt (by positivity)).fun_inv (by positivity)).congr_deriv (by unfold ir; /-> ⊢ -(1 / (2 * √(t + a ^ 2))) / √(t + a ^ 2) ^ 2 = -(√(t + a ^ 2))⁻¹ ^ 3 / 2 -/ ring)
theorem ir_pos (ha : 0 < a) (r : ℝ) : 0 < ir a (r ^ 2) := by unfold ir; /-> ⊢ 0 < (√(r ^ 2 + a ^ 2))⁻¹ -/ positivity
theorem ir_le (ha : 0 < a) (r : ℝ) : ir a (r ^ 2) ≤ a⁻¹ ∧ ir a (r ^ 2) * r ≤ 1 :=
  ⟨inv_anti₀ ha (le_sqrt_of_sq_le (by nlinarith)), inv_mul_le_one_of_le₀ (le_sqrt_of_sq_le (by nlinarith)) (sqrt_nonneg _)⟩
theorem temp_ir (ha : 0 < a) (c : Space) : Tempered fun y => ir a (‖y - c‖ ^ 2) :=
  (Tempered.sqrt (a := a ^ 2) (by fun_prop) (by positivity) fun y => by nlinarith).inv ha fun y => le_sqrt_of_sq_le (by nlinarith)
theorem radial_d {f : ℝ → ℝ} {c y : Space} (h : HasDerivAt f b (‖y - c‖ ^ 2)) : HasFDerivAt (fun y => f (‖y - c‖ ^ 2)) ((2 * b) • innerSL ℝ (y - c)) y :=
  (h.comp_hasFDerivAt y (hasFDerivAt_sub_const c).norm_sq).congr_fderiv (by ext v; simp; /-> v : Space  ⊢ b * (2 * (⟪y, v⟫ - ⟪c, v⟫)) = 2 * b * (⟪y, v⟫ - ⟪c, v⟫) -/ ring)
theorem radial_pd {f : ℝ → ℝ} {c y : Space} (h : HasDerivAt f b (‖y - c‖ ^ 2)) (k) : pd (unit k) (fun y => f (‖y - c‖ ^ 2)) y = 2 * b * (y k - c k) := by
  rw [pd_of_hasFDerivAt (radial_d h)]; /-> ⊢ ((2 * b) • (innerSL ℝ) (y - c)) (unit k) = 2 * b * (y.ofLp k - c.ofLp k) -/ simp [unit, EuclideanSpace.inner_single_right]
theorem spike_eq (a r) : spike a r = 3 * a ^ 2 / (4 * π) * ir a (r ^ 2) ^ 5 := by unfold spike ir; /-> ⊢ 3 * a ^ 2 / (4 * π * √(r ^ 2 + a ^ 2) ^ 5) = 3 * a ^ 2 / (4 * π) * (√(r ^ 2 + a ^ 2))⁻¹ ^ 5 -/ ring
theorem slow_spike (ha : 0 < a) (c : Space) : Slow fun y => spike a ‖y - c‖ := by simp only [spike_eq]; /-> ⊢ Slow fun y => 3 * a ^ 2 / (4 * π) * ir a (‖y - c‖ ^ 2) ^ 5 -/ exact ((temp_ir ha c).slow.pow 5).const_mul _
theorem spike_weak (ha : 0 < a) (c : Space) (T : Test ψ) (i) :
    NN (fun x => -spike a ‖x i - c‖ * ψ x ^ 2 - ir a (‖x i - c‖ ^ 2) ^ 3 / (2 * π) * ψ x * ⟪x i - c, grOf i ψ x⟫) 0 := by
  refine lift T i (fun y u p => -spike a ‖y - c‖ * u ^ 2 - ir a (‖y - c‖ ^ 2) ^ 3 / (2 * π) * u * ⟪y - c, p⟫) .zero
    ((int_sr ((slow_spike ha c).comp (.apply i)).neg (T.pow 2).rapid).sub (int_sr (((((temp_ir ha c).slow.comp (.apply i)).pow 3).div_const _).mul T.slow) (rapid_rd T c i))) fun f hf => le_of_eq ?_
  --> f : Space → ℝ;  hf : Test f
  --> ⊢ 0 = ∫ (y : Space), -spike a ‖y - c‖ * f y ^ 2 - ir a (‖y - c‖ ^ 2) ^ 3 / (2 * π) * f y * ⟪y - c, gr f y⟫
  have t (k : Fin 3) : Trial fun y => ir a (‖y - c‖ ^ 2) ^ 3 * (y k - c k) * f y ^ 2 :=
    (show ∀ g : Space → ℝ, Tempered g → Trial fun y => g y ^ 3 * (y k - c k) * f y ^ 2 from fun g _ => by fun_prop) _ (temp_ir ha c)
  trans ∫ y, -(1 / (4 * π)) * ∑ k, pd (unit k) (fun y => ir a (‖y - c‖ ^ 2) ^ 3 * (y k - c k) * f y ^ 2) y
  --> ⊢ 0 = ∫ (y : Space), -(1 / (4 * π)) * ∑ k, pd (unit k) (fun y => ir a (‖y - c‖ ^ 2) ^ 3 * (y.ofLp k - c.ofLp k) * f y ^ 2) y
  · rw [integral_const_mul, integral_finsetSum _ fun k _ => (Rapid.pd (t k) _).integrable, sum_eq_zero fun k _ => integral_pd (t k) _, mul_zero]
  --> ⊢ ∫ (y : Space), -(1 / (4 * π)) * ∑ k, pd (unit k) (fun y => ir a (‖y - c‖ ^ 2) ^ 3 * (y.ofLp k - c.ofLp k) * f y ^ 2) y = …
  congr 1; ext y
  --> y : Space
  --> ⊢ -(1 / (4 * π)) * ∑ k, pd (unit k) (fun y => ir a (‖y - c‖ ^ 2) ^ 3 * (y.ofLp k - c.ofLp k) * f y ^ 2) y = -spike a ‖y - c‖ * f y ^ 2 - ir a (‖y - c‖ ^ 2) ^ 3 / (2 * π) * f y * ⟪y - c, gr f y⟫
  have d := d_ir ha (sq_nonneg ‖y - c‖)
  --> d : HasDerivAt (ir a) (-ir a (‖y - c‖ ^ 2) ^ 3 / 2) (‖y - c‖ ^ 2)
  have d1 := (radial_d d).differentiableAt; have d2 := hf.differentiable y
  --> d1 : DifferentiableAt ℝ (fun y => ir a (‖y - c‖ ^ 2)) y;  d2 : DifferentiableAt ℝ f y
  have d3 (k : Fin 3) : DifferentiableAt ℝ (fun y : Space => y k - c k) y := by fun_prop
  simp only [pd_mul ((d1.fun_pow 3).fun_mul (d3 _)) (d2.fun_pow 2), pd_mul (d1.fun_pow 3) (d3 _), pd_pow d1, pd_pow d2, radial_pd d]
  --> ⊢ -(1 / (4 * π)) * ∑ x, ((↑3 * ir a (‖y - c‖ ^ 2) ^ (3 - 1) * (2 * (-ir a (‖y - c‖ ^ 2) ^ 3 / 2) * (y.ofLp x - c.ofLp x)) * (y.ofLp x - c.ofLp x) + ir a (‖y - c‖ ^ 2) ^ 3 * pd (unit x) (fun y => y.ofLp x - c.ofLp x) y) * f y ^ 2 + ir a (‖y - c‖ ^ 2) ^ 3 * (y.ofLp x - c.ofLp x) * (↑2 * f y ^ (2 - 1) * pd (unit x) f y)) = …
  simp (disch := fun_prop) only [pd_sub, pd_coord, pd_const, if_true]
  --> ⊢ -(1 / (4 * π)) * ∑ x, ((… + ir a (‖y - c‖ ^ 2) ^ 3 * (1 - 0)) * f y ^ 2 + …) = …
  have e : ir a (‖y - c‖ ^ 2) ^ 2 * (‖y - c‖ ^ 2 + a ^ 2) = 1 := by rw [ir, inv_pow, sq_sqrt (by positivity)]; /-> ⊢ (‖y - c‖ ^ 2 + a ^ 2)⁻¹ * (‖y - c‖ ^ 2 + a ^ 2) = 1 -/ field_simp
  rw [spike_eq]; generalize ir a (‖y - c‖ ^ 2) = u at e ⊢
  --> u : ℝ;  e : u ^ 2 * (‖y - c‖ ^ 2 + a ^ 2) = 1
  --> ⊢ -(1 / (4 * π)) * ∑ x, ((↑3 * u ^ (3 - 1) * (2 * (-u ^ 3 / 2) * (y.ofLp x - c.ofLp x)) * (y.ofLp x - c.ofLp x) + u ^ 3 * (1 - 0)) * f y ^ 2 + u ^ 3 * (y.ofLp x - c.ofLp x) * …) = -(3 * a ^ 2 / (4 * π) * u ^ 5) * f y ^ 2 - u ^ 3 / (2 * π) * f y * ⟪y - c, gr f y⟫
  simp only [Fin.sum_univ_three, inner3, gr, Sphere.norm_sq, PiLp.sub_apply] at e ⊢
  --> e : u ^ 2 * ((y.ofLp 0 - c.ofLp 0) ^ 2 + (y.ofLp 1 - c.ofLp 1) ^ 2 + (y.ofLp 2 - c.ofLp 2) ^ 2 + a ^ 2) = 1
  --> ⊢ (long)
  linear_combination (3 / (4 * π) * u ^ 3 * f y ^ 2) * e
theorem far_nuc {s : ℕ} (hs : s < 6) (h : s ≠ 1) : 3.24 ^ 2 ≤ ‖P s - P 1‖ ^ 2 := by
  rw [P, P, vec_d2]; /-> ⊢ 3.24 ^ 2 ≤ ∑ k ∈ range 3, (nX s k - nX 1 k) ^ 2 -/ interval_cases s <;> first | contradiction | norm_num [sum_range_succ, nX]
theorem bdd {f : ℝ → ℝ} (c : Continuous f) (h : ∀ r : ℝ, 3.24 ^ 2 ≤ r ^ 2 → f r = 0) : ∃ M : NNReal, ∀ r, |f r| ≤ M := by
  obtain ⟨M, h⟩ := c.bounded_above_of_compact_support (PartialWave.compact_of_far (ρ := 3.24) fun r hr => h r (by rw [← sq_abs r]; /-> r : ℝ;  hr : 3.24 < |r|  ⊢ 3.24 ^ 2 ≤ |r| ^ 2 -/ gcongr))
  --> M : ℝ;  h : ∀ (x : ℝ), ‖f x‖ ≤ M
  exact ⟨⟨M, (norm_nonneg _).trans (h 0)⟩, h⟩
def fld (y : Space) : Space := sp 1 1 3 (‖y - P 1‖ ^ 2) • (y - P 1)
def fS (y : Space) : Space →L[ℝ] Space := sp 1 1 3 (‖y - P 1‖ ^ 2) • .id ℝ Space + ((2 * (-3 * sp 1 1 2 (‖y - P 1‖ ^ 2))) • innerSL ℝ (y - P 1)).smulRight (y - P 1)
theorem fS_apply (y v) : fS y v = sp 1 1 3 (‖y - P 1‖ ^ 2) • v + (2 * (-3 * sp 1 1 2 (‖y - P 1‖ ^ 2)) * ⟪y - P 1, v⟫) • (y - P 1) := rfl
def fdv (t : ℝ) : ℝ := 3 * sp 1 1 3 t - 6 * (sp 1 1 2 t * t)
def fw (a t : ℝ) : ℝ := sp 1 0 3 t + (ir a t - ir 0.003 t) / π
def fq' (a t : ℝ) : ℝ := dq 1 t - (ir a t ^ 3 - ir 0.003 t ^ 3) / (2 * π)
variable (F : Fun.Facts)
include F
theorem virial_li (hη : 0 < η) : ∀ᶠ ψ in nearGround (Mol N),
    NN (fun x => (∑ i, fdv (‖x i - P 1‖ ^ 2)) * den ψ x + (∑ i, -⟪grOf i ψ x, fS (x i) (grOf i ψ x)⟫ + dV fld x * ψ x ^ 2)) (-η) := by
  obtain ⟨A, hA⟩ := bdd (f := fun r => sp 1 1 3 (r ^ 2)) (by fun_prop) fun r h => sp_far F h _ _ 3
  --> A : NNReal;  hA : ∀ (r : ℝ), |sp 1 1 3 (r ^ 2)| ≤ ↑A
  obtain ⟨B, hB⟩ := bdd (f := fun r => 2 * (-3 * sp 1 1 2 (r ^ 2)) * r ^ 2) (by fun_prop) fun r h => by simp [sp_far F h _ _ 2]
  --> B : NNReal;  hB : ∀ (r : ℝ), |2 * (-3 * sp 1 1 2 (r ^ 2)) * r ^ 2| ≤ ↑B
  refine virial (g := fld) (S := fS) (dv := fun y => fdv (‖y - P 1‖ ^ 2)) (M := A + B) (fun y => (radial_d (d_sp3 1 1 _)).fun_smul (hasFDerivAt_sub_const (P 1)))
    (fun y => ContinuousLinearMap.opNorm_le_bound _ (by positivity) fun v => ?_) (fun y u v => ?_) (continuous_clm_apply.2 fun v => by simp only [fS_apply]; fun_prop) (by unfold fdv; fun_prop) (fun s hs => ?_) ?_ hη
  --> y v : Space  ⊢ ‖(fS y) v‖ ≤ ↑(A + B) * ‖v‖
  · rw [fS_apply]; push_cast; grw [norm_add_le, ← hA ‖y - P 1‖, ← hB ‖y - P 1‖]
    --> ⊢ ‖sp 1 1 3 (‖y - P 1‖ ^ 2) • v‖ + ‖(2 * (-3 * sp 1 1 2 (‖y - P 1‖ ^ 2)) * ⟪y - P 1, v⟫) • (y - P 1)‖ ≤ (|sp 1 1 3 (‖y - P 1‖ ^ 2)| + |2 * (-3 * sp 1 1 2 (‖y - P 1‖ ^ 2)) * ‖y - P 1‖ ^ 2|) * ‖v‖
    simp only [norm_smul, norm_eq_abs, abs_mul, abs_sq]; grw [abs_real_inner_le_norm]; /-> ⊢ |sp 1 1 3 (‖y - P 1‖ ^ 2)| * ‖v‖ + |2| * (|(-3)| * |sp 1 1 2 (‖y - P 1‖ ^ 2)|) * (‖y - P 1‖ * ‖v‖) * ‖y - P 1‖ ≤ (|sp 1 1 3 (‖y - P 1‖ ^ 2)| + |2| * (|(-3)| * |sp 1 1 2 (‖y - P 1‖ ^ 2)|) * ‖y - P 1‖ ^ 2) * ‖v‖ -/ linarith
  --> y u v : Space  ⊢ ⟪(fS y) u, v⟫ = ⟪u, (fS y) v⟫
  · simp only [fS_apply, inner_add_left, inner_add_right, real_inner_smul_left, real_inner_smul_right, real_inner_comm (y - P 1)]; /-> ⊢ sp 1 1 3 (‖y - P 1‖ ^ 2) * ⟪u, v⟫ + 2 * (-3 * sp 1 1 2 (‖y - P 1‖ ^ 2)) * ⟪y - P 1, u⟫ * ⟪y - P 1, v⟫ = sp 1 1 3 (‖y - P 1‖ ^ 2) * ⟪u, v⟫ + 2 * (-3 * sp 1 1 2 (‖y - P 1‖ ^ 2)) * ⟪y - P 1, v⟫ * ⟪y - P 1, u⟫ -/ ring
  --> s : ℕ;  hs : s < 6  ⊢ fld (P s) = 0
  · by_cases h : s = 1; /-> h : s = 1 -/ · simp [fld, h]
    --> h : ¬s = 1
    simp [fld, sp_far F (far_nuc hs h) _ _ 3]
  --> ⊢ Ex (fun t y => (ContinuousLinearMap.id ℝ Space + t • fS y).det) (fun x => 1) (fun y => fdv (‖y - P 1‖ ^ 2)) fun x => 1
  have lin {f : Space → ℝ} {M : NNReal} (h : ∀ y, |f y| ≤ M) : Ex (fun t y => 1 + t * f y) (fun _ => 1) f fun _ => 1 :=
    ⟨1 + M, by positivity, .of_forall fun t y => by simp; /-> f : Space → ℝ;  M : NNReal;  h : ∀ (y : Space), |f y| ≤ ↑M;  t : ℝ;  y : Space  ⊢ |f y| ≤ 1 + ↑M ∧ 0 ≤ t ^ 2 * (1 + ↑M) -/ exact ⟨by linarith [h y], by positivity⟩⟩
  --> lin : ∀ {f : Space → ℝ} {M : NNReal}, (∀ (y : Space), |f y| ≤ ↑M) → Ex (fun t y => 1 + t * f y) (fun x => 1) f fun x => 1
  have l1 := lin fun y => hA ‖y - P 1‖
  --> l1 : Ex (fun t y => 1 + t * sp 1 1 3 (‖y - P 1‖ ^ 2)) (fun x => 1) (fun y => sp 1 1 3 (‖y - P 1‖ ^ 2)) fun x => 1
  convert l1.mul (l1.mul (lin (M := A + B) fun y => (abs_add_le _ _).trans (add_le_add (hA ‖y - P 1‖) (hB ‖y - P 1‖)))) using 1
  --> ⊢ … = fun t x => (1 + t * sp 1 1 3 (‖x - P 1‖ ^ 2)) * ((1 + t * sp 1 1 3 (‖x - P 1‖ ^ 2)) * (1 + t * (sp 1 1 3 (‖x - P 1‖ ^ 2) + 2 * (-3 * sp 1 1 2 (‖x - P 1‖ ^ 2)) * ‖x - P 1‖ ^ 2)))
  · funext t y
    --> t : ℝ;  y : Space
    --> ⊢ … = (1 + t * sp 1 1 3 (‖y - P 1‖ ^ 2)) * ((1 + t * sp 1 1 3 (‖y - P 1‖ ^ 2)) * (1 + t * (sp 1 1 3 (‖y - P 1‖ ^ 2) + 2 * (-3 * sp 1 1 2 (‖y - P 1‖ ^ 2)) * ‖y - P 1‖ ^ 2)))
    rw [ContinuousLinearMap.det, ← LinearMap.det_toMatrix (EuclideanSpace.basisFun (Fin 3) ℝ).toBasis, Matrix.det_fin_three]
    simp only [LinearMap.toMatrix_apply, ContinuousLinearMap.coe_coe, ContinuousLinearMap.add_apply, ContinuousLinearMap.smul_apply, fS_apply, inner3]
    generalize sp 1 1 3 _ = u; generalize sp 1 1 2 _ = v; generalize y - P 1 = z
    --> u v : ℝ;  z : Space  ⊢ (long)
    simp [Sphere.norm_sq]; ring
  --> ⊢ (fun y => fdv (‖y - P 1‖ ^ 2)) = fun x => sp 1 1 3 (‖x - P 1‖ ^ 2) * 1 + (sp 1 1 3 (‖x - P 1‖ ^ 2) * 1 + (sp 1 1 3 (‖x - P 1‖ ^ 2) + 2 * (-3 * sp 1 1 2 (‖x - P 1‖ ^ 2)) * ‖x - P 1‖ ^ 2))
  · funext y; unfold fdv; /-> y : Space  ⊢ 3 * sp 1 1 3 (‖y - P 1‖ ^ 2) - 6 * (sp 1 1 2 (‖y - P 1‖ ^ 2) * ‖y - P 1‖ ^ 2) = sp 1 1 3 (‖y - P 1‖ ^ 2) * 1 + (sp 1 1 3 (‖y - P 1‖ ^ 2) * 1 + (sp 1 1 3 (‖y - P 1‖ ^ 2) + 2 * (-3 * sp 1 1 2 (‖y - P 1‖ ^ 2)) * ‖y - P 1‖ ^ 2)) -/ ring
theorem mult_li (ha : 0 < a) (hη : 0 < η) : ∀ᶠ ψ in nearGround (Mol N),
    NN (fun x => (∑ i, -(fdv (‖x i - P 1‖ ^ 2) + fw a (‖x i - P 1‖ ^ 2))) * den ψ x + ∑ i, ψ x * (2 * -fq' a (‖x i - P 1‖ ^ 2) * ⟪x i - P 1, grOf i ψ x⟫) / 2) (-η) := by
  have h0 : (0:ℝ) < 0.003 := by norm_num
  have d (r : ℝ) : HasDerivAt (fun t => -(fdv t + fw a t)) (-fq' a (r ^ 2)) (r ^ 2) :=
    ((((d_sp3 1 1 _).const_mul 3).fun_sub (((d_sp2 1 1 _).fun_mul (hasDerivAt_id' _)).const_mul 6)).fun_add
      ((d_sp3 1 0 _).fun_add (((d_ir ha (sq_nonneg r)).fun_sub (d_ir h0 (sq_nonneg r))).div_const π))).fun_neg.congr_deriv (by unfold fq' dq; /-> r : ℝ  ⊢ -(3 * (-3 * sp 1 1 2 (r ^ 2)) - 6 * (-2 * sp 1 1 1 (r ^ 2) * r ^ 2 + sp 1 1 2 (r ^ 2) * 1) + (-3 * sp 1 0 2 (r ^ 2) + (-ir a (r ^ 2) ^ 3 / 2 - -ir 3e-3 (r ^ 2) ^ 3 / 2) / π)) = -(12 * (r ^ 2 * sp 1 1 1 (r ^ 2)) - 15 * sp 1 1 2 (r ^ 2) - 3 * sp 1 0 2 (r ^ 2) - (ir a (r ^ 2) ^ 3 - ir 3e-3 (r ^ 2) ^ 3) / (2 * π)) -/ ring)
  obtain ⟨A, hA⟩ := bdd (f := fun r => fdv (r ^ 2) + sp 1 0 3 (r ^ 2)) (by unfold fdv; fun_prop) fun r h => by simp [fdv, sp_far F h _ _ 3, sp_far F h _ _ 2]
  --> A : NNReal;  hA : ∀ (r : ℝ), |fdv (r ^ 2) + sp 1 0 3 (r ^ 2)| ≤ ↑A
  obtain ⟨B, hB⟩ := bdd (f := fun r => dq 1 (r ^ 2) * r) (by unfold dq; fun_prop) fun r h => by simp [dq, sp_far F h _ _ 1, sp_far F h _ _ 2]
  --> B : NNReal;  hB : ∀ (r : ℝ), |dq 1 (r ^ 2) * r| ≤ ↑B
  have := mult_var (N := N) (q := fun y => -(fdv (‖y - P 1‖ ^ 2) + fw a (‖y - P 1‖ ^ 2))) (fun y => (radial_d (d _)).differentiableAt)
    (M := max (A + (a⁻¹ + 0.003⁻¹) / |π|) (2 * (B + (a⁻¹ ^ 2 + 0.003⁻¹ ^ 2) / |2 * π|))) (fun y => le_max_of_le_left ?_) (fun k y => le_max_of_le_right ?_) hη
  · have e (y) : gr (fun y => -(fdv (‖y - P 1‖ ^ 2) + fw a (‖y - P 1‖ ^ 2))) y = (2 * -fq' a (‖y - P 1‖ ^ 2)) • (y - P 1) := by
      ext k; /-> k : Fin 3  ⊢ (gr … y).ofLp k = ((2 * -fq' a (‖y - P 1‖ ^ 2)) • (y - P 1)).ofLp k -/ exact radial_pd (d _) k
    simpa only [e, real_inner_smul_left, NN] using this
  --> y : Space  ⊢ |(-(fdv (‖y - P 1‖ ^ 2) + fw a (‖y - P 1‖ ^ 2)))| ≤ ↑A + (a⁻¹ + 3e-3⁻¹) / |π|
  · rw [abs_neg, fw, ← add_assoc]
    --> ⊢ |fdv (‖y - P 1‖ ^ 2) + sp 1 0 3 (‖y - P 1‖ ^ 2) + (ir a (‖y - P 1‖ ^ 2) - ir 3e-3 (‖y - P 1‖ ^ 2)) / π| ≤ ↑A + (a⁻¹ + 3e-3⁻¹) / |π|
    grw [abs_add_le, hA, abs_div, abs_sub, abs_of_pos (ir_pos ha _), abs_of_pos (ir_pos h0 _), (ir_le ha _).1, (ir_le h0 _).1]
  --> k : Fin 3;  y : Space
  --> ⊢ |pd (unit k) (fun y => -(fdv (‖y - P 1‖ ^ 2) + fw a (‖y - P 1‖ ^ 2))) y| ≤ 2 * (↑B + (a⁻¹ ^ 2 + 3e-3⁻¹ ^ 2) / |2 * π|)
  · rw [radial_pd (d _), abs_mul, abs_mul, abs_two, abs_neg, mul_assoc]; gcongr 2 * ?_
    --> ⊢ |fq' a (‖y - P 1‖ ^ 2)| * |y.ofLp k - (P 1).ofLp k| ≤ ↑B + (a⁻¹ ^ 2 + 3e-3⁻¹ ^ 2) / |2 * π|
    have : |y k - P 1 k| ≤ |‖y - P 1‖| := (PiLp.norm_apply_le (y - P 1) k).trans (le_abs_self _)
    grw [this]; rw [← abs_mul, fq', sub_mul, div_mul_eq_mul_div, sub_mul]
    --> ⊢ |dq 1 (‖y - P 1‖ ^ 2) * ‖y - P 1‖ - (ir a (‖y - P 1‖ ^ 2) ^ 3 * ‖y - P 1‖ - ir 3e-3 (‖y - P 1‖ ^ 2) ^ 3 * ‖y - P 1‖) / (2 * π)| ≤ …
    have k {a : ℝ} (ha : 0 < a) : |ir a (‖y - P 1‖ ^ 2) ^ 3 * ‖y - P 1‖| ≤ a⁻¹ ^ 2 := by
      have := ir_pos ha ‖y - P 1‖
      --> this : 0 < ir a (‖y - P 1‖ ^ 2)
      rw [abs_of_nonneg (by positivity), pow_succ, mul_assoc]; /-> ⊢ ir a (‖y - P 1‖ ^ 2) ^ 2 * (ir a (‖y - P 1‖ ^ 2) * ‖y - P 1‖) ≤ a⁻¹ ^ 2 -/ grw [(ir_le ha _).2, mul_one, (ir_le ha _).1]
    grw [abs_sub, hB, abs_div, abs_sub, k ha, k h0]
end W
end
end

-- Module Leg
section
/-! Legendre polynomials are positive kernels on the sphere. -/
noncomputable section
namespace W
open QM Numerics Finset
open scoped RealInnerProductSpace
theorem pk_congr {X : Type*} {K L : X → X → ℝ} (h : PosKernel K) (e : ∀ x y, K x y = L x y) : PosKernel L := by
  rwa [← show K = L from funext fun x => funext (e x)]
theorem pk_leg {X : Type*} (u : X → Space) (hu : ∀ x, ‖u x‖ = 1) {l : ℕ} (hl : l < 7) : PosKernel fun x y => leg l ⟪u x, u y⟫ := by
  let z (x : X) := u x 2
  let p (x y : X) := u x 0 * u y 0 + u x 1 * u y 1
  have e (x y) : ⟪u x, u y⟫ = p x y + z x * z y := inner3 _ _
  have n (x) : 1 - z x ^ 2 = u x 0 ^ 2 + u x 1 ^ 2 := by have := Sphere.norm_sq (u x); rw [hu] at this; simp only [z]; /-> this : 1 ^ 2 = (u x).ofLp 0 ^ 2 + (u x).ofLp 1 ^ 2 + (u x).ofLp 2 ^ 2  ⊢ 1 - (u x).ofLp 2 ^ 2 = (u x).ofLp 0 ^ 2 + (u x).ofLp 1 ^ 2 -/ linarith
  have t0 : PosKernel fun x y : X => (1 : ℝ) :=
    pk_congr ((posKernel_rank_one fun x => 1).add (posKernel_rank_one fun x => 0)) fun x y => by (try simp only [n, p]) <;> ring
  have t1 : PosKernel fun x y : X => ((p x y) : ℝ) :=
    pk_congr ((posKernel_rank_one fun x => (u x 0)).add (posKernel_rank_one fun x => (u x 1))) fun x y => by (try simp only [n, p]) <;> ring
  have t2 : PosKernel fun x y : X => (2*(p x y)^2 - ((1 - z x ^ 2) * (1 - z y ^ 2)) : ℝ) :=
    pk_congr ((posKernel_rank_one fun x => (u x 0)^2 - (u x 1)^2).add (posKernel_rank_one fun x => 2*(u x 0)*(u x 1))) fun x y => by (try simp only [n, p]) <;> ring
  have t3 : PosKernel fun x y : X => (4*(p x y)^3 - 3*(p x y)*((1 - z x ^ 2) * (1 - z y ^ 2)) : ℝ) :=
    pk_congr ((posKernel_rank_one fun x => (u x 0)^3 - 3*(u x 0)*(u x 1)^2).add (posKernel_rank_one fun x => 3*(u x 0)^2*(u x 1) - (u x 1)^3)) fun x y => by (try simp only [n, p]) <;> ring
  have t4 : PosKernel fun x y : X => (8*(p x y)^4 - 8*(p x y)^2*((1 - z x ^ 2) * (1 - z y ^ 2)) + ((1 - z x ^ 2) * (1 - z y ^ 2))^2 : ℝ) :=
    pk_congr ((posKernel_rank_one fun x => (u x 0)^4 - 6*(u x 0)^2*(u x 1)^2 + (u x 1)^4).add (posKernel_rank_one fun x => 4*(u x 0)^3*(u x 1) - 4*(u x 0)*(u x 1)^3)) fun x y => by (try simp only [n, p]) <;> ring
  have t5 : PosKernel fun x y : X => (16*(p x y)^5 - 20*(p x y)^3*((1 - z x ^ 2) * (1 - z y ^ 2)) + 5*(p x y)*((1 - z x ^ 2) * (1 - z y ^ 2))^2 : ℝ) :=
    pk_congr ((posKernel_rank_one fun x => (u x 0)^5 - 10*(u x 0)^3*(u x 1)^2 + 5*(u x 0)*(u x 1)^4).add (posKernel_rank_one fun x => 5*(u x 0)^4*(u x 1) - 10*(u x 0)^2*(u x 1)^3 + (u x 1)^5)) fun x y => by (try simp only [n, p]) <;> ring
  have t6 : PosKernel fun x y : X => (32*(p x y)^6 - 48*(p x y)^4*((1 - z x ^ 2) * (1 - z y ^ 2)) + 18*(p x y)^2*((1 - z x ^ 2) * (1 - z y ^ 2))^2 - ((1 - z x ^ 2) * (1 - z y ^ 2))^3 : ℝ) :=
    pk_congr ((posKernel_rank_one fun x => (u x 0)^6 - 15*(u x 0)^4*(u x 1)^2 + 15*(u x 0)^2*(u x 1)^4 - (u x 1)^6).add (posKernel_rank_one fun x => 6*(u x 0)^5*(u x 1) - 20*(u x 0)^3*(u x 1)^3 + 6*(u x 0)*(u x 1)^5)) fun x y => by (try simp only [n, p]) <;> ring
  simp only [e]; clear_value z p
  --> ⊢ PosKernel fun x y => leg l (p x y + z x * z y)
  interval_cases l
  --> hl : 0 < 7  ⊢ PosKernel fun x y => leg 0 (p x y + z x * z y)
  · exact pk_congr (((posKernel_rank_one fun x => 1).mul t0).const_mul (show (0:ℝ) ≤ 1 by norm_num)) fun x y => by simp [leg, lc, sum_range_succ] <;> ring
  --> hl : 1 < 7  ⊢ PosKernel fun x y => leg 1 (p x y + z x * z y)
  · exact pk_congr ((((posKernel_rank_one fun x => (z x)).mul t0).const_mul (show (0:ℝ) ≤ 1 by norm_num)).add
      (((posKernel_rank_one fun x => 1).mul t1).const_mul (show (0:ℝ) ≤ 1 by norm_num))) fun x y => by simp [leg, lc, sum_range_succ] <;> ring
  --> hl : 2 < 7  ⊢ PosKernel fun x y => leg 2 (p x y + z x * z y)
  · exact pk_congr (((((posKernel_rank_one fun x => 3*(z x)^2/2 - 1/2).mul t0).const_mul (show (0:ℝ) ≤ 1 by norm_num)).add
      (((posKernel_rank_one fun x => 3*(z x)).mul t1).const_mul (show (0:ℝ) ≤ 1/3 by norm_num))).add
      (((posKernel_rank_one fun x => 3).mul t2).const_mul (show (0:ℝ) ≤ 1/12 by norm_num))) fun x y => by simp [leg, lc, sum_range_succ] <;> ring
  --> hl : 3 < 7  ⊢ PosKernel fun x y => leg 3 (p x y + z x * z y)
  · exact pk_congr ((((((posKernel_rank_one fun x => 5*(z x)^3/2 - 3*(z x)/2).mul t0).const_mul (show (0:ℝ) ≤ 1 by norm_num)).add
      (((posKernel_rank_one fun x => 15*(z x)^2/2 - 3/2).mul t1).const_mul (show (0:ℝ) ≤ 1/6 by norm_num))).add
      (((posKernel_rank_one fun x => 15*(z x)).mul t2).const_mul (show (0:ℝ) ≤ 1/60 by norm_num))).add
      (((posKernel_rank_one fun x => 15).mul t3).const_mul (show (0:ℝ) ≤ 1/360 by norm_num))) fun x y => by simp [leg, lc, sum_range_succ] <;> ring
  --> hl : 4 < 7  ⊢ PosKernel fun x y => leg 4 (p x y + z x * z y)
  · exact pk_congr (((((((posKernel_rank_one fun x => 35*(z x)^4/8 - 15*(z x)^2/4 + 3/8).mul t0).const_mul (show (0:ℝ) ≤ 1 by norm_num)).add
      (((posKernel_rank_one fun x => 35*(z x)^3/2 - 15*(z x)/2).mul t1).const_mul (show (0:ℝ) ≤ 1/10 by norm_num))).add
      (((posKernel_rank_one fun x => 105*(z x)^2/2 - 15/2).mul t2).const_mul (show (0:ℝ) ≤ 1/180 by norm_num))).add
      (((posKernel_rank_one fun x => 105*(z x)).mul t3).const_mul (show (0:ℝ) ≤ 1/2520 by norm_num))).add
      (((posKernel_rank_one fun x => 105).mul t4).const_mul (show (0:ℝ) ≤ 1/20160 by norm_num))) fun x y => by simp [leg, lc, sum_range_succ] <;> ring
  --> hl : 5 < 7  ⊢ PosKernel fun x y => leg 5 (p x y + z x * z y)
  · exact pk_congr ((((((((posKernel_rank_one fun x => 63*(z x)^5/8 - 35*(z x)^3/4 + 15*(z x)/8).mul t0).const_mul (show (0:ℝ) ≤ 1 by norm_num)).add
      (((posKernel_rank_one fun x => 315*(z x)^4/8 - 105*(z x)^2/4 + 15/8).mul t1).const_mul (show (0:ℝ) ≤ 1/15 by norm_num))).add
      (((posKernel_rank_one fun x => 315*(z x)^3/2 - 105*(z x)/2).mul t2).const_mul (show (0:ℝ) ≤ 1/420 by norm_num))).add
      (((posKernel_rank_one fun x => 945*(z x)^2/2 - 105/2).mul t3).const_mul (show (0:ℝ) ≤ 1/10080 by norm_num))).add
      (((posKernel_rank_one fun x => 945*(z x)).mul t4).const_mul (show (0:ℝ) ≤ 1/181440 by norm_num))).add
      (((posKernel_rank_one fun x => 945).mul t5).const_mul (show (0:ℝ) ≤ 1/1814400 by norm_num))) fun x y => by simp [leg, lc, sum_range_succ] <;> ring
  --> hl : 6 < 7  ⊢ PosKernel fun x y => leg 6 (p x y + z x * z y)
  · exact pk_congr (((((((((posKernel_rank_one fun x => 231*(z x)^6/16 - 315*(z x)^4/16 + 105*(z x)^2/16 - 5/16).mul t0).const_mul (show (0:ℝ) ≤ 1 by norm_num)).add
      (((posKernel_rank_one fun x => 693*(z x)^5/8 - 315*(z x)^3/4 + 105*(z x)/8).mul t1).const_mul (show (0:ℝ) ≤ 1/21 by norm_num))).add
      (((posKernel_rank_one fun x => 3465*(z x)^4/8 - 945*(z x)^2/4 + 105/8).mul t2).const_mul (show (0:ℝ) ≤ 1/840 by norm_num))).add
      (((posKernel_rank_one fun x => 3465*(z x)^3/2 - 945*(z x)/2).mul t3).const_mul (show (0:ℝ) ≤ 1/30240 by norm_num))).add
      (((posKernel_rank_one fun x => 10395*(z x)^2/2 - 945/2).mul t4).const_mul (show (0:ℝ) ≤ 1/907200 by norm_num))).add
      (((posKernel_rank_one fun x => 10395*(z x)).mul t5).const_mul (show (0:ℝ) ≤ 1/19958400 by norm_num))).add
      (((posKernel_rank_one fun x => 10395).mul t6).const_mul (show (0:ℝ) ≤ 1/239500800 by norm_num))) fun x y => by simp [leg, lc, sum_range_succ] <;> ring
theorem leg_one {l : ℕ} (hl : l < 7) : leg l 1 = 1 := by interval_cases l <;> norm_num [leg, lc, sum_range_succ]
end W
end
end

-- Module Pair
def Pair.Facts : Prop :=
  (((0 : ℝ) < (Numerics.«a0»)) ∧ (∀ «w» : ℕ, «w» < (8 : ℕ) → (((Numerics.«wf» «w» (0 : ℕ)) = (0 : ℝ)) ∧ (((Numerics.«wf» «w» (Numerics.«nW» «w»)) = (1 : ℝ)) ∧ (((0 : ℕ) < (Numerics.«nW» «w»)) ∧ (∀ «k» : ℕ, «k» < (Numerics.«nW» «w») → (((0 : ℝ) ≤ (Numerics.«wf» «w» «k»)) ∧ … (the rest restates the numerics in Lean)
section
/-! The two-body interaction lies above a positive kernel. -/
noncomputable section
namespace W
open QM Numerics Finset Real
open scoped RealInnerProductSpace
variable {s i j k w : ℕ} {r t c : ℝ}
theorem wlow_le {a b A B d0 d d1 e0 e e1 S : ℝ} (ha : a * d ≤ A) (hb : b ≤ B) (h0 : 0 ≤ d0) (h1 : d0 ≤ d) (h2 : d ≤ d1) (k0 : 0 ≤ e0) (k1 : e0 ≤ e) (k2 : e ≤ e1)
    (S0 : 0 < S) (eS : S ^ 2 = d + e) (c : 0.000000000001 ≤ d0 ∨ 0 ≤ a ∧ 0 ≤ b) : wlow a b d0 d1 e0 e1 ≤ (A + B * e) / S ^ 3 := by
  have p : 0 < d + e := by rw [← eS]; /-> ⊢ 0 < S ^ 2 -/ positivity
  have dd := h0.trans h1; have ee := k0.trans k1; have d' := dd.trans h2; have e' := ee.trans k2
  --> dd : 0 ≤ d;  ee : 0 ≤ e;  d' : 0 ≤ d1;  e' : 0 ≤ e1
  have w0 : e0 / (d1 + e0) ≤ e / (d + e) := by
    rcases k0.eq_or_lt with rfl | k; /-> k0 : 0 ≤ 0;  k1 : 0 ≤ e  ⊢ 0 / (d1 + 0) ≤ e / (d + e) -/ · rw [zero_div]; /-> ⊢ 0 ≤ e / (d + e) -/ positivity
    --> k : 0 < e0
    rw [div_le_div_iff₀ (by positivity) p]; /-> ⊢ e0 * (d + e) ≤ e * (d1 + e0) -/ nlinarith
  have w1 : e / (d + e) ≤ e1 / (d0 + e1) := by
    rcases ee.eq_or_lt with rfl | k; /-> k1 : e0 ≤ 0;  k2 : 0 ≤ e1;  eS : S ^ 2 = d + 0;  p : 0 < d + 0;  ee : 0 ≤ 0;  w0 : e0 / (d1 + e0) ≤ 0 / (d + 0)  ⊢ 0 / (d + 0) ≤ e1 / (d0 + e1) -/ · rw [zero_div]; /-> ⊢ 0 ≤ e1 / (d0 + e1) -/ positivity
    --> k : 0 < e
    rw [div_le_div_iff₀ p (by linarith)]; /-> ⊢ e * (d0 + e1) ≤ e1 * (d + e) -/ nlinarith
  have n1 := mn_le (le_refl (b - a)) (by positivity) w0 w1
  --> n1 : mn (b - a) (e0 / (d1 + e0)) (e1 / (d0 + e1)) ≤ (b - a) * (e / (d + e))
  have n2 (h : 0 ≤ a ∧ 0 ≤ b) : 0 ≤ a + mn (b - a) (e0 / (d1 + e0)) (e1 / (d0 + e1)) := by
    have q {d e : ℝ} (hd : 0 ≤ d) (he : 0 ≤ e) : 0 ≤ a + (b - a) * (e / (d + e)) := by
      have : 0 ≤ e / (d + e) := by positivity
      have : e / (d + e) ≤ 1 := div_le_one_of_le₀ (by linarith) (by positivity)
      nlinarith [h.1, h.2]
    rw [mn, ← min_add_add_left]; /-> ⊢ 0 ≤ min (a + (b - a) * (e0 / (d1 + e0))) (a + (b - a) * (e1 / (d0 + e1))) -/ exact le_min (q d' k0) (q h0 e')
  simp only [wlow]
  --> ⊢ max (a + mn (b - a) (e0 / (d1 + e0)) (e1 / (d0 + e1))) 0 / √(d1 + e1) + min (a + mn (b - a) (e0 / (d1 + e0)) (e1 / (d0 + e1))) 0 / √(max (d0 + e0) 1e-12) ≤ (A + B * e) / S ^ 3
  generalize mn (b - a) (e0 / (d1 + e0)) (e1 / (d0 + e1)) = m at *
  --> m : ℝ;  n1 : m ≤ (b - a) * (e / (d + e));  n2 : 0 ≤ a ∧ 0 ≤ b → 0 ≤ a + m
  --> ⊢ max (a + m) 0 / √(d1 + e1) + min (a + m) 0 / √(max (d0 + e0) 1e-12) ≤ (A + B * e) / S ^ 3
  trans (a + m) / S
  --> ⊢ max (a + m) 0 / √(d1 + e1) + min (a + m) 0 / √(max (d0 + e0) 1e-12) ≤ (a + m) / S
  · rcases le_or_gt 0 (a + m) with h | h
    --> h : 0 ≤ a + m
    · rw [max_eq_left h, min_eq_right h, zero_div, add_zero]; gcongr; /-> ⊢ S ≤ √(d1 + e1) -/ exact le_sqrt_of_sq_le (by linarith)
    --> h : a + m < 0
    · rw [max_eq_right h.le, min_eq_left h.le, zero_div, zero_add, ← neg_le_neg_iff, ← neg_div, ← neg_div]
      --> ⊢ -(a + m) / S ≤ -(a + m) / √(max (d0 + e0) 1e-12)
      have := c.resolve_right fun k => (n2 k).not_gt h
      --> this : 1e-12 ≤ d0
      exact div_le_div_of_nonneg_left (by linarith) (by positivity) (sqrt_le_iff.2 ⟨S0.le, max_le (by linarith) (by linarith)⟩)
  --> ⊢ (a + m) / S ≤ (A + B * e) / S ^ 3
  · grw [n1, ← ha, ← hb]; rw [pow_succ, eS]; apply le_of_eq; field_simp; /-> ⊢ a * (d + e) + (b - a) * e = a * d + b * e -/ ring
def hyp (s : ℕ) (y z : Space) : ℝ := (sp s 0 3 (‖y‖ ^ 2) + sp s 0 3 (‖z‖ ^ 2)) / ‖y - z‖ + ⟪y - z, sp s 1 3 (‖y‖ ^ 2) • y - sp s 1 3 (‖z‖ ^ 2) • z⟫ / ‖y - z‖ ^ 3
def pairV (s : ℕ) (y z : Space) : ℝ := hyp s y z + lef s (idx s ‖y‖) (idx s ‖z‖) / ‖y - z‖ + 0.00001 -
  ∑ b ∈ range 4, KG s (idx s ‖y‖) (idx s ‖z‖) b * exp (-band b * ‖y - z‖ ^ 2) - ∑ l ∈ range 7, KL s (idx s ‖y‖) (idx s ‖z‖) l * leg l (⟪y, z⟫ / (‖y‖ * ‖z‖))
theorem leg_zero (c) : leg 0 c = 1 := by simp [leg, lc]
theorem hyp_symm (s y z) : hyp s y z = hyp s z y := by
  unfold hyp; /-> ⊢ (sp s 0 3 (‖y‖ ^ 2) + sp s 0 3 (‖z‖ ^ 2)) / ‖y - z‖ + ⟪y - z, sp s 1 3 (‖y‖ ^ 2) • y - sp s 1 3 (‖z‖ ^ 2) • z⟫ / ‖y - z‖ ^ 3 = (sp s 0 3 (‖z‖ ^ 2) + sp s 0 3 (‖y‖ ^ 2)) / ‖z - y‖ + ⟪z - y, sp s 1 3 (‖z‖ ^ 2) • z - sp s 1 3 (‖y‖ ^ 2) • y⟫ / ‖z - y‖ ^ 3 -/ rw [norm_sub_rev, ← inner_neg_neg, neg_sub, neg_sub, add_comm (sp _ _ _ _)]
theorem pairV_symm (s y z) : pairV s y z = pairV s z y := by
  have a (i j) : xx s i j = xx s j i := by unfold xx; /-> ⊢ (1 - 2 * isLi s) * (chi s i * chi s j) = (1 - 2 * isLi s) * (chi s j * chi s i) -/ ring
  have b (i j) : KG s i j = KG s j i := by funext b; /-> b : ℕ  ⊢ KG s i j b = KG s j i b -/ simp only [KG, a i j, mul_comm]
  have c (i j) : KL s i j = KL s j i := by funext b; /-> b : ℕ  ⊢ KL s i j b = KL s j i b -/ simp only [KL, mul_comm, add_comm]
  unfold pairV lef; rw [hyp_symm, a, b, c, norm_sub_rev, real_inner_comm, mul_comm ‖y‖]
section
variable (Q : Pair.Facts)
include Q
theorem band_pos (b) : 0 < band b := by have := Q.1.1; unfold band; /-> this : 0 < a0  ⊢ 0 < a0 * ↑(4 ^ b) -/ positivity
theorem th_ends (hw : w < 8) : th w 0 = 0 ∧ th w (nW w) = π := by have := Q.1.2 w hw; /-> this : wf w 0 = 0 ∧ wf w (nW w) = 1 ∧ 0 < nW w ∧ ∀ k < nW w, 0 ≤ wf w k ∧ wf w k < wf w (k + 1) ∧ wf w (k + 1) ≤ 1 -/ simp [th, this.1, this.2.1]
theorem th_cell (hw : w < 8) (hk : k < nW w) : 0 ≤ th w k ∧ th w k < th w (k + 1) ∧ th w (k + 1) ≤ π := by
  obtain ⟨a, b, c⟩ := (Q.1.2 w hw).2.2.2 k hk
  --> a : 0 ≤ wf w k;  b : wf w k < wf w (k + 1);  c : wf w (k + 1) ≤ 1
  unfold th; /-> ⊢ 0 ≤ π * wf w k ∧ π * wf w k < π * wf w (k + 1) ∧ π * wf w (k + 1) ≤ π -/ exact ⟨by positivity, by gcongr, mul_le_of_le_one_right pi_pos.le c⟩
theorem cos_cell (hw : w < 8) (hk : k < nW w) (a : th w k ≤ t) (b : t ≤ th w (k + 1)) : cs w (k + 1) ≤ cos t ∧ cos t ≤ cs w k := by
  obtain ⟨h0, -, h1⟩ := th_cell Q hw hk
  --> h0 : 0 ≤ th w k;  h1 : th w (k + 1) ≤ π
  exact ⟨cos_le_cos_of_nonneg_of_le_pi (h0.trans a) h1 b, cos_le_cos_of_nonneg_of_le_pi h0 (b.trans h1) a⟩
omit Q in
theorem bleg (l) (a : cs w (k + 1) ≤ c) (b : c ≤ cs w k) (K : ℝ) : |K * leg l c - K * legm w l k| ≤ |K| * lege w l k := by
  rw [← mul_sub, abs_mul]; gcongr
  --> ⊢ |leg l c - legm w l k| ≤ lege w l k
  have d (f : ℕ → ℝ) (p : ℕ → ℕ) (t : ℝ) : HasDerivAt (fun t => ∑ n ∈ range 7, f n * t ^ p n) (∑ n ∈ range 7, f n * p n * t ^ (p n - 1)) t :=
    .fun_sum fun n _ => ((hasDerivAt_pow _ t).const_mul _).congr_deriv (by ring)
  refine mvt (d (lc l) fun n => n) (fun x a b => babs (mvt (d _ _) (fun x a b => (abs_sum_le_sum_abs _ _).trans (sum_le_sum fun n _ => ?_)) a b)) a b
  --> a✝ : cs w (k + 1) ≤ x✝¹;  b✝ : x✝¹ ≤ cs w k;  x : ℝ;  a : cs w (k + 1) ≤ x;  b : x ≤ cs w k;  n : ℕ
  --> x✝ : n ∈ range 7  ⊢ |lc l n * ↑n * ↑(n - 1) * x ^ (n - 1 - 1)| ≤ |lc l n * ↑n * ↑(n - 1)|
  rw [abs_mul _ (_ ^ _), abs_pow]
  --> ⊢ |lc l n * ↑n * ↑(n - 1)| * |x| ^ (n - 1 - 1) ≤ |lc l n * ↑n * ↑(n - 1)|
  exact mul_le_of_le_one_right (abs_nonneg _) (pow_le_one₀ (abs_nonneg _) (abs_le.2 ⟨(neg_one_le_cos _).trans a, b.trans (cos_le_one _)⟩))
theorem s_cell (h : 0 < r) : ∃ m < nS + 1, (m < nS → r ≤ sg (m + 1)) ∧ sinv m ≤ 1 / r ∧ ∀ c b, c * exp (-band b * r ^ 2) ≤ sgau c b m := by
  obtain ⟨m, hm, a, b⟩ : ∃ m < nS + 1, sg m ≤ r ∧ (m < nS → r ≤ sg (m + 1)) :=
    ⟨Nat.findGreatest (sg · ≤ r) nS, Nat.lt_succ_of_le (Nat.findGreatest_le _), Nat.findGreatest_spec (P := (sg · ≤ r)) (Nat.zero_le _) (Q.2.2.1.1.le.trans h.le),
      fun k => le_of_not_ge (Nat.findGreatest_is_greatest (P := (sg · ≤ r)) (Nat.lt_succ_self _) k)⟩
  have s0 := Q.2.2.1.2 m hm
  --> s0 : 0 ≤ sg m
  refine ⟨m, hm, b, ?_, fun c n => le_mx le_rfl (exp_pos _).le ?_ ?_⟩
  --> ⊢ sinv m ≤ 1 / r
  · unfold sinv; split_ifs with k; /-> k : m < nS  ⊢ 1 / sg (m + 1) ≤ 1 / r -/ exacts [one_div_le_one_div_of_le h (b k), by positivity]
  --> c : ℝ;  n : ℕ  ⊢ (if m < nS then rexp (-band n * sg (m + 1) ^ 2) else 0) ≤ rexp (-band n * r ^ 2)
  · have := band_pos Q n
    --> this : 0 < band n
    split_ifs with k; /-> k : m < nS  ⊢ rexp (-band n * sg (m + 1) ^ 2) ≤ rexp (-band n * r ^ 2) -/ exacts [by simp only [neg_mul]; gcongr; exact b k, by positivity]
  --> c : ℝ;  n : ℕ  ⊢ rexp (-band n * r ^ 2) ≤ rexp (-band n * sg m ^ 2)
  · have := band_pos Q n
    --> this : 0 < band n
    simp only [neg_mul]; /-> ⊢ rexp (-(band n * r ^ 2)) ≤ rexp (-(band n * sg m ^ 2)) -/ gcongr
theorem ric_ang (hw : w < 8) (A0 : 0 < an s i / 13 + an s j / 13) (h : ric s i j w (nW w) 0 ≤ 0) :
    Ang (an s i / 13 + an s j / 13) fun c v => ∀ k < nW w, cs w (k + 1) ≤ c → c ≤ cs w k → pV s i j w k ≤ v := by
  intro u u' G du I hG
  --> u u' G : ℝ → ℝ;  du : ∀ (x : ℝ), HasDerivAt u (u' x) x;  I : IntegrableOn G (Set.Icc 0 π) volume
  --> hG : ∀ x ∈ Set.Ioo 0 π, ∃ v, (fun c v => ∀ k < nW w, cs w (k + 1) ≤ c → c ≤ cs w k → pV s i j w k ≤ v) (cos x) v ∧ sin x * ((an s i / 13 + an s j / 13) * u' x ^ 2 + v * u x ^ 2) ≤ G x
  --> ⊢ 0 ≤ ∫ (x : ℝ) in 0..π, G x
  obtain ⟨e0, e1⟩ := th_ends Q hw
  --> e0 : th w 0 = 0;  e1 : th w (nW w) = π
  suffices ∀ k ≤ nW w, ∀ q, (k = nW w → q = 0) → ric s i j w k q ≤ 0 → (if k = 0 then 0 else q) * u (th w k) ^ 2 ≤ ∫ x in 0..th w k, G x by
    --> this : ∀ k ≤ nW w, ∀ (q : ℝ), (k = nW w → q = 0) → ric s i j w k q ≤ 0 → (if k = 0 then 0 else q) * u (th w k) ^ 2 ≤ ∫ (x : ℝ) in 0..th w k, G x
    simpa [e1] using this _ le_rfl 0 (fun _ => rfl) h
  intro k; induction k with
  --> ⊢ 0 ≤ nW w → ∀ (q : ℝ), (0 = nW w → q = 0) → ric s i j w 0 q ≤ 0 → (if 0 = 0 then 0 else q) * u (th w 0) ^ 2 ≤ ∫ (x : ℝ) in 0..th w 0, G x
  | zero => simp [e0]
  | succ k ih =>
    --> k : ℕ
    --> ih : k ≤ nW w → ∀ (q : ℝ), (k = nW w → q = 0) → ric s i j w k q ≤ 0 → (if k = 0 then 0 else q) * u (th w k) ^ 2 ≤ ∫ (x : ℝ) in 0..th w k, G x
    --> ⊢ k + 1 ≤ nW w → ∀ (q : ℝ), (k + 1 = nW w → q = 0) → ric s i j w (k + 1) q ≤ 0 → (if k + 1 = 0 then 0 else q) * u (th w (k + 1)) ^ 2 ≤ ∫ (x : ℝ) in 0..th w (k + 1), G x
    intro hk q q0 h
    --> hk : k + 1 ≤ nW w;  q : ℝ;  q0 : k + 1 = nW w → q = 0;  h : ric s i j w (k + 1) q ≤ 0
    obtain ⟨t0, t1, t2⟩ := th_cell Q hw hk
    --> t0 : 0 ≤ th w k;  t1 : th w k < th w (k + 1);  t2 : th w (k + 1) ≤ π
    have w0 := Q.2.1 w hw k hk
    --> w0 : 0 < swt w k
    rw [ric] at h; simp only [Nat.add_one_ne_zero, if_false, Nat.add_sub_cancel] at h
    set R := res w k / (an s i / 13 + an s j / 13) with eR
    have R0 : 0 < R := div_pos (div_pos (sub_pos.2 t1) w0) A0
    have x1 := le_max_left (q - mn (pV s i j w k) (slo w k) (shi w k) * dth w k) (-0.03 / R)
    --> x1 : q - mn (pV s i j w k) (slo w k) (shi w k) * dth w k ≤ max (q - mn (pV s i j w k) (slo w k) (shi w k) * dth w k) (-3e-2 / R)
    generalize max (q - mn (pV s i j w k) (slo w k) (shi w k) * dth w k) (-0.03 / R) = x at h x1
    --> x : ℝ
    --> h : (if 1.5 * R * max |q| |x| < 0.224 then ric s i j w k (x + R * (max |q| |x| * (1 + 1.5 * R * max |q| |x|)) ^ 2) else 1) ≤ 0
    --> x1 : q - mn (pV s i j w k) (slo w k) (shi w k) * dth w k ≤ x
    have b1 := le_max_left |q| |x|; have b2 := abs_le.1 (le_max_right |q| |x|)
    --> b1 : |q| ≤ max |q| |x|;  b2 : -max |q| |x| ≤ x ∧ x ≤ max |q| |x|
    generalize max |q| |x| = b at h b1 b2
    --> b : ℝ
    --> h : (if 1.5 * R * b < 0.224 then ric s i j w k (x + R * (b * (1 + 1.5 * R * b)) ^ 2) else 1) ≤ 0
    --> b1 : |q| ≤ b;  b2 : -b ≤ x ∧ x ≤ b
    have b0 := (abs_nonneg _).trans b1
    --> b0 : 0 ≤ b
    split_ifs at h with sm
    swap; /-> sm : ¬1.5 * R * b < 0.224;  h : 1 ≤ 0 -/ · linarith
    --> sm : 1.5 * R * b < 0.224;  h : ric s i j w k (x + R * (b * (1 + 1.5 * R * b)) ^ 2) ≤ 0
    have f1 : b + R * (b * (1 + 1.5 * R * b)) ^ 2 ≤ b * (1 + 1.5 * R * b) := by
      trans b + R * (b * (1 + 0.224)) ^ 2; /-> ⊢ b + R * (b * (1 + 1.5 * R * b)) ^ 2 ≤ b + R * (b * (1 + 0.224)) ^ 2 -/ exacts [by gcongr, by linarith [mul_nonneg R0.le (sq_nonneg b)]]
    generalize b * (1 + 1.5 * R * b) = Φ at h f1
    --> Φ : ℝ;  h : ric s i j w k (x + R * Φ ^ 2) ≤ 0;  f1 : b + R * Φ ^ 2 ≤ Φ
    have f0 : 0 ≤ R * Φ ^ 2 := by positivity
    have ih := ih (by omega) _ (by omega) h
    --> ih : (if k = 0 then 0 else x + R * Φ ^ 2) * u (th w k) ^ 2 ≤ ∫ (x : ℝ) in 0..th w k, G x
    have II {a b : ℝ} (h0 : 0 ≤ a) (h1 : a ≤ b) (h2 : b ≤ π) := (intervalIntegrable_iff_integrableOn_Icc_of_le h1).2 (I.mono_set (Set.Icc_subset_Icc h0 h2))
    --> II : ∀ {a b : ℝ}, 0 ≤ a → a ≤ b → b ≤ π → IntervalIntegrable G volume a b
    rw [← intervalIntegral.integral_add_adjacent_intervals (II le_rfl t0 (by linarith)) (II t0 t1.le t2), if_neg (by omega)]
    --> ⊢ q * u (th w (k + 1)) ^ 2 ≤ (∫ (x : ℝ) in 0..th w k, G x) + ∫ (x : ℝ) in th w k..th w (k + 1), G x
    refine le_trans (le_of_eq (by ring)) (add_le_add ih (ang_cell (V := mn (pV s i j w k) (slo w k) (shi w k)) (Φ := Φ) (q := q) (p := if k = 0 then 0 else x + R * Φ ^ 2) du (I.mono_set (Set.Icc_subset_Icc t0 t2)) t0 t1 t2 A0 w0 ?_ (by linarith) ?_ ?_ ?_ ?_))
    --> ⊢ |if k = 0 then 0 else x + R * Φ ^ 2| ≤ Φ
    · rw [abs_le]; /-> ⊢ (-Φ ≤ if k = 0 then 0 else x + R * Φ ^ 2) ∧ (if k = 0 then 0 else x + R * Φ ^ 2) ≤ Φ -/ split_ifs <;> constructor <;> linarith
    --> ⊢ (if k = 0 then 0 else x + R * Φ ^ 2) = 0 ∨ swt w k ≤ sin (th w k)
    · by_cases k0 : k = 0; /-> k0 : k = 0 -/ exacts [.inl (if_pos k0), .inr ((min_le_left _ _).trans (if_neg k0).le)]
    --> ⊢ q = 0 ∨ swt w k ≤ sin (th w (k + 1))
    · by_cases k0 : k + 1 = nW w; /-> k0 : k + 1 = nW w -/ exacts [.inl (q0 k0), .inr ((min_le_right _ _).trans (if_neg k0).le)]
    --> ⊢ q - mn (pV s i j w k) (slo w k) (shi w k) * (th w (k + 1) - th w k) + (th w (k + 1) - th w k) / swt w k / (an s i / 13 + an s j / 13) * Φ ^ 2 ≤ if k = 0 then 0 else x + R * Φ ^ 2
    · refine le_trans (add_le_add x1 (le_refl (R * Φ ^ 2))) ?_
      --> ⊢ x + R * Φ ^ 2 ≤ if k = 0 then 0 else x + R * Φ ^ 2
      split_ifs with k0; /-> k0 : k = 0  ⊢ x + R * Φ ^ 2 ≤ 0 -/ exacts [by rw [ric] at h; simpa only [if_pos k0] using h, le_rfl]
    --> ⊢ ∀ x ∈ Set.Ioo (th w k) (th w (k + 1)), (an s i / 13 + an s j / 13) * sin x * u' x ^ 2 + mn (pV s i j w k) (slo w k) (shi w k) * u x ^ 2 ≤ G x
    · intro x ⟨a, b⟩
      --> x1 : q - mn (pV s i j w k) (slo w k) (shi w k) * dth w k ≤ x✝;  b1 : |q| ≤ b✝
      --> b2 : -b✝ ≤ x✝ ∧ x✝ ≤ b✝;  b0 : 0 ≤ b✝;  sm : 1.5 * R * b✝ < 0.224
      --> h : ric s i j w k (x✝ + R * Φ ^ 2) ≤ 0;  f1 : b✝ + R * Φ ^ 2 ≤ Φ
      --> ih : (if k = 0 then 0 else x✝ + R * Φ ^ 2) * u (th w k) ^ 2 ≤ ∫ (x : ℝ) in 0..th w k, G x
      --> a : th w k < x;  b : x < th w (k + 1)
      have m : x ∈ Set.Ioo 0 π := ⟨by linarith, by linarith⟩
      obtain ⟨v, ok, le⟩ := hG x m
      --> v : ℝ;  ok : ∀ k < nW w, cs w (k + 1) ≤ cos x → cos x ≤ cs w k → pV s i j w k ≤ v
      --> le : sin x * ((an s i / 13 + an s j / 13) * u' x ^ 2 + v * u x ^ 2) ≤ G x
      have cc := cos_cell Q hw hk a.le b.le
      --> cc : cs w (k + 1) ≤ cos x ∧ cos x ≤ cs w k
      have := mn_le (l := slo w k) (h := shi w k) (ok k hk cc.1 cc.2) (sin_pos_of_mem_Ioo m).le
        (max_le (sin_pos_of_mem_Ioo m).le (strictConcaveOn_sin_Icc.concaveOn.min_le_of_mem_Icc ⟨t0, by linarith⟩ ⟨by linarith, t2⟩ ⟨a.le, b.le⟩))
        (sub_le_iff_le_add'.1 (abs_le.1 (mvt hasDerivAt_sin (fun x a b => abs_le_max_abs_abs (cos_cell Q hw hk a b).1 (cos_cell Q hw hk a b).2) a.le b.le)).2)
      --> this : mn (pV s i j w k) (slo w k) (shi w k) ≤ v * sin x
      linarith [mul_le_mul_of_nonneg_right this (sq_nonneg (u x))]
end
variable (F : Fun.Facts) (S : Site.Facts) (Q : Pair.Facts) (hs : s < 2)
include F hs
theorem bsp (w) (hi : i < nC s) (a : rc s i ≤ r) (b : r ≤ rc s (i + 1)) : |sp s w 3 (r ^ 2) - spm s w i| ≤ spe s w i := by
  have h := rc_nonneg F (s := s) (i := i) (by omega) (by omega)
  --> h : 0 ≤ rc s i
  exact b3 s w (pow_le_pow_left₀ h a 2) (pow_le_pow_left₀ (h.trans a) b 2)
theorem g_inc (hi : i < nC s) (a : rc s i ≤ r) (m : r ≤ t) (b : t ≤ rc s (i + 1)) : gD s i * (t - r) ≤ sp s 1 3 (t ^ 2) * t - sp s 1 3 (r ^ 2) * r := by
  have h := rc_nonneg F (s := s) (i := i) (by omega) (by omega)
  --> h : 0 ≤ rc s i
  have d (r : ℝ) : HasDerivAt (fun r => sp s 1 3 (r ^ 2) * r) (sp s 1 3 (r ^ 2) - 6 * (sp s 1 2 (r ^ 2) * r ^ 2)) r :=
    (((d_sp3 s 1 _).comp r (hasDerivAt_pow 2 r)).fun_mul (hasDerivAt_id' r)).congr_deriv (by simp; /-> a : rc s i ≤ r✝;  m : r✝ ≤ t  ⊢ -(3 * sp s 1 2 (r ^ 2) * (2 * r) * r) + sp s 1 3 (r ^ 2) = sp s 1 3 (r ^ 2) - 6 * (sp s 1 2 (r ^ 2) * r ^ 2) -/ ring)
  refine (convex_Icc (rc s i) (rc s (i + 1))).mul_sub_le_image_sub_of_le_deriv (fun x _ => (d x).continuousAt.continuousWithinAt)
    (fun x _ => (d x).differentiableAt.differentiableWithinAt) (fun x hx => ?_) r ⟨a, m.trans b⟩ t ⟨a.trans m, b⟩ m
  --> x : ℝ;  hx : x ∈ interior (Set.Icc (rc s i) (rc s (i + 1)))
  --> ⊢ gD s i ≤ deriv (fun r => sp s 1 3 (r ^ 2) * r) x
  obtain ⟨a, b⟩ := interior_subset hx
  --> a : rc s i ≤ x;  b : x ≤ rc s (i + 1)
  have t0 := pow_le_pow_left₀ h a 2; have t1 := pow_le_pow_left₀ (h.trans a) b 2
  --> t0 : rc s i ^ 2 ≤ x ^ 2;  t1 : x ^ 2 ≤ rc s (i + 1) ^ 2
  rw [(d x).deriv]; simp only [gD, spl]
  --> ⊢ spm s 1 i - spe s 1 i - 6 * mx (sp s 1 2 ((rc s i ^ 2 + rc s (i + 1) ^ 2) / 2) + se2 s 1 (rc s i ^ 2) (rc s (i + 1) ^ 2)) (rc s i ^ 2) (rc s (i + 1) ^ 2) ≤ sp s 1 3 (x ^ 2) - 6 * (sp s 1 2 (x ^ 2) * x ^ 2)
  linarith [(abs_le.1 (bsp F hs 1 hi a b)).1, le_mx (sub_le_iff_le_add'.1 (abs_le.1 (b2 s 1 t0 t1)).2) (sq_nonneg x) t0 t1]
theorem g_slope (ij : i ≤ j) (hj : j < nC s) (a : rc s i ≤ r) (b : r ≤ rc s (i + 1)) (a' : rc s j ≤ t) (b' : t ≤ rc s (j + 1)) (m : r ≤ t) :
    gsl s i j * (t - r) ≤ sp s 1 3 (t ^ 2) * t - sp s 1 3 (r ^ 2) * r := by
  have h1 := g_inc F hs (ij.trans_lt hj) a b le_rfl
  --> h1 : gD s i * (rc s (i + 1) - r) ≤ sp s 1 3 (rc s (i + 1) ^ 2) * rc s (i + 1) - sp s 1 3 (r ^ 2) * r
  have h2 := g_inc F hs hj le_rfl a' b'
  --> h2 : gD s j * (t - rc s j) ≤ sp s 1 3 (t ^ 2) * t - sp s 1 3 (rc s j ^ 2) * rc s j
  simp only [gsl]; split_ifs with h
  --> h : j ≤ i + 1  ⊢ min (gD s i) (gD s j) * (t - r) ≤ sp s 1 3 (t ^ 2) * t - sp s 1 3 (r ^ 2) * r
  · obtain rfl | rfl : j = i ∨ j = i + 1 := by omega
    --> ⊢ min (gD s j) (gD s j) * (t - r) ≤ sp s 1 3 (t ^ 2) * t - sp s 1 3 (r ^ 2) * r
    · rw [min_self]; /-> ⊢ gD s j * (t - r) ≤ sp s 1 3 (t ^ 2) * t - sp s 1 3 (r ^ 2) * r -/ exact g_inc F hs hj a m b'
    --> ⊢ min (gD s i) (gD s (i + 1)) * (t - r) ≤ sp s 1 3 (t ^ 2) * t - sp s 1 3 (r ^ 2) * r
    · nlinarith [min_le_left (gD s i) (gD s (i + 1)), min_le_right (gD s i) (gD s (i + 1))]
  --> h : ¬j ≤ i + 1
  --> ⊢ ((gN s j - gN s (i + 1)) / (rc s j - rc s (i + 1)) - (max 0 ((gN s j - gN s (i + 1)) / (rc s j - rc s (i + 1)) - gD s i) * (rc s (i + 1) - rc s i) + max 0 ((gN s j - gN s (i + 1)) / (rc s j - rc s (i + 1)) - gD s j) * (rc s (j + 1) - rc s j)) / (rc s j - rc s (i + 1))) * (t - r) ≤ …
  have d0 : 0 < rc s j - rc s (i + 1) := sub_pos.2 ((rc_lt F (by omega) (by omega)).trans_le (rc_mono F (by omega) (by omega) (by omega)))
  have e := div_mul_cancel₀ (gN s j - gN s (i + 1)) d0.ne'
  --> e : (gN s j - gN s (i + 1)) / (rc s j - rc s (i + 1)) * (rc s j - rc s (i + 1)) = gN s j - gN s (i + 1)
  generalize (gN s j - gN s (i + 1)) / (rc s j - rc s (i + 1)) = M at *
  --> M : ℝ;  e : M * (rc s j - rc s (i + 1)) = gN s j - gN s (i + 1)
  --> ⊢ (M - (max 0 (M - gD s i) * (rc s (i + 1) - rc s i) + max 0 (M - gD s j) * (rc s (j + 1) - rc s j)) / (rc s j - rc s (i + 1))) * (t - r) ≤ …
  have k1 := mul_le_mul (le_max_right 0 (M - gD s i)) (sub_le_sub_left a (rc s (i + 1))) (sub_nonneg.2 b) (le_max_left _ _)
  --> k1 : (M - gD s i) * (rc s (i + 1) - r) ≤ max 0 (M - gD s i) * (rc s (i + 1) - rc s i)
  have k2 := mul_le_mul (le_max_right 0 (M - gD s j)) (sub_le_sub_right b' (rc s j)) (sub_nonneg.2 a') (le_max_left _ _)
  --> k2 : (M - gD s j) * (t - rc s j) ≤ max 0 (M - gD s j) * (rc s (j + 1) - rc s j)
  have := sub_nonneg.2 (a.trans b); have := sub_nonneg.2 (a'.trans b')
  --> this✝ : 0 ≤ rc s (i + 1) - rc s i;  this : 0 ≤ rc s (j + 1) - rc s j
  set X := max 0 (M - gD s i) * (rc s (i + 1) - rc s i) + max 0 (M - gD s j) * (rc s (j + 1) - rc s j) with eX
  --> ⊢ (M - X / (rc s j - rc s (i + 1))) * (t - r) ≤ sp s 1 3 (t ^ 2) * t - sp s 1 3 (r ^ 2) * r
  have k3 := mul_le_mul_of_nonneg_left (sub_le_sub a' b) (show 0 ≤ X / (rc s j - rc s (i + 1)) by positivity)
  --> k3 : X / (rc s j - rc s (i + 1)) * (rc s j - rc s (i + 1)) ≤ X / (rc s j - rc s (i + 1)) * (t - r)
  rw [div_mul_cancel₀ _ d0.ne'] at k3; unfold gN at e; /-> e : M * (rc s j - rc s (i + 1)) = sp s 1 3 (rc s j ^ 2) * rc s j - sp s 1 3 (rc s (i + 1) ^ 2) * rc s (i + 1);  k3 : X ≤ X / (rc s j - rc s (i + 1)) * (t - r) -/ linarith
include Q
theorem pair_cell {y z : Space} (y0 : 0 < ‖y‖) (m : ‖y‖ ≤ ‖z‖) (ne : y ≠ z) (hj : idx s ‖z‖ < nC s) (ij : idx s ‖y‖ ≤ idx s ‖z‖)
    (c0 : cs w (k + 1) ≤ ⟪y, z⟫ / (‖y‖ * ‖z‖)) (c1 : ⟪y, z⟫ / (‖y‖ * ‖z‖) ≤ cs w k) : pV s (idx s ‖y‖) (idx s ‖z‖) w k ≤ pairV s y z := by
  have s6 : s < 6 := by omega
  have z0 := y0.trans_le m
  --> z0 : 0 < ‖z‖
  have a := (idx_lo F s6 y0).le; have a' := (idx_lo F s6 z0).le
  --> a : rc s (idx s ‖y‖) ≤ ‖y‖;  a' : rc s (idx s ‖z‖) ≤ ‖z‖
  have hi := ij.trans_lt hj
  --> hi : idx s ‖y‖ < nC s
  have b := idx_hi hi; have b' := idx_hi hj
  --> b : ‖y‖ ≤ rc s (idx s ‖y‖ + 1);  b' : ‖z‖ ≤ rc s (idx s ‖z‖ + 1)
  have S0 : 0 < ‖y - z‖ := norm_pos_iff.2 (sub_ne_zero.2 ne)
  have ec := (div_mul_cancel₀ ⟪y, z⟫ (mul_pos y0 z0).ne').symm
  --> ec : ⟪y, z⟫ = ⟪y, z⟫ / (‖y‖ * ‖z‖) * (‖y‖ * ‖z‖)
  simp only [pV, pairV]
  generalize idx s ‖y‖ = i at *; generalize idx s ‖z‖ = j at *; generalize ⟪y, z⟫ / (‖y‖ * ‖z‖) = c at *
  --> i : ℕ;  a : rc s i ≤ ‖y‖;  hi : i < nC s;  b : ‖y‖ ≤ rc s (i + 1);  j : ℕ;  hj : j < nC s
  --> a' : rc s j ≤ ‖z‖;  b' : ‖z‖ ≤ rc s (j + 1);  ij : i ≤ j;  c : ℝ;  c0 : cs w (k + 1) ≤ c
  --> c1 : c ≤ cs w k;  ec : ⟪y, z⟫ = c * (‖y‖ * ‖z‖)  ⊢ (long)
  have eS : ‖y - z‖ ^ 2 = (‖z‖ - ‖y‖) ^ 2 + 2 * ‖y‖ * ‖z‖ * (1 - c) := by rw [norm_sub_sq_real, ec]; /-> ⊢ ‖y‖ ^ 2 - 2 * (c * (‖y‖ * ‖z‖)) + ‖z‖ ^ 2 = (‖z‖ - ‖y‖) ^ 2 + 2 * ‖y‖ * ‖z‖ * (1 - c) -/ ring
  have n1 := rc_nonneg F s6 (i := i) (by omega); have n2 := rc_nonneg F s6 (i := j) (by omega)
  --> n1 : 0 ≤ rc s i;  n2 : 0 ≤ rc s j  ⊢ (long)
  have n3 : 0 ≤ 1 - cs w k := sub_nonneg.2 (cos_le_one _)
  have n4 : 0 ≤ 1 - c := by linarith
  have n5 := y0.trans_le b; have n6 := z0.trans_le b'
  --> n5 : 0 < rc s (i + 1);  n6 : 0 < rc s (j + 1)  ⊢ (long)
  have d0 : dlo s i j ^ 2 ≤ (‖z‖ - ‖y‖) ^ 2 := pow_le_pow_left₀ (le_max_left _ _) (max_le (by linarith) (by linarith)) 2
  have d1 : (‖z‖ - ‖y‖) ^ 2 ≤ (rc s (j + 1) - rc s i) ^ 2 := pow_le_pow_left₀ (by linarith) (by linarith) 2
  have e0 : 2 * rc s i * rc s j * (1 - cs w k) ≤ 2 * ‖y‖ * ‖z‖ * (1 - c) := by gcongr
  have e1 : 2 * ‖y‖ * ‖z‖ * (1 - c) ≤ 2 * rc s (i + 1) * rc s (j + 1) * (1 - cs w (k + 1)) := by gcongr
  have f1 := (abs_le.1 (bsp F hs 0 hi a b)).1; have f2 := (abs_le.1 (bsp F hs 0 hj a' b')).1
  --> f1 : -spe s 0 i ≤ sp s 0 3 (‖y‖ ^ 2) - spm s 0 i;  f2 : -spe s 0 j ≤ sp s 0 3 (‖z‖ ^ 2) - spm s 0 j
  --> ⊢ (long)
  have g1 := (abs_le.1 (bsp F hs 1 hi a b)).1; have g2 := (abs_le.1 (bsp F hs 1 hj a' b')).1
  --> g1 : -spe s 1 i ≤ sp s 1 3 (‖y‖ ^ 2) - spm s 1 i;  g2 : -spe s 1 j ≤ sp s 1 3 (‖z‖ ^ 2) - spm s 1 j
  --> ⊢ (long)
  refine sub_le_sub (sub_le_sub (add_le_add ?_ le_rfl) (sum_le_sum fun n _ => ?_)) (sum_le_sum fun l _ => ?_)
  --> ⊢ wlow (pal s i j) (pbe s i j) (dlo s i j ^ 2) ((rc s (j + 1) - rc s i) ^ 2) (2 * rc s i * rc s j * (1 - cs w k)) (2 * rc s (i + 1) * rc s (j + 1) * (1 - cs w (k + 1))) ≤ hyp s y z + lef s i j / ‖y - z‖
  · refine (wlow_le (A := (lef s i j + sp s 0 3 (‖y‖ ^ 2) + sp s 0 3 (‖z‖ ^ 2)) * (‖z‖ - ‖y‖) ^ 2 + (sp s 1 3 (‖z‖ ^ 2) * ‖z‖ - sp s 1 3 (‖y‖ ^ 2) * ‖y‖) * (‖z‖ - ‖y‖))
      (B := lef s i j + sp s 0 3 (‖y‖ ^ 2) + sp s 0 3 (‖z‖ ^ 2) + (sp s 1 3 (‖y‖ ^ 2) + sp s 1 3 (‖z‖ ^ 2)) / 2) ?_ ?_ (sq_nonneg _) d0 d1 (by positivity) e0 e1 S0 eS ((Q.2.2.2.2.1 s hs j hj).2 i (by omega)).1).trans_eq ?_
    --> ⊢ pal s i j * (‖z‖ - ‖y‖) ^ 2 ≤ (lef s i j + sp s 0 3 (‖y‖ ^ 2) + sp s 0 3 (‖z‖ ^ 2)) * (‖z‖ - ‖y‖) ^ 2 + (sp s 1 3 (‖z‖ ^ 2) * ‖z‖ - sp s 1 3 (‖y‖ ^ 2) * ‖y‖) * (‖z‖ - ‖y‖)
    · simp only [pal, spl]
      --> ⊢ (lef s i j + (spm s 0 i - spe s 0 i) + (spm s 0 j - spe s 0 j) + gsl s i j) * (‖z‖ - ‖y‖) ^ 2 ≤ …
      linear_combination mul_le_mul_of_nonneg_right (g_slope F hs ij hj a b a' b' m) (sub_nonneg.2 m) + (‖z‖ - ‖y‖) ^ 2 * (f1 + f2)
    --> ⊢ pbe s i j ≤ lef s i j + sp s 0 3 (‖y‖ ^ 2) + sp s 0 3 (‖z‖ ^ 2) + (sp s 1 3 (‖y‖ ^ 2) + sp s 1 3 (‖z‖ ^ 2)) / 2
    · simp only [pbe, spl]; /-> ⊢ lef s i j + (spm s 0 i - spe s 0 i) + (spm s 0 j - spe s 0 j) + (spm s 1 i - spe s 1 i + (spm s 1 j - spe s 1 j)) / 2 ≤ … -/ linarith
    --> ⊢ ((lef s i j + sp s 0 3 (‖y‖ ^ 2) + sp s 0 3 (‖z‖ ^ 2)) * (‖z‖ - ‖y‖) ^ 2 + (sp s 1 3 (‖z‖ ^ 2) * ‖z‖ - sp s 1 3 (‖y‖ ^ 2) * ‖y‖) * (‖z‖ - ‖y‖) + (lef s i j + sp s 0 3 (‖y‖ ^ 2) + sp s 0 3 (‖z‖ ^ 2) + (sp s 1 3 (‖y‖ ^ 2) + sp s 1 3 (‖z‖ ^ 2)) / 2) * (2 * ‖y‖ * ‖z‖ * (1 - c))) / ‖y - z‖ ^ 3 = hyp s y z + lef s i j / ‖y - z‖
    · simp only [hyp, inner_sub_left, inner_sub_right, real_inner_smul_right, real_inner_self_eq_norm_sq, real_inner_comm y z, ec]
      --> ⊢ … = (sp s 0 3 (‖y‖ ^ 2) + sp s 0 3 (‖z‖ ^ 2)) / ‖y - z‖ + (sp s 1 3 (‖y‖ ^ 2) * ‖y‖ ^ 2 - sp s 1 3 (‖y‖ ^ 2) * (c * (‖y‖ * ‖z‖)) - (sp s 1 3 (‖z‖ ^ 2) * (c * (‖y‖ * ‖z‖)) - sp s 1 3 (‖z‖ ^ 2) * ‖z‖ ^ 2)) / ‖y - z‖ ^ 3 + lef s i j / ‖y - z‖
      have dv (X : ℝ) : X / ‖y - z‖ = X * ‖y - z‖ ^ 2 / ‖y - z‖ ^ 3 := by field_simp
      rw [dv, dv, eS]; /-> ⊢ … = … * ((‖z‖ - ‖y‖) ^ 2 + 2 * ‖y‖ * ‖z‖ * (1 - c)) / ‖y - z‖ ^ 3 + … + lef s i j * ((‖z‖ - ‖y‖) ^ 2 + 2 * ‖y‖ * ‖z‖ * (1 - c)) / ‖y - z‖ ^ 3 -/ ring
  --> n : ℕ;  x✝ : n ∈ range 4
  --> ⊢ KG s i j n * rexp (-band n * ‖y - z‖ ^ 2) ≤ KG s i j n * rexp (-band n * if 0 < KG s i j n then dlo s i j ^ 2 + 2 * rc s i * rc s j * (1 - cs w k) else (rc s (j + 1) - rc s i) ^ 2 + 2 * rc s (i + 1) * rc s (j + 1) * (1 - cs w (k + 1)))
  · rw [eS]; have bp := (neg_neg_of_pos (band_pos Q n)).le
    --> bp : -band n ≤ 0  ⊢ KG s i j n * rexp (-band n * ((‖z‖ - ‖y‖) ^ 2 + 2 * ‖y‖ * ‖z‖ * (1 - c))) ≤ …
    split_ifs with h
    --> h : 0 < KG s i j n
    --> ⊢ … ≤ KG s i j n * rexp (-band n * (dlo s i j ^ 2 + 2 * rc s i * rc s j * (1 - cs w k)))
    · exact mul_le_mul_of_nonneg_left (exp_le_exp.2 (mul_le_mul_of_nonpos_left (add_le_add d0 e0) bp)) h.le
    --> h : ¬0 < KG s i j n  ⊢ … ≤ KG s i j n * rexp (-band n * ((rc s (j + 1) - rc s i) ^ 2 + …))
    · exact mul_le_mul_of_nonpos_left (exp_le_exp.2 (mul_le_mul_of_nonpos_left (add_le_add d1 e1) bp)) (not_lt.1 h)
  --> l : ℕ;  x✝ : l ∈ range 7
  --> ⊢ KL s i j l * leg l c ≤ KL s i j l * legb w l k (if 0 < KL s i j l then 1 else 0)
  · have e := (abs_le.1 (bleg l c0 c1 (KL s i j l))).2
    --> e : KL s i j l * leg l c - KL s i j l * legm w l k ≤ |KL s i j l| * lege w l k
    split_ifs with h
    --> h : 0 < KL s i j l  ⊢ KL s i j l * leg l c ≤ KL s i j l * legb w l k 1
    · rw [abs_of_pos h] at e; rw [legb, if_pos rfl]; /-> e : KL s i j l * leg l c - KL s i j l * legm w l k ≤ KL s i j l * lege w l k  ⊢ KL s i j l * leg l c ≤ KL s i j l * (legm w l k + lege w l k) -/ linear_combination e
    --> h : ¬0 < KL s i j l  ⊢ KL s i j l * leg l c ≤ KL s i j l * legb w l k 0
    · rw [abs_of_nonpos (not_lt.1 h)] at e; rw [legb, if_neg zero_ne_one]; /-> e : KL s i j l * leg l c - KL s i j l * legm w l k ≤ -KL s i j l * lege w l k  ⊢ KL s i j l * leg l c ≤ KL s i j l * (legm w l k - lege w l k) -/ linear_combination e
include S
theorem pair_tail {y z : Space} (y0 : 0 < ‖y‖) (m : ‖y‖ ≤ ‖z‖) (ne : y ≠ z) (hj : idx s ‖z‖ = nC s) : 0 ≤ pairV s y z := by
  have s6 : s < 6 := by omega
  have a := (idx_lo F s6 y0).le; have a' := (idx_lo F s6 (y0.trans_le m)).le
  --> a : rc s (idx s ‖y‖) ≤ ‖y‖;  a' : rc s (idx s ‖z‖) ≤ ‖z‖
  have S0 : 0 < ‖y - z‖ := norm_pos_iff.2 (sub_ne_zero.2 ne)
  have big := (F.2.2.1 s s6).2.1
  --> big : 14 ≤ rc s (nC s)
  have tri := norm_sub_norm_le z y; rw [norm_sub_rev] at tri
  --> tri : ‖z‖ - ‖y‖ ≤ ‖y - z‖
  obtain ⟨t0, kl, h⟩ := Q.2.2.2.1 s hs _ (idx_lt s ‖y‖)
  --> t0 : 0 ≤ tal s (idx s ‖y‖)
  --> kl : ∀ l < 7, l = 0 ∧ KL s (idx s ‖y‖) (nC s) l < 0 ∨ KL s (idx s ‖y‖) (nC s) l = 0
  --> h : ∀ m < nS + 1, m < nS ∧ sg (m + 1) < dlo s (idx s ‖y‖) (nC s) ∨ ∑ b ∈ range 4, sgau (KG s (idx s ‖y‖) (nC s) b) b m ≤ tal s (idx s ‖y‖) * sinv m + 1e-5
  obtain ⟨n, hn, up, iv, ga⟩ := s_cell Q S0
  --> n : ℕ;  hn : n < nS + 1;  up : n < nS → ‖y - z‖ ≤ sg (n + 1);  iv : sinv n ≤ 1 / ‖y - z‖
  --> ga : ∀ (c : ℝ) (b : ℕ), c * rexp (-band b * ‖y - z‖ ^ 2) ≤ sgau c b n
  rw [hj] at a'
  --> a' : rc s (nC s) ≤ ‖z‖
  have h := (h n hn).resolve_left fun ⟨p, q⟩ => q.not_ge (le_trans (max_le S0.le (by
    --> x✝ : n < nS ∧ sg (n + 1) < dlo s (idx s ‖y‖) (nC s);  p : n < nS
    --> q : sg (n + 1) < dlo s (idx s ‖y‖) (nC s)  ⊢ rc s (nC s) - rc s (idx s ‖y‖ + 1) ≤ ‖y - z‖
    rcases (idx_le s ‖y‖).eq_or_lt with e | e
    --> e : idx s ‖y‖ = nC s
    · rw [e]; /-> ⊢ rc s (nC s) - rc s (nC s + 1) ≤ ‖y - z‖ -/ linarith [rc_lt F s6 le_rfl]
    --> e : idx s ‖y‖ < nC s
    · linarith [idx_hi e])) (up p))
  --> h : ∑ b ∈ range 4, sgau (KG s (idx s ‖y‖) (nC s) b) b n ≤ tal s (idx s ‖y‖) * sinv n + 1e-5
  have f1 := f_nonneg F S s6 (norm_nonneg y); have f2 := f_nonneg F S s6 (norm_nonneg z)
  --> f1 : 0 ≤ sp s 0 3 (‖y‖ ^ 2);  f2 : 0 ≤ sp s 0 3 (‖z‖ ^ 2)
  have n1 := rc_nonneg F s6 (idx_lt s ‖y‖)
  --> n1 : 0 ≤ rc s (idx s ‖y‖).succ
  have g : |sp s 1 3 (‖y‖ ^ 2)| * ‖y‖ / ‖y - z‖ ≤ (|spm s 1 (idx s ‖y‖)| + |spe s 1 (idx s ‖y‖)|) * rc s (idx s ‖y‖ + 1) / 10 := by
    rcases le_total 3.24 ‖y‖ with k | k
    --> k : 3.24 ≤ ‖y‖
    · rw [sp_far F (by gcongr) _ _ 3, abs_zero, zero_mul, zero_div]; /-> ⊢ 0 ≤ (|spm s 1 (idx s ‖y‖)| + |spe s 1 (idx s ‖y‖)|) * rc s (idx s ‖y‖ + 1) / 10 -/ positivity
    --> k : ‖y‖ ≤ 3.24
    have e : idx s ‖y‖ < nC s := (idx_le _ _).lt_of_ne fun e => by rw [e] at a; /-> a : rc s (nC s) ≤ ‖y‖;  e : idx s ‖y‖ = nC s  ⊢ False -/ linarith
    gcongr; /-> ⊢ |sp s 1 3 (‖y‖ ^ 2)| ≤ |spm s 1 (idx s ‖y‖)| + |spe s 1 (idx s ‖y‖)| -/ exacts [babs ((bsp F hs 1 e a (idx_hi e)).trans (le_abs_self _)), idx_hi e, by linarith]
  have w : -(⟪y - z, sp s 1 3 (‖y‖ ^ 2) • y - sp s 1 3 (‖z‖ ^ 2) • z⟫ / ‖y - z‖ ^ 3) ≤ |sp s 1 3 (‖y‖ ^ 2)| * ‖y‖ / ‖y - z‖ / ‖y - z‖ := by
    rw [sp_far F (t := ‖z‖ ^ 2) (by gcongr; linarith) _ _ 3, zero_smul, sub_zero, ← neg_div]
    --> ⊢ -⟪y - z, sp s 1 3 (‖y‖ ^ 2) • y⟫ / ‖y - z‖ ^ 3 ≤ |sp s 1 3 (‖y‖ ^ 2)| * ‖y‖ / ‖y - z‖ / ‖y - z‖
    grw [neg_le_abs, abs_real_inner_le_norm, norm_smul, norm_eq_abs]; apply le_of_eq; /-> ⊢ ‖y - z‖ * (|sp s 1 3 (‖y‖ ^ 2)| * ‖y‖) / ‖y - z‖ ^ 3 = |sp s 1 3 (‖y‖ ^ 2)| * ‖y‖ / ‖y - z‖ / ‖y - z‖ -/ field_simp
  grw [g] at w; grw [iv] at h
  --> h : ∑ b ∈ range 4, sgau (KG s (idx s ‖y‖) (nC s) b) b n ≤ tal s (idx s ‖y‖) * (1 / ‖y - z‖) + 1e-5
  --> w : … ≤ (|spm s 1 (idx s ‖y‖)| + |spe s 1 (idx s ‖y‖)|) * rc s (idx s ‖y‖ + 1) / 10 / ‖y - z‖
  have := sum_le_sum fun b (_ : b ∈ range 4) => ga (KG s (idx s ‖y‖) (nC s) b) b
  --> this : ∑ i ∈ range 4, KG s (idx s ‖y‖) (nC s) i * rexp (-band i * ‖y - z‖ ^ 2) ≤ ∑ i ∈ range 4, sgau (KG s (idx s ‖y‖) (nC s) i) i n
  have z : ∑ l ∈ range 7, KL s (idx s ‖y‖) (nC s) l * leg l (⟪y, z⟫ / (‖y‖ * ‖z‖)) ≤ 0 := sum_nonpos fun l hl => by
    --> l : ℕ;  hl : l ∈ range 7  ⊢ KL s (idx s ‖y‖) (nC s) l * leg l (⟪y, z⟫ / (‖y‖ * ‖z‖)) ≤ 0
    rcases kl l (mem_range.1 hl) with ⟨rfl, e⟩ | e; /-> hl : 0 ∈ range 7;  e : KL s (idx s ‖y‖) (nC s) 0 < 0  ⊢ KL s (idx s ‖y‖) (nC s) 0 * leg 0 (⟪y, z⟫ / (‖y‖ * ‖z‖)) ≤ 0 -/ exacts [by rw [leg_zero]; linarith, by rw [e, zero_mul]]
  --> ⊢ 0 ≤ pairV s y z✝
  rw [pairV, hj, hyp]
  --> ⊢ 0 ≤ (sp s 0 3 (‖y‖ ^ 2) + sp s 0 3 (‖z✝‖ ^ 2)) / ‖y - z✝‖ + ⟪y - z✝, sp s 1 3 (‖y‖ ^ 2) • y - sp s 1 3 (‖z✝‖ ^ 2) • z✝⟫ / ‖y - z✝‖ ^ 3 + lef s (idx s ‖y‖) (nC s) / ‖y - z✝‖ + 1e-5 - ∑ b ∈ range 4, KG s (idx s ‖y‖) (nC s) b * rexp (-band b * ‖y - z✝‖ ^ 2) - ∑ l ∈ range 7, KL s (idx s ‖y‖) (nC s) l * leg l (⟪y, z✝⟫ / (‖y‖ * ‖z✝‖))
  unfold tal at h
  --> h : … ≤ (lef s (idx s ‖y‖) (nC s) - (|spm s 1 (idx s ‖y‖)| + |spe s 1 (idx s ‖y‖)|) * rc s (idx s ‖y‖ + 1) / 10) * (1 / ‖y - z✝‖) + 1e-5
  linear_combination z + this + h + w + div_nonneg (add_nonneg f1 f2) S0.le
theorem pair_all (hr : 0 < r) (ht : 0 < t) : ∃ ok, Ang (an s (idx s r) / 13 + an s (idx s t) / 13) ok ∧
    ∀ y z : Space, ‖y‖ = r → ‖z‖ = t → y ≠ z → ok (⟪y, z⟫ / (r * t)) (pairV s y z) := by
  wlog m : r ≤ t generalizing r t
  --> this : ∀ {r t : ℝ}, 0 < r → 0 < t → r ≤ t → ∃ ok, Ang (an s (idx s r) / 13 + an s (idx s t) / 13) ok ∧ ∀ (y z : Space), ‖y‖ = r → ‖z‖ = t → y ≠ z → ok (⟪y, z⟫ / (r * t)) (pairV s y z)
  --> m : ¬r ≤ t
  · obtain ⟨ok, a, b⟩ := this ht hr (le_of_not_ge m)
    --> ok : ℝ → ℝ → Prop;  a : Ang (an s (idx s t) / 13 + an s (idx s r) / 13) ok
    --> b : ∀ (y z : Space), ‖y‖ = t → ‖z‖ = r → y ≠ z → ok (⟪y, z⟫ / (t * r)) (pairV s y z)
    exact ⟨ok, by rwa [add_comm], fun y z p q n => by rw [pairV_symm, real_inner_comm, mul_comm]; /-> y z : Space;  p : ‖y‖ = r;  q : ‖z‖ = t;  n : y ≠ z  ⊢ ok (⟪z, y⟫ / (t * r)) (pairV s z y) -/ exact b z y q p n.symm⟩
  --> m : r ≤ t
  have nn (r) := ((F.2.2.1 s (by omega)).2.2.2 _ (idx_lt s r)).2
  --> nn : ∀ (r : ℝ), 0 ≤ an s (idx s r)
  have ij : idx s r ≤ idx s t := Nat.findGreatest_mono_left (fun i k => k.trans_le m) _
  rcases (idx_le s t).eq_or_lt with e | e
  --> e : idx s t = nC s
  · refine ⟨_, ang_triv (by linarith [nn r, nn t]), ?_⟩
    --> ⊢ ∀ (y z : Space), ‖y‖ = r → ‖z‖ = t → y ≠ z → 0 ≤ pairV s y z
    rintro y z rfl rfl n; /-> y z : Space;  hr : 0 < ‖y‖;  ht : 0 < ‖z‖;  e : idx s ‖z‖ = nC s;  m : ‖y‖ ≤ ‖z‖;  ij : idx s ‖y‖ ≤ idx s ‖z‖;  n : y ≠ z -/ exact pair_tail F S Q hs hr m n e
  --> e : idx s t < nC s
  obtain ⟨p, q⟩ := Q.2.2.2.2.1 s hs _ e
  --> p : 0 < an s (idx s t)
  --> q : ∀ i < idx s t + 1, (1e-12 ≤ dlo s i (idx s t) ^ 2 ∨ 0 ≤ pal s i (idx s t) ∧ 0 ≤ pbe s i (idx s t)) ∧ lev s i (idx s t) < 8 ∧ ric s i (idx s t) (lev s i (idx s t)) (nW (lev s i (idx s t))) 0 ≤ 0
  refine ⟨_, ric_ang Q (q (idx s r) (by omega)).2.1 (by linarith [nn r]) (q _ (by omega)).2.2, ?_⟩
  --> ⊢ ∀ (y z : Space), ‖y‖ = r → ‖z‖ = t → y ≠ z → ∀ k < nW (lev s (idx s r) (idx s t)), cs (lev s (idx s r) (idx s t)) (k + 1) ≤ ⟪y, z⟫ / (r * t) → ⟪y, z⟫ / (r * t) ≤ cs (lev s (idx s r) (idx s t)) k → pV s (idx s r) (idx s t) (lev s (idx s r) (idx s t)) k ≤ pairV s y z
  rintro y z rfl rfl n k _; exact pair_cell F Q hs hr m n e ij
end W
end
end

-- Module Ext
def Ext.Facts : Prop :=
  (∀ «g» : ℕ, «g» < (Numerics.«nV») → (((4 : ℕ) ≤ (Numerics.«vk» «g»)) ∨ (((0 : ℝ) < (Numerics.«va» «g»)) ∧ ((Numerics.«va» «g») < ((2 : ℝ) * (Numerics.«band» (Numerics.«vk» «g»))))))) ∧
  (∀ «i» : ℕ, «i» < (Numerics.«nC» (1 : ℕ)) → (∀ «k» : ℕ, «k» < (Numerics.«nW» (1 : ℕ)) … (the rest restates the numerics in Lean)
section
/-! Onsager's inequality, and its potential in the worst direction. -/
noncomputable section
namespace W
open QM Numerics Finset Real
open scoped RealInnerProductSpace
variable {s i k N : ℕ} {r c z : ℝ} {y : Space}
def ax : Space := vec fun _ => 1 / √3
theorem ax_norm : ‖ax‖ = 1 := by rw [norm3]; simp [ax, vec]; /-> ⊢ 3⁻¹ + 3⁻¹ + 3⁻¹ = 1 -/ norm_num
theorem ax_smul (z : ℝ) : ‖z • ax‖ = |z| := by simp [norm_smul, ax_norm]
theorem ax_inner (y : Space) : y 0 + y 1 + y 2 = √3 * ⟪y, ax⟫ := by rw [inner3]; simp only [ax, vec_apply]; /-> ⊢ y.ofLp 0 + y.ofLp 1 + y.ofLp 2 = √3 * (y.ofLp 0 * (1 / √3) + y.ofLp 1 * (1 / √3) + y.ofLp 2 * (1 / √3)) -/ field_simp
theorem PC : P 0 - P 1 = zC • ax := by ext k; simp [P, ax, vec_apply, nX, zC]; /-> k : Fin 3  ⊢ 0.745 + 1.575 = 2.32 -/ norm_num
theorem PH : P 3 - P 1 = zH • ax := by ext k; simp [P, ax, vec_apply, nX, zH]; /-> k : Fin 3  ⊢ -3.475 + 1.575 = -1.9 -/ norm_num
theorem ons_gauss {a : ℝ} (ha : 0 < a) (T : Finset ℕ) (q α : ℕ → ℝ) (p : ℕ → Space) (h : ∀ g ∈ T, 0 < α g ∧ α g < 2 * a) (x : Config N) (B : Fin N → ℝ) :
    ∑ i, (∑ g ∈ T, B i * q g * G (α g) (p g) (x i) - B i ^ 2 / 2) - (∑ g ∈ T, ∑ h ∈ T, q g * gram a (α g) (α h) (‖p g - p h‖ ^ 2) * q h) / 2 ≤
      ∑ i, ∑ j ∈ Iio i, B i * B j * exp (-a * ‖x i - x j‖ ^ 2) := by
  have k0 : 0 < √(1 / a) ^ 3 := by positivity
  have := (((posKernel_rank_one (Sum.elim B fun g : ℕ => √(1 / α g) ^ 3 / √(1 / a) ^ 3)).mul (posKernel_cloud_overlap (Sum.elim x p)
    (s := Sum.elim (fun _ => 1 / a / 2) fun g => if g ∈ T then 1 / α g - 1 / a / 2 else 1) (by
      --> ⊢ ∀ (x : Fin N ⊕ ℕ), 0 < Sum.elim (fun x => 1 / a / 2) (fun g => if g ∈ T then 1 / α g - 1 / a / 2 else 1) x
      rintro (i | g) <;> simp only [Sum.elim_inl, Sum.elim_inr]; /-> i : Fin N  ⊢ 0 < 1 / a / 2 -/ · positivity
      --> g : ℕ  ⊢ 0 < if g ∈ T then 1 / α g - 1 / a / 2 else 1
      split_ifs with hg; swap; /-> hg : g ∉ T  ⊢ 0 < 1 -/ · simp
      --> hg : g ∈ T  ⊢ 0 < 1 / α g - 1 / a / 2
      obtain ⟨u, v⟩ := h g hg; field_simp; linarith))).const_mul k0.le).onsager Sum.inl T q Sum.inr
  simp only [Sum.elim_inl, Sum.elim_inr, add_halves] at this
  refine le_trans (le_of_eq ?_) (this.trans_eq ?_)
  · congr 1
    --> ⊢ … = ∑ i, (∑ a_1 ∈ T, q a_1 * (√(1 / a) ^ 3 * (B i * (√(1 / α a_1) ^ 3 / √(1 / a) ^ 3) * (rexp (-‖x i - p a_1‖ ^ 2 / (1 / a / 2 + if a_1 ∈ T then 1 / α a_1 - 1 / a / 2 else 1)) / √(1 / a / 2 + if a_1 ∈ T then 1 / α a_1 - 1 / a / 2 else 1) ^ 3))) - √(1 / a) ^ 3 * (B i * B i * (rexp (-‖x i - x i‖ ^ 2 / (1 / a)) / √(1 / a) ^ 3)) / 2)
    · refine sum_congr rfl fun i _ => congrArg₂ _ (sum_congr rfl fun g hg => ?_) ?_
      --> i : Fin N;  x✝ : i ∈ univ;  g : ℕ;  hg : g ∈ T
      --> ⊢ B i * q g * G (α g) (p g) (x i) = q g * (√(1 / a) ^ 3 * (B i * (√(1 / α g) ^ 3 / √(1 / a) ^ 3) * (rexp (-‖x i - p g‖ ^ 2 / (1 / a / 2 + if g ∈ T then 1 / α g - 1 / a / 2 else 1)) / √(1 / a / 2 + if g ∈ T then 1 / α g - 1 / a / 2 else 1) ^ 3)))
      · rw [if_pos hg, add_sub_cancel, G, show -‖x i - p g‖ ^ 2 / (1 / α g) = -α g * ‖x i - p g‖ ^ 2 by simp [mul_comm]]
        --> ⊢ B i * q g * rexp (-α g * ‖x i - p g‖ ^ 2) = q g * (√(1 / a) ^ 3 * (… * (rexp (-α g * ‖x i - p g‖ ^ 2) / √(1 / α g) ^ 3)))
        have := (h g hg).1; /-> this : 0 < α g -/ field_simp
      --> i : Fin N;  x✝ : i ∈ univ
      --> ⊢ B i ^ 2 / 2 = √(1 / a) ^ 3 * (B i * B i * (rexp (-‖x i - x i‖ ^ 2 / (1 / a)) / √(1 / a) ^ 3)) / 2
      · rw [sub_self, norm_zero, zero_pow two_ne_zero, neg_zero, zero_div, exp_zero]; /-> ⊢ B i ^ 2 / 2 = √(1 / a) ^ 3 * (B i * B i * (1 / √(1 / a) ^ 3)) / 2 -/ field_simp
    --> ⊢ … = (∑ a_1 ∈ T, ∑ b ∈ T, q a_1 * (√(1 / a) ^ 3 * (√(1 / α a_1) ^ 3 / √(1 / a) ^ 3 * (√(1 / α b) ^ 3 / √(1 / a) ^ 3) * (rexp (-‖p a_1 - p b‖ ^ 2 / ((if a_1 ∈ T then 1 / α a_1 - 1 / a / 2 else 1) + if b ∈ T then 1 / α b - 1 / a / 2 else 1)) / √((if a_1 ∈ T then 1 / α a_1 - 1 / a / 2 else 1) + if b ∈ T then 1 / α b - 1 / a / 2 else 1) ^ 3))) * q b) / 2
    · congr 1; refine sum_congr rfl fun g hg => sum_congr rfl fun k hk => ?_
      --> g : ℕ;  hg : g ∈ T;  k : ℕ;  hk : k ∈ T
      --> ⊢ q g * gram a (α g) (α k) (‖p g - p k‖ ^ 2) * q k = q g * (√(1 / a) ^ 3 * (√(1 / α g) ^ 3 / √(1 / a) ^ 3 * (√(1 / α k) ^ 3 / √(1 / a) ^ 3) * (rexp (-‖p g - p k‖ ^ 2 / ((if g ∈ T then 1 / α g - 1 / a / 2 else 1) + if k ∈ T then 1 / α k - 1 / a / 2 else 1)) / √((if g ∈ T then 1 / α g - 1 / a / 2 else 1) + if k ∈ T then 1 / α k - 1 / a / 2 else 1) ^ 3))) * q k
      rw [if_pos hg, if_pos hk, show 1 / α g - 1 / a / 2 + (1 / α k - 1 / a / 2) = 1 / α g + 1 / α k - 1 / a by ring]
      --> ⊢ … = q g * (√(1 / a) ^ 3 * (… * (rexp (-‖p g - p k‖ ^ 2 / (1 / α g + 1 / α k - 1 / a)) / √(1 / α g + 1 / α k - 1 / a) ^ 3))) * q k
      simp only [gram]; generalize exp _ / _ = E; /-> E : ℝ  ⊢ q g * (√(1 / α g) ^ 3 * √(1 / α k) ^ 3 / √(1 / a) ^ 3 * E) * q k = q g * (√(1 / a) ^ 3 * (… * E)) * q k -/ field_simp
  --> ⊢ ∑ x_1, ∑ x_2 < x_1, √(1 / a) ^ 3 * (B x_1 * B x_2 * (rexp (-‖x x_1 - x x_2‖ ^ 2 / (1 / a)) / √(1 / a) ^ 3)) = …
  · refine sum_congr rfl fun i _ => sum_congr rfl fun j _ => ?_
    --> i : Fin N;  x✝¹ : i ∈ univ;  j : Fin N;  x✝ : j ∈ Iio i
    --> ⊢ √(1 / a) ^ 3 * (B i * B j * (rexp (-‖x i - x j‖ ^ 2 / (1 / a)) / √(1 / a) ^ 3)) = …
    rw [show -‖x i - x j‖ ^ 2 / (1 / a) = -a * ‖x i - x j‖ ^ 2 by simp [mul_comm]]; /-> ⊢ √(1 / a) ^ 3 * (B i * B j * (rexp (-a * ‖x i - x j‖ ^ 2) / √(1 / a) ^ 3)) = … -/ field_simp
theorem ons_leg {l : ℕ} (hl : l < 7) (q : ℝ) (x : Config N) (h : ∀ i, 0 < ‖x i‖) (B : Fin N → ℝ) :
    ∑ i, (B i * q * leg l (⟪x i, ax⟫ / ‖x i‖) - B i ^ 2 / 2) - q ^ 2 / 2 ≤ ∑ i, ∑ j ∈ Iio i, B i * B j * leg l (⟪x i, x j⟫ / (‖x i‖ * ‖x j‖)) := by
  have n (i) : ‖‖x i‖⁻¹ • x i‖ = 1 := by simp [norm_smul, (h i).ne']
  have := ((posKernel_rank_one (Sum.elim B fun _ : ℕ => 1)).mul (pk_leg (Sum.elim (fun i => ‖x i‖⁻¹ • x i) fun _ => ax)
    (by rintro (i | g); exacts [n i, ax_norm]) hl)).onsager Sum.inl {0} (fun _ => q) Sum.inr
  simp only [Sum.elim_inl, Sum.elim_inr, sum_singleton, real_inner_self_eq_norm_sq, n, ax_norm, one_pow, leg_one hl] at this
  --> this : ∑ x_1, (q * (B x_1 * 1 * leg l ⟪‖x x_1‖⁻¹ • x x_1, ax⟫) - B x_1 * B x_1 * 1 / 2) - q * (1 * 1 * 1) * q / 2 ≤ ∑ i, ∑ j < i, B i * B j * leg l ⟪‖x i‖⁻¹ • x i, ‖x j‖⁻¹ • x j⟫
  simp only [real_inner_smul_left, real_inner_smul_right] at this
  --> this : ∑ x_1, (q * (B x_1 * 1 * leg l (‖x x_1‖⁻¹ * ⟪x x_1, ax⟫)) - B x_1 * B x_1 * 1 / 2) - q * (1 * 1 * 1) * q / 2 ≤ ∑ x_1, ∑ x_2 < x_1, B x_1 * B x_2 * leg l (‖x x_2‖⁻¹ * (‖x x_1‖⁻¹ * ⟪x x_1, x x_2⟫))
  refine le_trans (le_of_eq ?_) (this.trans_eq ?_)
  --> ⊢ … = ∑ x_1, (q * (B x_1 * 1 * leg l (‖x x_1‖⁻¹ * ⟪x x_1, ax⟫)) - B x_1 * B x_1 * 1 / 2) - q * (1 * 1 * 1) * q / 2
  · exact congrArg₂ _ (sum_congr rfl fun i _ => by ring_nf) (by ring)
  --> ⊢ ∑ x_1, ∑ x_2 < x_1, B x_1 * B x_2 * leg l (‖x x_2‖⁻¹ * (‖x x_1‖⁻¹ * ⟪x x_1, x x_2⟫)) = …
  · exact sum_congr rfl fun i _ => sum_congr rfl fun j _ => by ring_nf
theorem ons_leg' {l : ℕ} (hl : l < 7) (n : ℕ) (q : ℝ) (x : Config N) (h : ∀ i, 0 < ‖x i‖) (B : Fin N → ℝ) :
    ∑ i, (B i * q * leg l (⟪x i, ax⟫ / ‖x i‖) - B i ^ 2 / 2) - q ^ 2 / 2 + (if n = 0 then if l = 0 then (∑ i, B i - q) ^ 2 / 2 else 0 else 0) ≤
      ∑ i, ∑ j ∈ Iio i, B i * B j * leg l (⟪x i, x j⟫ / (‖x i‖ * ‖x j‖)) := by
  split_ifs with a b
  --> a : n = 0;  b : l = 0  ⊢ … + (∑ i, B i - q) ^ 2 / 2 ≤ …
  · have := sum_Iio_symm fun i j => B i * B j
    --> this : ∑ i, ∑ j < i, (B i * B j + B j * B i) = ∑ i, ∑ j, B i * B j - ∑ i, B i * B i
    rw [← sum_mul_sum] at this; simp only [sum_add_distrib, ← sq, mul_comm] at this
    --> this : ∑ x, ∑ x_1 < x, B x * B x_1 + ∑ x, ∑ x_1 < x, B x * B x_1 = (∑ i, B i) ^ 2 - ∑ x, B x ^ 2
    simp only [b, leg_zero, mul_one, sum_sub_distrib, ← sum_mul, ← sum_div]; /-> ⊢ (∑ i, B i) * q - (∑ i, B i ^ 2) / 2 - q ^ 2 / 2 + (∑ i, B i - q) ^ 2 / 2 ≤ ∑ x, ∑ x_1 < x, B x * B x_1 -/ linarith
  --> a : n = 0;  b : ¬l = 0
  --> ⊢ ∑ i, (B i * q * leg l (⟪x i, ax⟫ / ‖x i‖) - B i ^ 2 / 2) - q ^ 2 / 2 + 0 ≤ ∑ i, ∑ j < i, B i * B j * leg l (⟪x i, x j⟫ / (‖x i‖ * ‖x j‖))
  all_goals rw [add_zero]; exact ons_leg hl q x h B
def act (s : ℕ) : Finset ℕ := {g ∈ range nV | vs g = s ∧ vk g < 5}
def AX (s : ℕ) (y : Space) : ℝ := ∑ g ∈ act s, vc g * G (va g) (vz g • ax) y
def nu1 (s : ℕ) (y q : Space) : ℝ := sp s 0 3 (‖y‖ ^ 2) / ‖y - q‖ + sp s 1 3 (‖y‖ ^ 2) * ⟪y - q, y⟫ / ‖y - q‖ ^ 3
def NU (s : ℕ) (y : Space) : ℝ := 6 * nu1 s y (P 0 - P 1) + nu1 s y (P 3 - P 1) + (nu1 s y (P 2 - P 1) + nu1 s y (P 4 - P 1) + nu1 s y (P 5 - P 1))
def short (r : ℝ) : ℝ := lam / r - ∑ b ∈ range 4, lr b * exp (-band b * r ^ 2)
def bud (s : ℕ) (y z : Space) : ℝ := hyp s y z + isLi s * lam / ‖y - z‖ + xx s (idx s ‖y‖) (idx s ‖z‖) * short ‖y - z‖ + 0.00001
theorem qup_le (A B C : ℝ) (a : cs 1 (k + 1) ≤ c) (b : c ≤ cs 1 k) : A + B * c + C * c ^ 2 ≤ qup A B C k := by
  have h : |c - cmid k| ≤ crad k := bmid a b
  have := (abs_nonneg _).trans h
  --> this : 0 ≤ crad k
  have : (B + 2 * C * cmid k + C * (c - cmid k)) * (c - cmid k) ≤ (|B + 2 * C * cmid k| + |C| * crad k) * crad k := by
    refine (le_abs_self _).trans ?_; grw [abs_mul, abs_add_le _ (C * _), abs_mul C]; /-> ⊢ (|B + 2 * C * cmid k| + |C| * |c - cmid k|) * |c - cmid k| ≤ (|B + 2 * C * cmid k| + |C| * crad k) * crad k -/ gcongr
  unfold qup; /-> ⊢ A + B * c + C * c ^ 2 ≤ A + B * cmid k + C * cmid k ^ 2 + (|B + 2 * C * cmid k| + |C| * crad k) * crad k -/ linarith
theorem dist_ax {e : Space} (he : ‖e‖ = 1) (ec : ⟪y, e⟫ = ‖y‖ * c) (z : ℝ) : ‖y - z • e‖ ^ 2 = ‖y‖ ^ 2 - 2 * ‖y‖ * z * c + z ^ 2 := by
  rw [norm_sub_sq_real, real_inner_smul_right, ec, norm_smul, he]; simp; /-> ⊢ 2 * (z * (‖y‖ * c)) = 2 * ‖y‖ * z * c -/ ring
variable (F : Fun.Facts) (Q : Pair.Facts) (E : Ext.Facts)
include Q
theorem angle_cell {e : Space} (he : ‖e‖ = 1) (y : Space) : ∃ t, ∃ k < nW 1, th 1 k ≤ t ∧ t ≤ th 1 (k + 1) ∧ ⟪y, e⟫ = ‖y‖ * cos t := by
  obtain ⟨e0, e1⟩ := th_ends Q (show 1 < 8 by norm_num)
  --> e0 : th 1 0 = 0;  e1 : th 1 (nW 1) = π
  obtain ⟨k, hk, a, b⟩ := exists_mesh_cell (th 1) (x := InnerProductGeometry.angle y e) (Q.1.2 1 (by norm_num)).2.2.1
    (by rw [e0, e1]; /-> ⊢ InnerProductGeometry.angle y e ∈ Set.Icc 0 π -/ exact ⟨InnerProductGeometry.angle_nonneg _ _, InnerProductGeometry.angle_le_pi _ _⟩)
  --> k : ℕ;  hk : k < nW 1;  a : th 1 k ≤ InnerProductGeometry.angle y e
  --> b : InnerProductGeometry.angle y e ≤ th 1 (k + 1)
  exact ⟨_, k, hk, a, b, by rw [← InnerProductGeometry.cos_angle_mul_norm_mul_norm, he]; /-> ⊢ cos (InnerProductGeometry.angle y e) * (‖y‖ * 1) = ‖y‖ * cos (InnerProductGeometry.angle y e) -/ ring⟩
include F
theorem nuc_le {e : Space} (he : ‖e‖ = 1) (ec : ⟪y, e⟫ = ‖y‖ * c) (cc : cs 1 (k + 1) ≤ c ∧ c ≤ cs 1 k) (hz : 3.29 ^ 2 ≤ z ^ 2)
    (hi : i < nC 1) (a : rc 1 i ≤ ‖y‖) (b : ‖y‖ ≤ rc 1 (i + 1)) : nu1 1 y (z • e) ≤ nuc i k z := by
  have br : |‖y‖ - rmid 1 i| ≤ rrad 1 i := bmid a b
  have bc : |c - cmid k| ≤ crad k := bmid cc.1 cc.2
  have bw : |‖y‖ - z * c - (rmid 1 i - z * cmid k)| ≤ rrad 1 i + |z| * crad k := by rw [sub_sub_sub_comm, ← mul_sub]; /-> ⊢ |‖y‖ - rmid 1 i - z * (c - cmid k)| ≤ rrad 1 i + |z| * crad k -/ grw [abs_sub, abs_mul, br, bc]
  have d1 := abs_le.1 (bmul bw bw); have d2 := abs_le.1 (bmul bc bc)
  --> d1 : -emul (rmid 1 i - z * cmid k) (rrad 1 i + |z| * crad k) (rmid 1 i - z * cmid k) (rrad 1 i + |z| * crad k) ≤ (‖y‖ - z * c) * (‖y‖ - z * c) - (rmid 1 i - z * cmid k) * (rmid 1 i - z * cmid k) ∧ (‖y‖ - z * c) * (‖y‖ - z * c) - (rmid 1 i - z * cmid k) * (rmid 1 i - z * cmid k) ≤ emul (rmid 1 i - z * cmid k) (rrad 1 i + |z| * crad k) (rmid 1 i - z * cmid k) (rrad 1 i + |z| * crad k)
  --> d2 : -emul (cmid k) (crad k) (cmid k) (crad k) ≤ c * c - cmid k * cmid k ∧ c * c - cmid k * cmid k ≤ emul (cmid k) (crad k) (cmid k) (crad k)
  have e1 : nu1 1 y (z • e) = sp 1 0 3 (‖y‖ ^ 2) * (1 / √(max (‖y - z • e‖ ^ 2) 0.0025)) + sp 1 1 3 (‖y‖ ^ 2) * ‖y‖ * (‖y‖ - z * c) * (1 / √(max (‖y - z • e‖ ^ 2) 0.0025)) ^ 3 := by
    unfold nu1; rcases le_total 3.24 ‖y‖ with k | k
    --> cc : cs 1 (k✝ + 1) ≤ c ∧ c ≤ cs 1 k✝;  bc : |c - cmid k✝| ≤ crad k✝
    --> bw : |‖y‖ - z * c - (rmid 1 i - z * cmid k✝)| ≤ rrad 1 i + |z| * crad k✝
    --> d1 : -emul (rmid 1 i - z * cmid k✝) (rrad 1 i + |z| * crad k✝) (rmid 1 i - z * cmid k✝) (rrad 1 i + |z| * crad k✝) ≤ (‖y‖ - z * c) * (‖y‖ - z * c) - (rmid 1 i - z * cmid k✝) * (rmid 1 i - z * cmid k✝) ∧ (‖y‖ - z * c) * (‖y‖ - z * c) - (rmid 1 i - z * cmid k✝) * (rmid 1 i - z * cmid k✝) ≤ emul (rmid 1 i - z * cmid k✝) (rrad 1 i + |z| * crad k✝) (rmid 1 i - z * cmid k✝) (rrad 1 i + |z| * crad k✝)
    --> d2 : -emul (cmid k✝) (crad k✝) (cmid k✝) (crad k✝) ≤ c * c - cmid k✝ * cmid k✝ ∧ c * c - cmid k✝ * cmid k✝ ≤ emul (cmid k✝) (crad k✝) (cmid k✝) (crad k✝)
    --> k : 3.24 ≤ ‖y‖
    --> ⊢ sp 1 0 3 (‖y‖ ^ 2) / ‖y - z • e‖ + sp 1 1 3 (‖y‖ ^ 2) * ⟪y - z • e, y⟫ / ‖y - z • e‖ ^ 3 = …
    · simp [sp_far F (t := ‖y‖ ^ 2) (by gcongr) _ _ 3]
    --> cc : cs 1 (k✝ + 1) ≤ c ∧ c ≤ cs 1 k✝;  bc : |c - cmid k✝| ≤ crad k✝
    --> bw : |‖y‖ - z * c - (rmid 1 i - z * cmid k✝)| ≤ rrad 1 i + |z| * crad k✝
    --> d1 : -emul (rmid 1 i - z * cmid k✝) (rrad 1 i + |z| * crad k✝) (rmid 1 i - z * cmid k✝) (rrad 1 i + |z| * crad k✝) ≤ (‖y‖ - z * c) * (‖y‖ - z * c) - (rmid 1 i - z * cmid k✝) * (rmid 1 i - z * cmid k✝) ∧ (‖y‖ - z * c) * (‖y‖ - z * c) - (rmid 1 i - z * cmid k✝) * (rmid 1 i - z * cmid k✝) ≤ emul (rmid 1 i - z * cmid k✝) (rrad 1 i + |z| * crad k✝) (rmid 1 i - z * cmid k✝) (rrad 1 i + |z| * crad k✝)
    --> d2 : -emul (cmid k✝) (crad k✝) (cmid k✝) (crad k✝) ≤ c * c - cmid k✝ * cmid k✝ ∧ c * c - cmid k✝ * cmid k✝ ≤ emul (cmid k✝) (crad k✝) (cmid k✝) (crad k✝)
    --> k : ‖y‖ ≤ 3.24
    --> ⊢ sp 1 0 3 (‖y‖ ^ 2) / ‖y - z • e‖ + sp 1 1 3 (‖y‖ ^ 2) * ⟪y - z • e, y⟫ / ‖y - z • e‖ ^ 3 = …
    have t := norm_sub_norm_le (z • e) y; rw [norm_sub_rev, norm_smul, he, norm_eq_abs] at t
    --> t : |z| * 1 - ‖y‖ ≤ ‖y - z • e‖
    have := (le_abs_self _).trans (sq_le_sq.1 hz)
    --> this : 3.29 ≤ |z|
    have : 0.05 ≤ ‖y - z • e‖ := by linarith
    rw [max_eq_left (by grw [← this]; norm_num), sqrt_sq (norm_nonneg _), inner_sub_left, real_inner_smul_left, real_inner_comm y e, ec, real_inner_self_eq_norm_sq]; /-> ⊢ sp 1 0 3 (‖y‖ ^ 2) / ‖y - z • e‖ + sp 1 1 3 (‖y‖ ^ 2) * (‖y‖ ^ 2 - z * (‖y‖ * c)) / ‖y - z • e‖ ^ 3 = sp 1 0 3 (‖y‖ ^ 2) * (1 / ‖y - z • e‖) + … * (1 / ‖y - z • e‖) ^ 3 -/ ring
  rw [e1]
  --> ⊢ sp 1 0 3 (‖y‖ ^ 2) * (1 / √(max (‖y - z • e‖ ^ 2) 25e-4)) + sp 1 1 3 (‖y‖ ^ 2) * ‖y‖ * (‖y‖ - z * c) * (1 / √(max (‖y - z • e‖ ^ 2) 25e-4)) ^ 3 ≤ nuc i k z
  refine add_le_add (le_mx (sub_le_iff_le_add'.1 (abs_le.1 (bsp F one_lt_two 0 hi a b)).2) (by positivity) ?lo ?up)
    (le_mx (sub_le_iff_le_add'.1 (abs_le.1 (bmul (bmul (bsp F one_lt_two 1 hi a b) br) bw)).2) (by positivity) (pow_le_pow_left₀ (by positivity) ?lo 3) (pow_le_pow_left₀ (by positivity) ?up 3))
  --> ⊢ 1 / √(max ((rmid 1 i - z * cmid k) * (rmid 1 i - z * cmid k) + z ^ 2 * (1 - cmid k * cmid k) + (emul (rmid 1 i - z * cmid k) (rrad 1 i + |z| * crad k) (rmid 1 i - z * cmid k) (rrad 1 i + |z| * crad k) + z ^ 2 * emul (cmid k) (crad k) (cmid k) (crad k))) 25e-4) ≤ 1 / √(max (‖y - z • e‖ ^ 2) 25e-4)
  all_goals refine one_div_le_one_div_of_le (by positivity) (sqrt_le_sqrt (max_le_max_right _ ?_)); rw [dist_ax he ec]
  --> ⊢ ‖y‖ ^ 2 - 2 * ‖y‖ * z * c + z ^ 2 ≤ … + …
  · linear_combination d1.2 + z ^ 2 * d2.1
  --> ⊢ … - … ≤ ‖y‖ ^ 2 - 2 * ‖y‖ * z * c + z ^ 2
  · linear_combination d1.1 + z ^ 2 * d2.2
include E
theorem nucs_le (y0 : 0 < ‖y‖) (ec : ⟪y, ax⟫ = ‖y‖ * c) (cc : cs 1 (k + 1) ≤ c ∧ c ≤ cs 1 k)
    (hi : i < nC 1) (a : rc 1 i ≤ ‖y‖) (b : ‖y‖ ≤ rc 1 (i + 1)) : NU 1 y ≤ nucs i k := by
  rw [NU, PC, PH]
  --> ⊢ 6 * nu1 1 y (zC • ax) + nu1 1 y (zH • ax) + (nu1 1 y (P 2 - P 1) + nu1 1 y (P 4 - P 1) + nu1 1 y (P 5 - P 1)) ≤ nucs i k
  refine add_le_add (add_le_add (mul_le_mul_of_nonneg_left (nuc_le F Q ax_norm ec cc (by norm_num [zC, mul_pow]) hi a b) (by norm_num))
    (nuc_le F Q ax_norm ec cc (by norm_num [zH, mul_pow]) hi a b)) (le_trans ?_ (qup_le _ _ _ cc.1 cc.2))
  --> ⊢ … + nu1 1 y (P 5 - P 1) ≤ 3 * hq i 0 + 2.351 ^ 2 * hq i 2 + 8.455 * √3 * hq i 1 * c + 3 * 3.602 * (3 * 3.602 - 2 * 2.351) * hq i 2 * c ^ 2
  have one (q : Space) (h : ‖q‖ ^ 2 = 27.513809) : nu1 1 y q ≤ hq i 0 + hq i 1 * (⟪y, q⟫ / ‖y‖) + hq i 2 * (⟪y, q⟫ / ‖y‖) ^ 2 := by
    have n : ‖q‖ = zM := by rw [zM, ← h, sqrt_sq (norm_nonneg _)]
    have z0 : 0 < zM := by unfold zM; /-> ⊢ 0 < √27.513809 -/ positivity
    obtain ⟨e, he, rfl⟩ : ∃ e : Space, ‖e‖ = 1 ∧ q = zM • e := ⟨zM⁻¹ • q, by simp [norm_smul, n, abs_of_pos z0, z0.ne'], by simp [z0.ne']⟩
    --> ⊢ nu1 1 y (zM • e) ≤ hq i 0 + hq i 1 * (⟪y, zM • e⟫ / ‖y‖) + hq i 2 * (⟪y, zM • e⟫ / ‖y‖) ^ 2
    obtain ⟨t, k, hk, t0, t1, ec⟩ := angle_cell Q he y
    --> cc : cs 1 (k✝ + 1) ≤ c ∧ c ≤ cs 1 k✝;  t : ℝ;  hk : k < nW 1;  t0 : th 1 k ≤ t;  t1 : t ≤ th 1 (k + 1)
    --> ec : ⟪y, e⟫ = ‖y‖ * cos t
    have cc := cos_cell Q (show 1 < 8 by norm_num) hk t0 t1
    --> cc : cs 1 (k + 1) ≤ cos t ∧ cos t ≤ cs 1 k
    rw [real_inner_smul_right, ec, mul_left_comm zM, mul_div_cancel_left₀ _ y0.ne']
    --> ⊢ nu1 1 y (zM • e) ≤ hq i 0 + hq i 1 * (zM * cos t) + hq i 2 * (zM * cos t) ^ 2
    linarith [nuc_le F Q (z := zM) he ec cc (by rw [← n, h]; norm_num) hi a b, E.2.1 i hi k hk, qup_le (-hq i 0) (-hq i 1 * zM) (-hq i 2 * zM ^ 2) cc.1 cc.2]
  refine (add_le_add (add_le_add (one _ ?_) (one _ ?_)) (one _ ?_)).trans_eq ?_
  --> ⊢ ‖P 2 - P 1‖ ^ 2 = 27.513809
  iterate 3 (rw [P, P, vec_d2]; norm_num [sum_range_succ, nX])
  --> ⊢ hq i 0 + hq i 1 * (⟪y, P 2 - P 1⟫ / ‖y‖) + hq i 2 * (⟪y, P 2 - P 1⟫ / ‖y‖) ^ 2 + (hq i 0 + hq i 1 * (⟪y, P 4 - P 1⟫ / ‖y‖) + hq i 2 * (⟪y, P 4 - P 1⟫ / ‖y‖) ^ 2) + (hq i 0 + hq i 1 * (⟪y, P 5 - P 1⟫ / ‖y‖) + hq i 2 * (⟪y, P 5 - P 1⟫ / ‖y‖) ^ 2) = …
  have h1 : (y 0 + y 1 + y 2) / ‖y‖ = √3 * c := by rw [ax_inner, ec]; /-> ⊢ √3 * (‖y‖ * c) / ‖y‖ = √3 * c -/ field_simp
  have h2 : ((y 0 + y 1 + y 2) / ‖y‖) ^ 2 = 3 * c ^ 2 := by rw [h1]; /-> ⊢ (√3 * c) ^ 2 = 3 * c ^ 2 -/ simp [mul_pow]
  have h3 : (y 0 ^ 2 + y 1 ^ 2 + y 2 ^ 2) / ‖y‖ ^ 2 = 1 := by rw [← Sphere.norm_sq]; /-> ⊢ ‖y‖ ^ 2 / ‖y‖ ^ 2 = 1 -/ field_simp
  simp only [inner3, PiLp.sub_apply, P, vec_apply]; norm_num [nX]
  linear_combination (8455 / 1000 * hq i 1) * h1 + (3602 / 1000 * (6104 / 1000) * hq i 2) * h2 + ((2351 / 1000) ^ 2 * hq i 2) * h3
theorem ext_le (hs : s < 2) (y0 : 0 < ‖y‖) : extl s (idx s ‖y‖) ≤ ∑ g ∈ act s, co s (idx s ‖y‖) g * G (va g) (vz g • ax) y +
    ∑ l ∈ range 7, cl s (idx s ‖y‖) l * leg l (⟪y, ax⟫ / ‖y‖) - selfe s (idx s ‖y‖) - NU s y := by
  have s6 : s < 6 := by omega
  have a := (idx_lo F s6 y0).le
  --> a : rc s (idx s ‖y‖) ≤ ‖y‖
  have lt (g) (h : g ∈ act s) : g < nV := mem_range.1 (mem_filter.1 h).1
  rcases (idx_le s ‖y‖).eq_or_lt with e | hi
  --> e : idx s ‖y‖ = nC s
  · rw [e] at a ⊢
    --> a : rc s (nC s) ≤ ‖y‖
    --> ⊢ extl s (nC s) ≤ ∑ g ∈ act s, co s (nC s) g * G (va g) (vz g • ax) y + ∑ l ∈ range 7, cl s (nC s) l * leg l (⟪y, ax⟫ / ‖y‖) - selfe s (nC s) - NU s y
    have big := (F.2.2.1 s s6).2.1
    --> big : 14 ≤ rc s (nC s)
    obtain ⟨z, h⟩ := E.2.2.2.2.1 s hs
    --> z : ∀ l < 7, cl s (nC s) l = 0
    --> h : extl s (nC s) ≤ (∑ g ∈ range nV, if vs g = s ∧ vk g < 5 then gtail (co s (nC s) g) (va g) ((rc s (nC s) - |vz g|) ^ 2) else 0) - selfe s (nC s)
    rw [sum_eq_zero (s := range 7) fun l hl => by rw [z l (mem_range.1 hl), zero_mul], show NU s y = 0 by simp [NU, nu1, sp_far F (t := ‖y‖ ^ 2) (by gcongr; linarith) _ _ 3], add_zero, sub_zero]
    --> ⊢ extl s (nC s) ≤ ∑ g ∈ act s, co s (nC s) g * G (va g) (vz g • ax) y - selfe s (nC s)
    rw [← sum_filter] at h
    --> h : extl s (nC s) ≤ ∑ a ∈ range nV with vs a = s ∧ vk a < 5, gtail (co s (nC s) a) (va a) ((rc s (nC s) - |vz a|) ^ 2) - selfe s (nC s)
    refine h.trans (sub_le_sub_right (sum_le_sum fun g hg => gtail_le (F.2.1 g (lt g hg)) (pow_le_pow_left₀ ?_ ?_ 2)) _)
    --> g : ℕ;  hg : g ∈ act s  ⊢ 0 ≤ rc s (nC s) - |vz g|
    · linarith [E.2.2.2.1 g (lt g hg)]
    --> g : ℕ;  hg : g ∈ act s  ⊢ rc s (nC s) - |vz g| ≤ ‖y - vz g • ax‖
    · linarith [norm_sub_norm_le y (vz g • ax), ax_smul (vz g)]
  --> hi : idx s ‖y‖ < nC s
  have b := idx_hi hi
  --> b : ‖y‖ ≤ rc s (idx s ‖y‖ + 1)
  generalize idx s ‖y‖ = i at *
  --> i : ℕ;  a : rc s i ≤ ‖y‖;  hi : i < nC s;  b : ‖y‖ ≤ rc s (i + 1)
  --> ⊢ extl s i ≤ ∑ g ∈ act s, co s i g * G (va g) (vz g • ax) y + ∑ l ∈ range 7, cl s i l * leg l (⟪y, ax⟫ / ‖y‖) - selfe s i - NU s y
  obtain ⟨t, k, hk, t0, t1, ec⟩ := angle_cell Q ax_norm y
  --> t : ℝ;  k : ℕ;  hk : k < nW 1;  t0 : th 1 k ≤ t;  t1 : t ≤ th 1 (k + 1);  ec : ⟪y, ax⟫ = ‖y‖ * cos t
  have cc := cos_cell Q (show 1 < 8 by norm_num) hk t0 t1
  --> cc : cs 1 (k + 1) ≤ cos t ∧ cos t ≤ cs 1 k
  refine (E.2.2.1 s hs i hi k hk).trans (sub_le_sub (sub_le_sub_right (add_le_add ?_ (sum_le_sum fun l _ => ?_)) _) ?_)
  --> ⊢ gcell s i k ≤ ∑ g ∈ act s, co s i g * G (va g) (vz g • ax) y
  · have bt := bmid t0 t1
    --> bt : |t - (th 1 k + th 1 (k + 1)) / 2| ≤ (th 1 (k + 1) - th 1 k) / 2
    have br : |‖y‖ - rmid s i| ≤ rrad s i := bmid a b
    have r0 := rc_nonneg F s6 (i := i) (by omega)
    --> r0 : 0 ≤ rc s i
    simp only [gcell]; generalize (th 1 k + th 1 (k + 1)) / 2 = m at *
    --> m : ℝ;  bt : |t - m| ≤ (th 1 (k + 1) - th 1 k) / 2
    --> ⊢ glow s i (rmid s i * cos m) (rmid s i * sin m) √(rrad s i ^ 2 + rc s (i + 1) * rc s (i + 1) * ((th 1 (k + 1) - th 1 k) / 2) ^ 2) ≤ …
    have hδ : ‖(!₂[‖y‖ * cos t - rmid s i * cos m, ‖y‖ * sin t - rmid s i * sin m, 0] : Space)‖ ≤ √(rrad s i ^ 2 + rc s (i + 1) * rc s (i + 1) * ((th 1 (k + 1) - th 1 k) / 2) ^ 2) := by
      rw [norm3]; apply sqrt_le_sqrt
      --> ⊢ ….ofLp 0 ^ 2 + !₂[‖y‖ * cos t - rmid s i * cos m, ‖y‖ * sin t - rmid s i * sin m, 0].ofLp 1 ^ 2 + !₂[‖y‖ * cos t - rmid s i * cos m, ‖y‖ * sin t - rmid s i * sin m, 0].ofLp 2 ^ 2 ≤ rrad s i ^ 2 + …
      have m0 : 0 ≤ rmid s i := by unfold rmid; /-> ⊢ 0 ≤ (rc s i + rc s (i + 1)) / 2 -/ linarith
      have m1 : rmid s i ≤ rc s (i + 1) := by unfold rmid; /-> ⊢ (rc s i + rc s (i + 1)) / 2 ≤ rc s (i + 1) -/ linarith
      have := m0.trans m1
      --> this : 0 ≤ rc s (i + 1)
      trans |‖y‖ - rmid s i| ^ 2 + ‖y‖ * rmid s i * |t - m| ^ 2
      --> ⊢ … ≤ |‖y‖ - rmid s i| ^ 2 + ‖y‖ * rmid s i * |t - m| ^ 2
      · have := mul_le_mul_of_nonneg_left (one_sub_sq_div_two_le_cos (x := t - m)) (mul_nonneg y0.le m0)
        --> this : ‖y‖ * rmid s i * (1 - (t - m) ^ 2 / 2) ≤ ‖y‖ * rmid s i * cos (t - m)
        rw [cos_sub] at this; simp
        --> this : ‖y‖ * rmid s i * (1 - (t - m) ^ 2 / 2) ≤ ‖y‖ * rmid s i * (cos t * cos m + sin t * sin m)
        --> ⊢ (‖y‖ * cos t - rmid s i * cos m) ^ 2 + (‖y‖ * sin t - rmid s i * sin m) ^ 2 ≤ (‖y‖ - rmid s i) ^ 2 + ‖y‖ * rmid s i * (t - m) ^ 2
        linear_combination 2 * this + ‖y‖ ^ 2 * sin_sq_add_cos_sq t + rmid s i ^ 2 * sin_sq_add_cos_sq m
      --> ⊢ |‖y‖ - rmid s i| ^ 2 + ‖y‖ * rmid s i * |t - m| ^ 2 ≤ …
      · gcongr
    refine le_trans (le_of_eq ?_) ((gball_le (act s) (co s i) va (fun g => !₂[rmid s i * cos m - vz g, rmid s i * sin m, 0]) (fun g h => F.2.1 g (lt g h)) hδ).trans_eq (sum_congr rfl fun g _ => ?_))
    · simp only [glow, ← sum_filter, Sphere.norm_sq]; rw [norm3]; simp [act]
    --> g : ℕ;  x✝ : g ∈ act s
    --> ⊢ co s i g * rexp (-va g * ‖!₂[rmid s i * cos m - vz g, rmid s i * sin m, 0] + !₂[‖y‖ * cos t - rmid s i * cos m, ‖y‖ * sin t - rmid s i * sin m, 0]‖ ^ 2) = co s i g * G (va g) (vz g • ax) y
    · rw [G, dist_ax ax_norm ec, Sphere.norm_sq (_ + _)]; congr 3; simp
      --> ⊢ (‖y‖ * cos t - vz g) ^ 2 + (‖y‖ * sin t) ^ 2 = ‖y‖ ^ 2 - 2 * ‖y‖ * vz g * cos t + vz g ^ 2
      linear_combination ‖y‖ ^ 2 * sin_sq_add_cos_sq t
  --> l : ℕ;  x✝ : l ∈ range 7
  --> ⊢ cl s i l * legm 1 l k - |cl s i l| * lege 1 l k ≤ cl s i l * leg l (⟪y, ax⟫ / ‖y‖)
  · rw [ec, mul_div_cancel_left₀ _ y0.ne']; /-> ⊢ cl s i l * legm 1 l k - |cl s i l| * lege 1 l k ≤ cl s i l * leg l (cos t) -/ linarith [(abs_le.1 (bleg l cc.1 cc.2 (cl s i l))).1]
  --> ⊢ NU s y ≤ if s = 1 then nucs i k else 0
  · split_ifs with h
    --> h : s = 1  ⊢ NU s y ≤ nucs i k
    · subst h; /-> hs : 1 < 2;  s6 : 1 < 6;  lt : ∀ g ∈ act 1, g < nV;  a : rc 1 i ≤ ‖y‖;  hi : i < nC 1;  b : ‖y‖ ≤ rc 1 (i + 1)  ⊢ NU 1 y ≤ nucs i k -/ exact nucs_le F Q E y0 ec cc hi a b
    --> h : ¬s = 1  ⊢ NU s y ≤ 0
    · simp [NU, nu1, sp_other h]
theorem onsager_site (hs : s < 2) (x : Config 14) (h : ∀ i, 0 < ‖x i‖) :
    ∑ i, ∑ j ∈ Iio i, pairV s (x i) (x j) + ∑ i, (extl s (idx s ‖x i‖) - AX s (x i) + NU s (x i)) +
      (∑ i, BL s 0 0 (idx s ‖x i‖) - qL s 0 0) ^ 2 / 2 ≤ ∑ i, ∑ j ∈ Iio i, bud s (x i) (x j) + cst s := by
  have h1 := sum_le_sum fun b (hb : b ∈ range 4) => sum_le_sum fun n (_ : n ∈ range nT) => ons_gauss (band_pos Q b) {g ∈ range nV | vs g = s ∧ vk g = b} (qG s n) va (vz · • ax)
    (fun g hg => by
      --> b : ℕ;  hb : b ∈ range 4;  n : ℕ;  x✝ : n ∈ range nT;  g : ℕ
      --> hg : g ∈ {g ∈ range nV | vs g = s ∧ vk g = b}  ⊢ 0 < va g ∧ va g < 2 * band b
      simp only [mem_filter, mem_range] at hg hb; obtain ⟨a, -, rfl⟩ := hg
      --> a : g < nV;  hb : vk g < 4  ⊢ 0 < va g ∧ va g < 2 * band (vk g)
      exact (E.1 g a).resolve_left (by omega)) x fun i => BG s b n (idx s ‖x i‖)
  have h2 := sum_le_sum fun l (hl : l ∈ range 7) => sum_le_sum fun n (_ : n ∈ range nT) => ons_leg' (mem_range.1 hl) n (qL s l n) x h fun i => BL s l n (idx s ‖x i‖)
  have h3 := sum_le_sum fun i (_ : i ∈ univ) => ext_le F Q E hs (h i)
  --> h3 : ∑ i, extl s (idx s ‖x i‖) ≤ ∑ i, (∑ g ∈ act s, co s (idx s ‖x i‖) g * G (va g) (vz g • ax) (x i) + ∑ l ∈ range 7, cl s (idx s ‖x i‖) l * leg l (⟪x i, ax⟫ / ‖x i‖) - selfe s (idx s ‖x i‖) - NU s (x i))
  have e1 (y z) : pairV s y z = bud s y z + (slack s (idx s ‖y‖) + slack s (idx s ‖z‖)) - ∑ b ∈ range 4, ∑ n ∈ range nT, BG s b n (idx s ‖y‖) * BG s b n (idx s ‖z‖) * exp (-band b * ‖y - z‖ ^ 2) -
      ∑ l ∈ range 7, ∑ n ∈ range nT, BL s l n (idx s ‖y‖) * BL s l n (idx s ‖z‖) * leg l (⟪y, z⟫ / (‖y‖ * ‖z‖)) := by
    simp only [pairV, KL, sub_mul, sum_sub_distrib, ite_mul, zero_mul, sum_ite_eq', leg_zero, show 0 ∈ range 7 by simp, if_true]
    --> ⊢ hyp s y z + lef s (idx s ‖y‖) (idx s ‖z‖) / ‖y - z‖ + 1e-5 - ∑ b ∈ range 4, KG s (idx s ‖y‖) (idx s ‖z‖) b * rexp (-band b * ‖y - z‖ ^ 2) - (∑ x ∈ range 7, (∑ n ∈ range nT, BL s x n (idx s ‖y‖) * BL s x n (idx s ‖z‖)) * leg x (⟪y, z⟫ / (‖y‖ * ‖z‖)) - … * 1) = bud s y z + (slack s (idx s ‖y‖) + slack s (idx s ‖z‖)) - … - …
    simp only [bud, short, lef, KG, add_mul, sum_add_distrib, sum_mul, mul_assoc (xx _ _ _), ← mul_sum]; ring
  have e2 (i y) : ∑ g ∈ act s, co s i g * G (va g) (vz g • ax) y = AX s y +
      ∑ b ∈ range 4, ∑ n ∈ range nT, ∑ g ∈ range nV with vs g = s ∧ vk g = b, BG s b n i * qG s n g * G (va g) (vz g • ax) y := by
    simp only [co, add_mul, sum_add_distrib, AX, add_right_inj, sum_mul]
    --> ⊢ ∑ x ∈ act s, ∑ i_1 ∈ range 4, (if vk x = i_1 then ∑ n ∈ range nT, BG s i_1 n i * qG s n x else 0) * G (va x) (vz x • ax) y = …
    rw [sum_comm]; refine sum_congr rfl fun b hb => ?_
    --> b : ℕ;  hb : b ∈ range 4
    --> ⊢ ∑ x ∈ act s, (if vk x = b then ∑ n ∈ range nT, BG s b n i * qG s n x else 0) * G (va x) (vz x • ax) y = …
    rw [sum_comm]; simp only [ite_mul, zero_mul, ← sum_filter, sum_mul]
    --> ⊢ ∑ a ∈ act s with vk a = b, ∑ i_1 ∈ range nT, BG s b i_1 i * qG s i_1 a * G (va a) (vz a • ax) y = ∑ y_1 ∈ range nV with vs y_1 = s ∧ vk y_1 = b, ∑ x ∈ range nT, BG s b x i * qG s x y_1 * G (va y_1) (vz y_1 • ax) y
    refine sum_congr ?_ fun _ _ => rfl
    --> ⊢ {a ∈ act s | vk a = b} = {g ∈ range nV | vs g = s ∧ vk g = b}
    ext g; simp only [act, mem_filter, mem_range] at hb ⊢; /-> g : ℕ;  hb : b < 4  ⊢ (g < nV ∧ vs g = s ∧ vk g < 5) ∧ vk g = b ↔ g < nV ∧ vs g = s ∧ vk g = b -/ omega
  have sw (m : ℕ) (T : Finset (Fin 14)) (f : ℕ → Fin 14 → ℝ) : ∑ n ∈ range m, ∑ i ∈ T, f n i = ∑ i ∈ T, ∑ n ∈ range m, f n i := sum_comm
  simp only [← sub_smul, ax_smul, sq_abs] at h1
  simp only [sum_add_distrib, sum_ite_eq', mem_range, E.2.2.2.2.2.2.1, show 0 < 7 by norm_num, if_true] at h2
  --> h2 : ∑ x_1 ∈ range 7, ∑ x_2 ∈ range nT, (∑ i, (BL s x_1 x_2 (idx s ‖x i‖) * qL s x_1 x_2 * leg x_1 (⟪x i, ax⟫ / ‖x i‖) - BL s x_1 x_2 (idx s ‖x i‖) ^ 2 / 2) - qL s x_1 x_2 ^ 2 / 2) + (∑ i, BL s 0 0 (idx s ‖x i‖) - qL s 0 0) ^ 2 / 2 ≤ ∑ i ∈ range 7, ∑ i_1 ∈ range nT, ∑ i_2, ∑ j < i_2, BL s i i_1 (idx s ‖x i_2‖) * BL s i i_1 (idx s ‖x j‖) * leg i (⟪x i_2, x j⟫ / (‖x i_2‖ * ‖x j‖))
  simp only [e1, e2, cst, ← sum_filter, selfe, cl, sum_mul, sum_sub_distrib, sum_add_distrib, sw] at h1 h2 h3 ⊢
  --> h2 : ∑ i, ∑ n ∈ range 7, ∑ n_1 ∈ range nT, BL s n n_1 (idx s ‖x i‖) * qL s n n_1 * leg n (⟪x i, ax⟫ / ‖x i‖) - ∑ i, ∑ n ∈ range 7, ∑ n_1 ∈ range nT, BL s n n_1 (idx s ‖x i‖) ^ 2 / 2 - ∑ x ∈ range 7, ∑ x_1 ∈ range nT, qL s x x_1 ^ 2 / 2 + … ≤ ∑ x_1, ∑ i < x_1, ∑ n ∈ range 7, ∑ n_1 ∈ range nT, BL s n n_1 (idx s ‖x x_1‖) * BL s n n_1 (idx s ‖x i‖) * leg n (⟪x x_1, x i⟫ / (‖x x_1‖ * ‖x i‖))
  --> ⊢ (long)
  have h4 := sum_Iio_symm fun i _ => slack s (idx s ‖x i‖)
  --> h4 : ∑ i, ∑ j < i, (slack s (idx s ‖x i‖) + slack s (idx s ‖x j‖)) = ∑ i, ∑ j, slack s (idx s ‖x i‖) - ∑ i, slack s (idx s ‖x i‖)
  --> ⊢ (long)
  simp only [sum_add_distrib, sum_const (s := univ), card_univ, Fintype.card_fin, nsmul_eq_mul, Nat.cast_ofNat, ← mul_sum _ _ (14:ℝ)] at h4
  --> h4 : ∑ x_1, ∑ x_2 < x_1, slack s (idx s ‖x x_1‖) + ∑ x_1, ∑ x_2 < x_1, slack s (idx s ‖x x_2‖) = 14 * ∑ x_1, slack s (idx s ‖x x_1‖) - ∑ x_1, slack s (idx s ‖x x_1‖)
  --> ⊢ (long)
  rw [← mul_sum _ _ (13:ℝ)] at h3
  linarith
theorem chi_link (h0 : 0 < ‖y - P 0‖) (h1 : 0 < ‖y - P 1‖) : 0 ≤ chi 0 (idx 0 ‖y - P 0‖) ∧ chi 1 (idx 1 ‖y - P 1‖) ≤ 1 ∧ chi 0 (idx 0 ‖y - P 0‖) ≤ chi 1 (idx 1 ‖y - P 1‖) := by
  obtain ⟨a, b, c⟩ := E.2.2.2.2.2.1 _ (idx_lt 1 ‖y - P 1‖) _ (idx_lt 0 ‖y - P 0‖)
  --> a : 0 ≤ chi 0 (idx 0 ‖y - P 0‖);  b : chi 1 (idx 1 ‖y - P 1‖) ≤ 1
  --> c : chi 0 (idx 0 ‖y - P 0‖) ≤ chi 1 (idx 1 ‖y - P 1‖) ∨ idx 0 ‖y - P 0‖ < nC 0 ∧ (idx 1 ‖y - P 1‖ < nC 1 ∧ rc 1 (idx 1 ‖y - P 1‖ + 1) + rc 0 (idx 0 ‖y - P 0‖ + 1) < zC ∨ zC + rc 0 (idx 0 ‖y - P 0‖ + 1) < rc 1 (idx 1 ‖y - P 1‖))
  refine ⟨a, b, c.resolve_right fun ⟨p, q⟩ => ?_⟩
  --> x✝ : idx 0 ‖y - P 0‖ < nC 0 ∧ (idx 1 ‖y - P 1‖ < nC 1 ∧ rc 1 (idx 1 ‖y - P 1‖ + 1) + rc 0 (idx 0 ‖y - P 0‖ + 1) < zC ∨ zC + rc 0 (idx 0 ‖y - P 0‖ + 1) < rc 1 (idx 1 ‖y - P 1‖))
  --> p : idx 0 ‖y - P 0‖ < nC 0
  --> q : idx 1 ‖y - P 1‖ < nC 1 ∧ rc 1 (idx 1 ‖y - P 1‖ + 1) + rc 0 (idx 0 ‖y - P 0‖ + 1) < zC ∨ zC + rc 0 (idx 0 ‖y - P 0‖ + 1) < rc 1 (idx 1 ‖y - P 1‖)
  --> ⊢ False
  have d : ‖P 0 - P 1‖ = zC := by rw [PC, ax_smul, abs_of_pos]; unfold zC; /-> ⊢ 0 < 2.32 * √3 -/ positivity
  have := idx_hi p
  --> this : ‖y - P 0‖ ≤ rc 0 (idx 0 ‖y - P 0‖ + 1)
  rcases q with ⟨u, v⟩ | v
  --> u : idx 1 ‖y - P 1‖ < nC 1;  v : rc 1 (idx 1 ‖y - P 1‖ + 1) + rc 0 (idx 0 ‖y - P 0‖ + 1) < zC
  · linarith [idx_hi u, norm_sub_le_norm_sub_add_norm_sub (P 0) y (P 1), norm_sub_rev y (P 0)]
  --> v : zC + rc 0 (idx 0 ‖y - P 0‖ + 1) < rc 1 (idx 1 ‖y - P 1‖)
  · linarith [idx_lo F (s := 1) (by norm_num) h1, norm_sub_le_norm_sub_add_norm_sub y (P 0) (P 1)]
theorem bud_le {z : Space} (hy : ∀ s, 0 < ‖y - P s‖) (hz : ∀ s, 0 < ‖z - P s‖) (ne : y ≠ z) :
    bud 0 (y - P 0) (z - P 0) + bud 1 (y - P 1) (z - P 1) ≤ hyp 1 (y - P 1) (z - P 1) + lam / ‖y - z‖ + 0.00003 := by
  obtain ⟨a, b, c⟩ := chi_link F Q E (hy 0) (hy 1); obtain ⟨a', b', c'⟩ := chi_link F Q E (hz 0) (hz 1)
  --> a : 0 ≤ chi 0 (idx 0 ‖y - P 0‖);  b : chi 1 (idx 1 ‖y - P 1‖) ≤ 1
  --> c : chi 0 (idx 0 ‖y - P 0‖) ≤ chi 1 (idx 1 ‖y - P 1‖);  a' : 0 ≤ chi 0 (idx 0 ‖z - P 0‖)
  --> b' : chi 1 (idx 1 ‖z - P 1‖) ≤ 1;  c' : chi 0 (idx 0 ‖z - P 0‖) ≤ chi 1 (idx 1 ‖z - P 1‖)
  obtain ⟨m, hm, -, iv, ga⟩ := s_cell Q (norm_pos_iff.2 (sub_ne_zero.2 ne))
  --> m : ℕ;  hm : m < nS + 1;  iv : sinv m ≤ 1 / ‖y - z‖
  --> ga : ∀ (c : ℝ) (b : ℕ), c * rexp (-band b * ‖y - z‖ ^ 2) ≤ sgau c b m
  obtain ⟨l0, h⟩ := Q.2.2.2.2.2.1
  --> l0 : 0 ≤ lam;  h : ∀ m < nS + 1, ∑ b ∈ range 4, sgau (lr b) b m ≤ lam * sinv m + 1e-5
  have sh : 0 ≤ short ‖y - z‖ + 0.00001 := by
    unfold short; /-> ⊢ 0 ≤ lam / ‖y - z‖ - ∑ b ∈ range 4, lr b * rexp (-band b * ‖y - z‖ ^ 2) + 1e-5 -/ linear_combination h m hm + mul_le_mul_of_nonneg_left iv l0 + sum_le_sum fun b (_ : b ∈ range 4) => ga (lr b) b
  have k := mul_le_mul_of_nonneg_right (mul_le_mul c c' a' (a.trans c)) sh
  --> k : chi 0 (idx 0 ‖y - P 0‖) * chi 0 (idx 0 ‖z - P 0‖) * (short ‖y - z‖ + 1e-5) ≤ chi 1 (idx 1 ‖y - P 1‖) * chi 1 (idx 1 ‖z - P 1‖) * (short ‖y - z‖ + 1e-5)
  have h0 (y z) : hyp 0 y z = 0 := by simp [hyp, sp_other]
  simp only [bud, h0, sub_sub_sub_cancel_right, xx, isLi, zero_ne_one, if_true, if_false, zero_mul, zero_div, one_mul]
  --> ⊢ 0 + 0 + (1 - 2 * 0) * (chi 0 (idx 0 ‖y - P 0‖) * chi 0 (idx 0 ‖z - P 0‖)) * short ‖y - z‖ + 1e-5 + (… + (1 - 2 * 1) * (chi 1 (idx 1 ‖y - P 1‖) * chi 1 (idx 1 ‖z - P 1‖)) * short ‖y - z‖ + 1e-5) ≤ hyp 1 (y - P 1) (z - P 1) + lam / ‖y - z‖ + 3e-5
  linarith [mul_nonneg a a', mul_le_one₀ b (a'.trans c') b']
end W
end
end

-- Module Glob
def Glob.Facts : Prop :=
  (((0 : ℝ) < (Numerics.«gap»)) ∧ ((∀ «i» : ℕ, «i» < (Numerics.«nB») → (((0 : ℝ) < (Numerics.«ba» «i»)) ∧ (((0 : ℝ) ≤ (Numerics.«pw» «i»)) ∧ ((Numerics.«bs» «i») < (6 : ℕ))))) ∧ (∀ «g» : ℕ, «g» < (Numerics.«nU») → ((Numerics.«vs» «g») < (7 : ℕ))))) ∧
  (∀ «p» : ℕ, «p» < (3 … (the rest restates the numerics in Lean)
section
/-! The smooth one-body problem that joins the sites. -/
noncomputable section
namespace W
open QM Numerics Finset Real
open scoped RealInnerProductSpace
variable {i j g p w : ℕ} {x : Space} {f h : Space → ℝ}
def Bc (i : ℕ) : Space := vec (bc i)
def Vc (g : ℕ) : Space := vec (vx g)
def bf (i : ℕ) : Space → ℝ := G (ba i) (Bc i)
def gm (x : Space) : ℝ := ∑ g ∈ range nU, (if vk g = 6 then wc g else 0) * G (va g) (Vc g) x
def gv (x : Space) : ℝ := ∑ g ∈ range nU, (if vk g = 6 then 0 else wc g) * G (va g) (Vc g) x
def atom (i g : ℕ) (x : Space) : ℝ := wc g * ((if vk g = 6 then 6 * ba i + ba i * (ba i + va g) * ‖Bc i - mid (ba i) (Bc i) (va g) (Vc g)‖ ^ 2 +
  -(4 * ba i * (ba i + va g)) * ‖x - mid 1 (Bc i) 1 (mid (ba i) (Bc i) (va g) (Vc g))‖ ^ 2 else 1) * (G (ba i) (Bc i) x * G (va g) (Vc g) x))
def Hb (i : ℕ) (x : Space) : ℝ := ∑ g ∈ range nU, atom i g x
def oF (w : ℕ) (x : Space) : ℝ := ∑ g ∈ range (nU + nB), oc w g * G (oa g) (vec (ox g)) x
def comb (u : ℕ → Space → ℝ) (c : ℕ → ℝ) (x : Space) : ℝ := ∑ i ∈ range nB, c i * u i x
theorem oF_eq (x) : oF 0 x = gm x - comb bf pw x ∧ oF 1 x = gv x + comb bf (fun i => pw i * (2 * ba i)) x := by
  simp only [oF, sum_range_add, gm, gv, comb, sub_eq_add_neg, ← sum_neg_distrib]
  constructor <;> refine congrArg₂ _ (sum_congr rfl fun g h => ?_) (sum_congr rfl fun g h => ?_) <;> simp [oc, oa, ox, vec, Vc, Bc, bf, mem_range.1 h]
def mir (p : ℕ) : Space ≃ₗᵢ[ℝ] Space := LinearIsometryEquiv.piLpCongrLeft 2 ℝ ℝ (if p = 0 then Equiv.swap 1 2 else if p = 1 then .swap 0 2 else .swap 0 1)
theorem mir_apply (hp : p < 3) (x : Space) : mir p x = if p = 0 then !₂[x 0, x 2, x 1] else if p = 1 then !₂[x 2, x 1, x 0] else !₂[x 1, x 0, x 2] := by
  ext k; /-> k : Fin 3  ⊢ ((mir p) x).ofLp k = (if p = 0 then !₂[x.ofLp 0, x.ofLp 2, x.ofLp 1] else …).ofLp k -/ interval_cases p <;> fin_cases k <;> simp [mir, Equiv.swap_apply_def]
theorem mir_vec (hp : p < 3) {f g : ℕ → ℝ} (h : ∀ k < 3, g k = f (pk p k)) : vec g = mir p (vec f) := by
  rw [mir_apply hp]; /-> ⊢ vec g = if p = 0 then !₂[(vec f).ofLp 0, (vec f).ofLp 2, (vec f).ofLp 1] else if p = 1 then !₂[(vec f).ofLp 2, (vec f).ofLp 1, (vec f).ofLp 0] else !₂[(vec f).ofLp 1, (vec f).ofLp 0, (vec f).ofLp 2] -/ interval_cases p <;> simp [vec, h, pk]
theorem nX_mir {s k : ℕ} (hp : p < 3) (hs : s < 6) (hk : k < 3) : nX (ps p s) k = nX s (pk p k) := by
  interval_cases p <;> interval_cases s <;> interval_cases k <;> rfl
theorem mir_mid (a A b B) : mid a (mir p A) b (mir p B) = mir p (mid a A b B) := by simp [mid]
theorem mir_dist (A B) : ‖mir p A - mir p B‖ = ‖A - B‖ := by rw [← map_sub, LinearIsometryEquiv.norm_map]
theorem sum_inv {n : ℕ} (e : ℕ → ℕ) {f g : ℕ → ℝ} (h : ∀ i < n, e i < n ∧ e (e i) = i ∧ f (e i) = g i) : ∑ i ∈ range n, f i = ∑ i ∈ range n, g i :=
  sum_nbij' e e (by grind) (by grind) (by grind) (by grind) fun i hi => by
    obtain ⟨a, b, -⟩ := h i (mem_range.1 hi); rw [← (h _ a).2.2, b]
theorem cover {n : ℕ} (hn : 0 < n) {a h x : ℝ} (l : a ≤ x) (u : x ≤ a + n * h) : ∃ i < n, a + i * h ≤ x ∧ x ≤ a + i * h + h := by
  obtain ⟨i, hi, p, q⟩ := exists_mesh_cell (fun i => a + i * h) (x := x) hn ⟨by simpa, u⟩
  --> i : ℕ;  hi : i < n;  p : a + ↑i * h ≤ x;  q : x ≤ a + ↑(i + 1) * h
  exact ⟨i, hi, p, by push_cast at q; /-> q : x ≤ a + (↑i + 1) * h  ⊢ x ≤ a + ↑i * h + h -/ linarith⟩
theorem int_m (hf : Slow f) (hh : Rapid h) : Integrable fun x => f x * h x := by fun_prop
theorem int_comb {u : ℕ → Space → ℝ} (hu : ∀ i < nB, Trial (u i)) (hf : Rapid f) (c) : ∫ x, comb u c x * f x = ∑ i ∈ range nB, c i * ∫ x, u i x * f x := by
  simp only [comb, sum_mul, mul_assoc]
  --> ⊢ ∫ (x : Space), ∑ x_1 ∈ range nB, c x_1 * (u x_1 x * f x) = ∑ i ∈ range nB, c i * ∫ (x : Space), u i x * f x
  rw [integral_finsetSum _ fun i hi => (int_m (hu i (mem_range.1 hi)).slow hf).const_mul _]; /-> ⊢ ∑ i ∈ range nB, ∫ (a : Space), c i * (u i a * f a) = ∑ i ∈ range nB, c i * ∫ (x : Space), u i x * f x -/ simp only [integral_const_mul]
theorem trial_comb {u : ℕ → Space → ℝ} (hu : ∀ i < nB, Trial (u i)) (c) : Trial (comb u c) := Trial.sum _ fun i hi => (hu i (mem_range.1 hi)).const_mul _
theorem int_comb2 {u v : ℕ → Space → ℝ} (hu : ∀ i < nB, Trial (u i)) (hv : ∀ i < nB, Trial (v i)) {A : ℕ → ℕ → ℝ} (h : ∀ i < nB, ∀ j < nB, ∫ x, u i x * v j x = A i j) (c d) :
    ∫ x, comb u c x * comb v d x = ∑ i ∈ range nB, c i * ∑ j ∈ range nB, A i j * d j := by
  refine (integral_sum_mul_sum _ _ c d fun i hi j hj => int_m (hu i (mem_range.1 hi)).slow (hv j (mem_range.1 hj)).rapid).trans (sum_congr rfl fun i hi => ?_)
  --> i : ℕ;  hi : i ∈ range nB
  --> ⊢ ∑ j ∈ range nB, (c i * ∫ (x : Space), u i x * v j x) * d j = c i * ∑ j ∈ range nB, A i j * d j
  rw [mul_sum]; /-> ⊢ ∑ j ∈ range nB, (c i * ∫ (x : Space), u i x * v j x) * d j = ∑ i_1 ∈ range nB, c i * (A i i_1 * d i_1) -/ exact sum_congr rfl fun j hj => by rw [h i (mem_range.1 hi) j (mem_range.1 hj), mul_assoc]
def gF (f h : Space → ℝ) (x : Space) : ℝ := gm x * ∑ k, pd (unit k) f x * pd (unit k) h x + gv x * (f x * h x)
variable (F : Fun.Facts) (H : Glob.Facts)
include H
theorem Bc_mir (hp : p < 3) (hi : i < nB) : Bc (pb p i) = mir p (Bc i) := mir_vec hp fun k hk => by
  --> ⊢ bc (pb p i) k = bc i (pk p k)
  obtain ⟨-, -, -, -, a, b⟩ := H.2.1 p hp i hi
  --> a : bs (pb p i) = ps p (bs i);  b : ∀ k < 3, bo (pb p i) k = bo i (pk p k)
  rw [bc, a, b k hk, nX_mir hp (H.1.2.1 i hi).2.2 hk, bc]
theorem Vc_mir (hp : p < 3) (hg : g < nU) : Vc (pg p g) = mir p (Vc g) := mir_vec hp fun k hk => by
  --> ⊢ vx (pg p g) k = vx g (pk p k)
  obtain ⟨-, -, -, -, -, a, b⟩ := H.2.2.1 p hp g hg
  --> a : vs (pg p g) = ps p (vs g);  b : vz (pg p g) = vz g
  have e : ∀ p < 3, ∀ s < 7, ps p s % 6 = ps p (s % 6) := by intro p hp s hs; /-> hp✝ : p✝ < 3;  a : vs (pg p✝ g) = ps p✝ (vs g);  b : vz (pg p✝ g) = vz g;  s : ℕ;  hs : s < 7 -/ interval_cases p <;> interval_cases s <;> rfl
  rw [vx, a, b, e p hp _ (H.1.2.2 g hg), nX_mir hp (by omega) hk, vx]
theorem Hb_mir (hp : p < 3) (hi : i < nB) (x) : Hb (pb p i) (mir p x) = Hb i x := sum_inv (pg p) fun g hg => by
  --> ⊢ pg p g < nU ∧ pg p (pg p g) = g ∧ atom (pb p i) (pg p g) ((mir p) x) = atom i g x
  obtain ⟨a, b, c, d, e, -⟩ := H.2.2.1 p hp g hg
  --> a : pg p g < nU;  b : pg p (pg p g) = g;  c : va (pg p g) = va g;  d : wc (pg p g) = wc g
  --> e : vk (pg p g) = vk g
  exact ⟨a, b, by simp only [atom, G, c, d, e, (H.2.1 p hp i hi).2.2.1, Bc_mir H hp hi, Vc_mir H hp hg, mir_mid, mir_dist]⟩
theorem oF_mir (hp : p < 3) (hw : w < 2) (x) : oF w (mir p x) = oF w x := by
  interval_cases w <;> simp only [(oF_eq _).1, (oF_eq _).2] <;> refine congrArg₂ _ (sum_inv (pg p) fun g hg => ?_) (sum_inv (pb p) fun i hi => ?_)
  --> hw : 0 < 2;  g : ℕ;  hg : g < nU
  --> ⊢ pg p g < nU ∧ pg p (pg p g) = g ∧ (if vk (pg p g) = 6 then wc (pg p g) else 0) * G (va (pg p g)) (Vc (pg p g)) ((mir p) x) = (if vk g = 6 then wc g else 0) * G (va g) (Vc g) x
  all_goals first
    | (obtain ⟨a, b, c, d, e, -⟩ := H.2.2.1 p hp g hg; exact ⟨a, b, by simp only [G, c, d, e, Vc_mir H hp hg, mir_dist]⟩)
    | (obtain ⟨a, b, c, d, -⟩ := H.2.1 p hp i hi; exact ⟨a, b, by simp only [bf, G, c, d, Bc_mir H hp hi, mir_dist]⟩)
theorem oct_sound (o1 : x 0 ≤ x 1) (o2 : x 1 ≤ x 2) (n : ℕ) : ∀ a b c h, octree w n a b c h = 0 → a ≤ x 0 ∧ x 0 ≤ a + h → b ≤ x 1 ∧ x 1 ≤ b + h → c ≤ x 2 ∧ x 2 ≤ c + h → gap * w ≤ oF w x := by
  induction n with
  --> ⊢ ∀ (a b c h : ℝ), octree w 0 a b c h = 0 → …
  | zero => intro a b c h e; rw [octree] at e; /-> a b c h : ℝ;  e : (if 0 = 0 then 1 else if b + h < a ∨ c + h < b ∨ gap * ↑w < olow w (a + h / 2) (b + h / 2) (c + h / 2) (0.867 * h) then 0 else ∑ i ∈ range 2, ∑ j ∈ range 2, ∑ k ∈ range 2, octree w (0 - 1) (a + ↑i * (h / 2)) (b + ↑j * (h / 2)) (c + ↑k * (h / 2)) (h / 2)) = 0 -/ simp at e
  | succ n ih =>
    --> ih : ∀ (a b c h : ℝ), octree w n a b c h = 0 → a ≤ x.ofLp 0 ∧ x.ofLp 0 ≤ a + h → b ≤ x.ofLp 1 ∧ x.ofLp 1 ≤ b + h → c ≤ x.ofLp 2 ∧ x.ofLp 2 ≤ c + h → gap * ↑w ≤ oF w x
    --> ⊢ ∀ (a b c h : ℝ), octree w (n + 1) a b c h = 0 → …
    intro a b c h e ⟨a0, a1⟩ ⟨b0, b1⟩ ⟨c0, c1⟩
    --> a b c h : ℝ;  e : octree w (n + 1) a b c h = 0;  a0 : a ≤ x.ofLp 0;  a1 : x.ofLp 0 ≤ a + h
    --> b0 : b ≤ x.ofLp 1;  b1 : x.ofLp 1 ≤ b + h;  c0 : c ≤ x.ofLp 2;  c1 : x.ofLp 2 ≤ c + h
    rw [octree, if_neg (by omega)] at e; split_ifs at e with t
    --> t : b + h < a ∨ c + h < b ∨ gap * ↑w < olow w (a + h / 2) (b + h / 2) (c + h / 2) (0.867 * h)
    --> e : 0 = 0
    · rcases t with t | t | t; linarith; /-> t : c + h < b -/ linarith
      --> t : gap * ↑w < olow w (a + h / 2) (b + h / 2) (c + h / 2) (0.867 * h)
      let m : Space := !₂[a + h / 2, b + h / 2, c + h / 2]
      have hδ : ‖x - m‖ ≤ 0.867 * h := by
        rw [norm3]; refine sqrt_le_iff.2 ⟨by linarith, ?_⟩; simp [m]
        --> ⊢ (x.ofLp 0 - (a + h / 2)) ^ 2 + (x.ofLp 1 - (b + h / 2)) ^ 2 + (x.ofLp 2 - (c + h / 2)) ^ 2 ≤ (0.867 * h) ^ 2
        linarith [mul_nonneg (sub_nonneg.2 a0) (sub_nonneg.2 a1), mul_nonneg (sub_nonneg.2 b0) (sub_nonneg.2 b1), mul_nonneg (sub_nonneg.2 c0) (sub_nonneg.2 c1), sq_nonneg h]
      refine t.le.trans (le_trans (le_of_eq ?_) ((gball_le {g ∈ range (nU + nB) | oc w g ≠ 0} (oc w) oa (fun g => m - vec (ox g))
        (fun g h => (H.2.2.2.2.1 g (mem_range.1 (mem_filter.1 h).1)).1) hδ).trans_eq ?_))
      --> ⊢ olow w (a + h / 2) (b + h / 2) (c + h / 2) (0.867 * h) = ∑ g ∈ range (nU + nB) with oc w g ≠ 0, gball (oc w g * rexp (-oa g * ‖m - vec (ox g)‖ ^ 2)) (oa g) (‖m - vec (ox g)‖ ^ 2) (0.867 * h) - 2 * (0.867 * h) * ‖∑ g ∈ range (nU + nB) with oc w g ≠ 0, (oc w g * rexp (-oa g * ‖m - vec (ox g)‖ ^ 2) * oa g) • (m - vec (ox g))‖
      · simp +contextual only [olow, if_true, ne_eq, not_false_eq_true]
        simp only [← sum_filter, Sphere.norm_sq]; rw [norm3]; simp [m, vec]
      --> ⊢ ∑ g ∈ range (nU + nB) with oc w g ≠ 0, oc w g * rexp (-oa g * ‖m - vec (ox g) + (x - m)‖ ^ 2) = oF w x
      · rw [sum_filter_of_ne fun g _ h => left_ne_zero_of_mul h]; simp only [sub_add_sub_cancel']; /-> ⊢ ∑ x_1 ∈ range (nU + nB), oc w x_1 * rexp (-oa x_1 * ‖x - vec (ox x_1)‖ ^ 2) = oF w x -/ rfl
    --> t : ¬(b + h < a ∨ c + h < b ∨ gap * ↑w < olow w (a + h / 2) (b + h / 2) (c + h / 2) (0.867 * h))
    --> e : ∑ i ∈ range 2, ∑ j ∈ range 2, ∑ k ∈ range 2, octree w (n + 1 - 1) (a + ↑i * (h / 2)) (b + ↑j * (h / 2)) (c + ↑k * (h / 2)) (h / 2) = 0
    · obtain ⟨i, hi, pi⟩ := cover (h := h / 2) two_pos a0 (by push_cast; /-> ⊢ x.ofLp 0 ≤ a + 2 * (h / 2) -/ linarith)
      --> i : ℕ;  hi : i < 2;  pi : a + ↑i * (h / 2) ≤ x.ofLp 0 ∧ x.ofLp 0 ≤ a + ↑i * (h / 2) + h / 2
      obtain ⟨j, hj, pj⟩ := cover (h := h / 2) two_pos b0 (by push_cast; /-> ⊢ x.ofLp 1 ≤ b + 2 * (h / 2) -/ linarith)
      --> j : ℕ;  hj : j < 2;  pj : b + ↑j * (h / 2) ≤ x.ofLp 1 ∧ x.ofLp 1 ≤ b + ↑j * (h / 2) + h / 2
      obtain ⟨k, hk, pk⟩ := cover (h := h / 2) two_pos c0 (by push_cast; /-> ⊢ x.ofLp 2 ≤ c + 2 * (h / 2) -/ linarith)
      --> k : ℕ;  hk : k < 2;  pk : c + ↑k * (h / 2) ≤ x.ofLp 2 ∧ x.ofLp 2 ≤ c + ↑k * (h / 2) + h / 2
      simp only [sum_eq_zero_iff, mem_range] at e
      --> e : ∀ i < 2, ∀ i_1 < 2, ∀ i_2 < 2, octree w (n + 1 - 1) (a + ↑i * (h / 2)) (b + ↑i_1 * (h / 2)) (c + ↑i_2 * (h / 2)) (h / 2) = 0
      exact ih _ _ _ _ (e i hi j hj k hk) pi pj pk
theorem oF_pos (hw : w < 2) (x) : gap * w ≤ oF w x := by
  obtain ⟨tl, oc⟩ := H.2.2.2.2.2.1 w hw
  --> tl : gap * ↑w ≤ ∑ g ∈ range (nU + nB), gtail (Numerics.oc w g) (oa g) 1600
  --> oc : ∀ t < 1600, ∀ k < 40, octree w 12 (-50 + ↑(t / 40) * 2.5) (-50 + ↑(t % 40) * 2.5) (-50 + ↑k * 2.5) 2.5 = 0
  have a (x : Space) (o1 : x 0 ≤ x 1) (o2 : x 1 ≤ x 2) : gap * w ≤ oF w x := by
    by_cases! h : ∀ k, |x k| ≤ 50
    --> h : ∀ (k : Fin 3), |x.ofLp k| ≤ 50
    · have c (k) := cover (n := 40) (h := 2.5) (by norm_num) (abs_le.1 (h k)).1 (by push_cast; /-> k : Fin 3  ⊢ x.ofLp k ≤ -50 + 40 * 2.5 -/ linarith [(abs_le.1 (h k)).2])
      --> c : ∀ (k : Fin 3), ∃ i < 40, -50 + ↑i * 2.5 ≤ x.ofLp k ∧ x.ofLp k ≤ -50 + ↑i * 2.5 + 2.5
      obtain ⟨i, hi, pi⟩ := c 0; obtain ⟨j, hj, pj⟩ := c 1; obtain ⟨k, hk, pk⟩ := c 2
      --> i : ℕ;  hi : i < 40;  pi : -50 + ↑i * 2.5 ≤ x.ofLp 0 ∧ x.ofLp 0 ≤ -50 + ↑i * 2.5 + 2.5;  j : ℕ
      --> hj : j < 40;  pj : -50 + ↑j * 2.5 ≤ x.ofLp 1 ∧ x.ofLp 1 ≤ -50 + ↑j * 2.5 + 2.5;  k : ℕ;  hk : k < 40
      --> pk : -50 + ↑k * 2.5 ≤ x.ofLp 2 ∧ x.ofLp 2 ≤ -50 + ↑k * 2.5 + 2.5
      have := oc (40 * i + j) (by omega) k hk
      --> this : octree w 12 (-50 + ↑((40 * i + j) / 40) * 2.5) (-50 + ↑((40 * i + j) % 40) * 2.5) (-50 + ↑k * 2.5) 2.5 = 0
      rw [show (40 * i + j) / 40 = i by omega, show (40 * i + j) % 40 = j by omega] at this
      --> this : octree w 12 (-50 + ↑i * 2.5) (-50 + ↑j * 2.5) (-50 + ↑k * 2.5) 2.5 = 0
      exact oct_sound H o1 o2 _ _ _ _ _ this pi pj pk
    --> h : ∃ k, 50 < |x.ofLp k|
    obtain ⟨k, h⟩ := h
    --> k : Fin 3;  h : 50 < |x.ofLp k|
    refine tl.trans (sum_le_sum fun g hg => ?_)
    --> g : ℕ;  hg : g ∈ range (nU + nB)
    --> ⊢ gtail (Numerics.oc w g) (oa g) 1600 ≤ Numerics.oc w g * G (oa g) (vec (ox g)) x
    obtain ⟨a, b⟩ := H.2.2.2.2.1 g (mem_range.1 hg)
    --> a : 0 ≤ oa g;  b : ∀ k < 3, |ox g k| ≤ 10
    have := PiLp.norm_apply_le (x - vec (ox g)) k; rw [PiLp.sub_apply, vec_apply, norm_eq_abs] at this
    --> this : |x.ofLp k - ox g ↑k| ≤ ‖x - vec (ox g)‖
    have : 40 ≤ ‖x - vec (ox g)‖ := by linarith [abs_sub_abs_le_abs_sub (x k) (ox g k), b k k.2]
    exact gtail_le a (by grw [← this]; /-> ⊢ 1600 ≤ 40 ^ 2 -/ norm_num)
  have b (x : Space) (o1 : x 0 ≤ x 1) (o2 : x 0 ≤ x 2) : gap * w ≤ oF w x := by
    rcases le_total (x 1) (x 2) with h | h; /-> h : x.ofLp 1 ≤ x.ofLp 2 -/ · exact a x o1 h
    --> h : x.ofLp 2 ≤ x.ofLp 1
    rw [← oF_mir H (p := 0) (by norm_num) hw]; /-> ⊢ gap * ↑w ≤ oF w ((mir 0) x) -/ apply a <;> simpa [mir_apply]
  obtain ⟨u, v⟩ | ⟨u, v⟩ | ⟨u, v⟩ : (x 0 ≤ x 1 ∧ x 0 ≤ x 2) ∨ (x 1 ≤ x 0 ∧ x 1 ≤ x 2) ∨ (x 2 ≤ x 0 ∧ x 2 ≤ x 1) := by clear a b tl oc; grind
  · exact b x u v
  · rw [← oF_mir H (p := 2) (by norm_num) hw]; /-> ⊢ gap * ↑w ≤ oF w ((mir 2) x) -/ apply b <;> simpa [mir_apply]
  · rw [← oF_mir H (p := 1) (by norm_num) hw]; /-> ⊢ gap * ↑w ≤ oF w ((mir 1) x) -/ apply b <;> simpa [mir_apply]
theorem trial_bf (i) (hi : i < nB) : Trial (bf i) := trial_G (H.1.2.1 i hi).1 _
theorem bS_eq (i) (hi : i < nB) (j) (hj : j < nB) : ∫ x, bf i x * bf j x = bS i j := by
  rw [bf, bf, G_ov (add_pos (H.1.2.1 i hi).1 (H.1.2.1 j hj).1), Bc, Bc, vec_d2, bS]
include F
theorem va_nonneg (hg : g ∈ range nU) : 0 ≤ va g := by
  have k := mem_range.1 hg; /-> k : g < nU -/ simpa [oa, k] using (H.2.2.2.2.1 g (by omega)).1
theorem ap_pos (hi : i < nB) (hg : g ∈ range nU) : 0 < ap i g := add_pos_of_pos_of_nonneg (H.1.2.1 i hi).1 (va_nonneg F H hg)
theorem atom_eq (hi : i < nB) (hg : g ∈ range nU) : atom i g = fun x => (au i g + aw i g * ‖x - vec (aM i g)‖ ^ 2) * G (ap i g) (vec (aP i g)) x := by
  have e1 : mid (ba i) (Bc i) (va g) (Vc g) = vec (aP i g) := vec_mid ..
  have e2 : mid 1 (Bc i) 1 (vec (aP i g)) = vec (aM i g) := vec_mid ..
  funext x; rw [atom, G_mul (ap_pos F H hi hg), e1, e2]; simp only [Bc, Vc, vec_d2, au, aw, aK, ap]; split_ifs <;> ring
theorem trial_atom (hi : i < nB) (hg : g ∈ range nU) : Trial (atom i g) := by
  rw [atom_eq F H hi hg]; have := trial_G (ap_pos F H hi hg) (vec (aP i g)); generalize G _ _ = u at *; /-> u : Space → ℝ;  this : Trial u  ⊢ Trial fun x => (au i g + aw i g * ‖x - vec (aM i g)‖ ^ 2) * u x -/ fun_prop
theorem trial_Hb (i) (hi : i < nB) : Trial (Hb i) := Trial.sum _ fun _ => trial_atom F H hi
theorem int_Hb (hi : i < nB) (hf : Trial f) : ∫ x, Hb i x * f x = ∑ g ∈ range nU, ∫ x, atom i g x * f x := by
  simp only [Hb, sum_mul]; /-> ⊢ ∫ (x : Space), ∑ i_1 ∈ range nU, atom i i_1 x * f x = ∑ g ∈ range nU, ∫ (x : Space), atom i g x * f x -/ exact integral_finsetSum _ fun g hg => int_m (trial_atom F H hi hg).slow hf.rapid
theorem bQ_eq (i) (hi : i < nB) (j) (hj : j < nB) : ∫ x, Hb i x * bf j x = bQ i j := by
  rw [int_Hb F H hi (trial_bf H j hj)]; refine sum_congr rfl fun g hg => ?_
  --> g : ℕ;  hg : g ∈ range nU  ⊢ ∫ (x : Space), atom i g x * bf j x = aQ i g j
  have := mom2 (add_pos (ap_pos F H hi hg) (H.1.2.1 j hj).1) (vec (aP i g)) (Bc j) (vec (aM i g)) 0 (au i g) (aw i g) 1 0
  rw [atom_eq F H hi hg]
  --> ⊢ ∫ (x : Space), (fun x => (au i g + aw i g * ‖x - vec (aM i g)‖ ^ 2) * G (ap i g) (vec (aP i g)) x) x * bf j x = aQ i g j
  simpa only [zero_mul, mul_zero, add_zero, one_mul, mul_one, zero_div, Bc, bf, vec_mid, vec_d2, aQ] using this
theorem bR0_eq (hi : i < nB) (hj : j < nB) : ∫ x, Hb i x * Hb j x = bR0 i j := by
  rw [int_Hb F H hi (trial_Hb F H j hj)]; refine sum_congr rfl fun g hg => ?_
  --> g : ℕ;  hg : g ∈ range nU  ⊢ ∫ (x : Space), atom i g x * Hb j x = ∑ h ∈ range nU, aR i g j h
  simp only [mul_comm (atom i g _)]; rw [int_Hb F H hj (trial_atom F H hi hg)]; refine sum_congr rfl fun h hh => ?_
  --> h : ℕ;  hh : h ∈ range nU  ⊢ ∫ (x : Space), atom j h x * atom i g x = aR i g j h
  simp only [← mul_comm (atom i g _)]
  --> ⊢ ∫ (x : Space), atom i g x * atom j h x = aR i g j h
  rw [atom_eq F H hi hg, atom_eq F H hj hh, mom2 (add_pos (ap_pos F H hi hg) (ap_pos F H hj hh))]
  have p0 := add_pos (ap_pos F H hi hg) (ap_pos F H hj hh)
  --> p0 : 0 < ap i g + ap j h  ⊢ (long)
  simp only [vec_mid, vec_d2, vec_in, aR]; refine congrArg₂ _ (congrArg₂ _ (congrArg _ ?_) ?_) ?_
  --> ⊢ -(ap i g * ap j h / (ap i g + ap j h)) * ∑ k ∈ range 3, (aP i g k - aP j h k) ^ 2 = ap i g * (-ap j h / (ap i g + ap j h)) * ((aP i g 0 - aP j h 0) * (aP i g 0 - aP j h 0) + (aP i g 1 - aP j h 1) * (aP i g 1 - aP j h 1) + (aP i g 2 - aP j h 2) * (aP i g 2 - aP j h 2))
  · simp only [sum_range_succ, sum_range_zero]; /-> ⊢ … * (0 + (aP i g 0 - aP j h 0) ^ 2 + (aP i g 1 - aP j h 1) ^ 2 + (aP i g 2 - aP j h 2) ^ 2) = … -/ ring
  --> ⊢ gI (ap i g + ap j h) = pi3 / ((ap i g + ap j h) * √(ap i g + ap j h))
  · rw [gI, sqrt_div' _ p0.le, div_pow, pi3, pow_succ (√(ap i g + ap j h)), sq_sqrt p0.le]
  have z {g} (k : ¬vk g = 6) (i) : aw i g = 0 := if_neg k
  split_ifs with a b b
  --> a : vk g = 6;  b : vk h = 6  ⊢ (long)
  · rfl
  --> a : vk g = 6;  b : ¬vk h = 6  ⊢ (long)
  · simp only [z b, aR1, sum_range_succ, sum_range_zero, zero_mul, mul_zero, add_zero, zero_div]; field_simp; ring
  --> a : ¬vk g = 6;  b : vk h = 6  ⊢ (long)
  · simp only [z a, aR1, sum_range_succ, sum_range_zero, zero_mul, mul_zero, add_zero, zero_div]; field_simp; ring
  --> a : ¬vk g = 6;  b : ¬vk h = 6  ⊢ (long)
  · simp [z a, z b]
theorem bR_eq (n) : ∀ i < nB, ∀ j < nB, ∫ x, Hb i x * Hb j x = bR n i j := by
  induction n with
  --> ⊢ ∀ i < nB, ∀ j < nB, ∫ (x : Space), Hb i x * Hb j x = bR 0 i j
  | zero => intro i hi j hj; /-> i : ℕ;  hi : i < nB;  j : ℕ;  hj : j < nB -/ rw [bR, if_pos rfl, bR0_eq F H hi hj]
  | succ n ih =>
    --> ih : ∀ i < nB, ∀ j < nB, ∫ (x : Space), Hb i x * Hb j x = bR n i j
    --> ⊢ ∀ i < nB, ∀ j < nB, ∫ (x : Space), Hb i x * Hb j x = bR (n + 1) i j
    intro i hi j hj; rw [bR, if_neg (by omega), Nat.add_sub_cancel]; split_ifs with a b
    --> i : ℕ;  hi : i < nB;  j : ℕ;  hj : j < nB;  a : how i j = 3
    --> ⊢ ∫ (x : Space), Hb i x * Hb j x = bR1 i j
    · rw [bR1, if_pos a, bR0_eq F H hi hj]
    --> i : ℕ;  hi : i < nB;  j : ℕ;  hj : j < nB;  a : ¬how i j = 3;  b : how i j < 3
    --> ⊢ ∫ (x : Space), Hb i x * Hb j x = bR n (pb (how i j) i) (pb (how i j) j)
    · rw [← ih _ (H.2.1 _ b i hi).1 _ (H.2.1 _ b j hj).1]; symm; rw [← MeasureTheory.integral_comp (mir (how i j))]; /-> ⊢ ∫ (x : Space), Hb (pb (how i j) i) ((mir (how i j)) x) * Hb (pb (how i j) j) ((mir (how i j)) x) = ∫ (x : Space), Hb i x * Hb j x -/ simp only [Hb_mir H b hi, Hb_mir H b hj]
    --> i : ℕ;  hi : i < nB;  j : ℕ;  hj : j < nB;  a : ¬how i j = 3;  b : ¬how i j < 3
    --> ⊢ ∫ (x : Space), Hb i x * Hb j x = bR n j i
    · rw [← ih j hj i hi]; /-> ⊢ ∫ (x : Space), Hb i x * Hb j x = ∫ (x : Space), Hb j x * Hb i x -/ simp only [mul_comm]
theorem slow_gmv : Slow gm ∧ Slow gv := by constructor <;> exact Slow.sum _ fun g hg => (temp_G (va_nonneg F H hg) _).slow.const_mul _
theorem int_gF (hf : Trial f) (hh : Trial h) : Integrable (gF f h) := (int_m (slow_gmv F H).1 (by fun_prop)).fun_add (int_m (slow_gmv F H).2 (by fun_prop))
theorem gF_bf (hi : i < nB) (hf : Trial f) : ∫ x, gF (bf i) f x = ∫ x, Hb i x * f x := by
  have t := trial_bf H i hi
  --> t : Trial (bf i)
  have r1 : Rapid fun x => ∑ k, pd (unit k) (bf i) x * pd (unit k) f x := by generalize bf i = u at *; /-> u : Space → ℝ;  t : Trial u  ⊢ Rapid fun x => ∑ k, pd (unit k) u x * pd (unit k) f x -/ fun_prop
  have r2 : Rapid fun x => bf i x * f x := by generalize bf i = u at *; /-> u : Space → ℝ;  t : Trial u;  r1 : Rapid fun x => ∑ k, pd (unit k) u x * pd (unit k) f x  ⊢ Rapid fun x => u x * f x -/ fun_prop
  have e (x) : gF (bf i) f x = ∑ g ∈ range nU, wc g * (G (va g) (Vc g) x * if vk g = 6 then ∑ k, pd (unit k) (bf i) x * pd (unit k) f x else bf i x * f x) := by
    rw [gF, gm, gv, sum_mul, sum_mul, ← sum_add_distrib]; /-> ⊢ ∑ x_1 ∈ range nU, ((if vk x_1 = 6 then wc x_1 else 0) * G (va x_1) (Vc x_1) x * … + (if vk x_1 = 6 then 0 else wc x_1) * G (va x_1) (Vc x_1) x * (bf i x * f x)) = ∑ g ∈ range nU, wc g * (G (va g) (Vc g) x * if vk g = 6 then ∑ k, pd (unit k) (bf i) x * pd (unit k) f x else bf i x * f x) -/ exact sum_congr rfl fun g _ => by split_ifs <;> ring
  simp only [e]; rw [int_Hb F H hi hf, integral_finsetSum _ fun g hg => (int_m (temp_G (va_nonneg F H hg) _).slow (r1.ite r2)).const_mul _]
  --> ⊢ ∑ i_1 ∈ range nU, ∫ (a : Space), wc i_1 * (G (va i_1) (Vc i_1) a * if vk i_1 = 6 then ∑ k, pd (unit k) (bf i) a * pd (unit k) f a else bf i a * f a) = ∑ g ∈ range nU, ∫ (x : Space), atom i g x * f x
  refine sum_congr rfl fun g hg => ?_
  --> g : ℕ;  hg : g ∈ range nU
  --> ⊢ ∫ (a : Space), wc g * (G (va g) (Vc g) a * if vk g = 6 then … else bf i a * f a) = ∫ (x : Space), atom i g x * f x
  simp only [atom, mul_assoc (wc g), integral_const_mul]; congr 1; split_ifs
  --> h✝ : vk g = 6
  --> ⊢ ∫ (a : Space), G (va g) (Vc g) a * … = ∫ (a : Space), (6 * ba i + ba i * (ba i + va g) * ‖Bc i - mid (ba i) (Bc i) (va g) (Vc g)‖ ^ 2 + -(4 * ba i * (ba i + va g)) * ‖a - mid 1 (Bc i) 1 (mid (ba i) (Bc i) (va g) (Vc g))‖ ^ 2) * (G (ba i) (Bc i) a * G (va g) (Vc g) a) * f a
  · exact G_kin (H.1.2.1 i hi).1 (va_nonneg F H hg) _ _ hf
  --> h✝ : ¬vk g = 6
  --> ⊢ ∫ (a : Space), G (va g) (Vc g) a * (bf i a * f a) = ∫ (a : Space), 1 * (G (ba i) (Bc i) a * G (va g) (Vc g) a) * f a
  · congr 1; ext x; rw [bf]; /-> x : Space  ⊢ G (va g) (Vc g) x * (G (ba i) (Bc i) x * f x) = 1 * (G (ba i) (Bc i) x * G (va g) (Vc g) x) * f x -/ ring
theorem gF_comb (c) (hf : Trial f) : ∫ x, gF (comb bf c) f x = ∫ x, comb Hb c x * f x := by
  have e (x) : gF (comb bf c) f x = ∑ i ∈ range nB, c i * gF (bf i) f x := by
    have d (k) : pd (unit k) (comb bf c) x = ∑ i ∈ range nB, c i * pd (unit k) (bf i) x := by
      unfold comb; rw [pd_sum _ fun i _ => by unfold bf; fun_prop]; /-> ⊢ ∑ i ∈ range nB, pd (unit k) (fun x => c i * bf i x) x = ∑ i ∈ range nB, c i * pd (unit k) (bf i) x -/ simp only [pd_const_mul]
    simp only [gF, d, comb, Fin.sum_univ_three, sum_mul, ← sum_add_distrib, mul_sum _ _ (gv x)]
    --> ⊢ gm x * ∑ x_1 ∈ range nB, (c x_1 * pd (unit 0) (bf x_1) x * pd (unit 0) f x + c x_1 * pd (unit 1) (bf x_1) x * pd (unit 1) f x + c x_1 * pd (unit 2) (bf x_1) x * pd (unit 2) f x) + ∑ i ∈ range nB, gv x * (c i * bf i x * f x) = ∑ x_1 ∈ range nB, c x_1 * (gm x * (pd (unit 0) (bf x_1) x * pd (unit 0) f x + pd (unit 1) (bf x_1) x * pd (unit 1) f x + pd (unit 2) (bf x_1) x * pd (unit 2) f x) + gv x * (bf x_1 x * f x))
    rw [mul_sum, ← sum_add_distrib]; /-> ⊢ ∑ x_1 ∈ range nB, (gm x * … + gv x * (c x_1 * bf x_1 x * f x)) = … -/ exact sum_congr rfl fun _ _ => by ring
  simp only [e]; rw [int_comb (trial_Hb F H) hf.rapid, integral_finsetSum _ fun i hi => (int_gF F H (trial_bf H i (mem_range.1 hi)) hf).const_mul _]
  --> ⊢ ∑ i ∈ range nB, ∫ (a : Space), c i * gF (bf i) f a = ∑ i ∈ range nB, c i * ∫ (x : Space), Hb i x * f x
  exact sum_congr rfl fun i hi => by rw [integral_const_mul, gF_bf F H (mem_range.1 hi) hf]
theorem base_gap (hf : Trial f) : gap * (∫ x, f x * f x) - ∑ i ∈ range nB, pw i * (2 * ba i / gI (ba i)) * (∫ x, bf i x * f x) ^ 2 ≤ ∫ x, gF f f x := by
  have r1 : Rapid (gradSq f) := by unfold gradSq; /-> ⊢ Rapid fun x => ∑ k, pd (unit k) f x ^ 2 -/ fun_prop
  have r2 : Rapid fun x => f x ^ 2 := by fun_prop
  have tb := trial_bf H
  --> tb : ∀ i < nB, Trial (bf i)
  have i1 := int_m (trial_comb tb pw).slow r1
  --> i1 : Integrable (fun x => comb bf pw x * gradSq f x) volume
  have i2 := int_m (trial_comb tb fun i => pw i * (2 * ba i)).slow r2
  --> i2 : Integrable (fun x => comb bf (fun i => pw i * (2 * ba i)) x * f x ^ 2) volume
  have i3 := (int_m hf.slow hf.rapid).const_mul gap
  --> i3 : Integrable (fun x => gap * (f x * f x)) volume
  have := integral_mono (i1.fun_add i3) ((int_gF F H hf hf).fun_add i2) fun x => by
    --> x : Space
    --> ⊢ comb bf pw x * gradSq f x + gap * (f x * f x) ≤ gF f f x + comb bf (fun i => pw i * (2 * ba i)) x * f x ^ 2
    have a := mul_le_mul_of_nonneg_right (oF_pos H two_pos x) (show 0 ≤ gradSq f x by unfold gradSq; /-> ⊢ 0 ≤ ∑ k, pd (unit k) f x ^ 2 -/ positivity)
    --> a : gap * ↑0 * gradSq f x ≤ oF 0 x * gradSq f x
    have b := mul_le_mul_of_nonneg_right (oF_pos H one_lt_two x) (sq_nonneg (f x))
    --> b : gap * ↑1 * f x ^ 2 ≤ oF 1 x * f x ^ 2
    rw [(oF_eq x).1] at a; rw [(oF_eq x).2] at b; simp only [gF, gradSq, ← sq, Nat.cast_zero, Nat.cast_one] at a b ⊢; /-> a : gap * 0 * ∑ k, pd (unit k) f x ^ 2 ≤ (gm x - comb bf pw x) * ∑ k, pd (unit k) f x ^ 2;  b : gap * 1 * f x ^ 2 ≤ (gv x + comb bf (fun i => pw i * (2 * ba i)) x) * f x ^ 2  ⊢ comb bf pw x * ∑ k, pd (unit k) f x ^ 2 + gap * f x ^ 2 ≤ gm x * ∑ k, pd (unit k) f x ^ 2 + gv x * f x ^ 2 + … -/ linarith
  --> this : ∫ (x : Space), comb bf pw x * gradSq f x + gap * (f x * f x) ≤ ∫ (x : Space), gF f f x + comb bf (fun i => pw i * (2 * ba i)) x * f x ^ 2
  rw [integral_add i1 i3, integral_add (int_gF F H hf hf) i2, integral_const_mul, int_comb tb r1, int_comb tb r2] at this
  --> this : (∑ i ∈ range nB, pw i * ∫ (x : Space), bf i x * gradSq f x) + gap * ∫ (a : Space), f a * f a ≤ (∫ (a : Space), gF f f a) + ∑ i ∈ range nB, pw i * (2 * ba i) * ∫ (x : Space), bf i x * f x ^ 2
  have k := sum_le_sum fun i (hi : i ∈ range nB) => mul_le_mul_of_nonneg_left (G_poincare (H.1.2.1 i (mem_range.1 hi)).1 (Bc i) hf) (H.1.2.1 i (mem_range.1 hi)).2.1
  --> k : ∑ i ∈ range nB, pw i * ((2 * ba i * ∫ (x : Space), G (ba i) (Bc i) x * f x ^ 2) - 2 * ba i / gI (ba i) * (∫ (x : Space), G (ba i) (Bc i) x * f x) ^ 2) ≤ ∑ i ∈ range nB, pw i * ∫ (x : Space), G (ba i) (Bc i) x * gradSq f x
  simp only [mul_sub, sum_sub_distrib, mul_assoc, bf] at k this ⊢; linarith
theorem glob_ineq (hf : Test f) : 0 ≤ (∫ y, gm y * ‖gr f y‖ ^ 2 + gv y * f y ^ 2) -
    ∑ s ∈ range 6, ∑ a ∈ range (nAr s), mw s a / (4 * π) * (∫ y, mv s a (idx s ‖y - P s‖) (‖y - P s‖ ^ 2) * f y) ^ 2 + ∑ k ∈ range nO, (∫ y, comb bf (xv k) y * f y) ^ 2 := by
  have tb := trial_bf H; have tH := trial_Hb F H
  --> tb : ∀ i < nB, Trial (bf i);  tH : ∀ i < nB, Trial (Hb i)
  obtain ⟨y, ey⟩ : ∃ y : ℕ → ℝ, ∀ i, ∫ x, bf i x * f x = y i := ⟨_, fun _ => rfl⟩
  obtain ⟨L, eL⟩ : ∃ L : (ℕ → ℝ) → ℝ, ∀ u, L u = ∑ a ∈ range nB, u a * y a := ⟨_, fun _ => rfl⟩
  have l1 (u v : ℕ → ℝ) : L (fun a => u a + v a) = L u + L v := by simp only [eL, add_mul, sum_add_distrib]
  have l2 (u v : ℕ → ℝ) : L (fun a => u a - v a) = L u - L v := by simp only [eL, sub_mul, sum_sub_distrib]
  have l3 (c : ℝ) (u : ℕ → ℝ) : L (fun a => c * u a) = c * L u := by simp only [eL, mul_sum, mul_assoc]
  have l4 (u : ℕ → ℕ → ℝ) : L (fun a => ∑ j ∈ range nB, u a j) = ∑ j ∈ range nB, L (u · j) := by simp only [eL, sum_mul]; /-> ⊢ ∑ x ∈ range nB, ∑ i ∈ range nB, u x i * y x = ∑ x ∈ range nB, ∑ a ∈ range nB, u a x * y a -/ exact sum_comm
  have l5 (u v : ℕ → ℝ) : quad nB (fun a b => u a * v b) y = L u * L v := by
    simp only [eL, quad, sum_mul_sum]; /-> ⊢ ∑ x ∈ range nB, ∑ x_1 ∈ range nB, y x * (u x * v x_1) * y x_1 = ∑ i ∈ range nB, ∑ j ∈ range nB, u i * y i * (v j * y j) -/ exact sum_congr rfl fun _ _ => sum_congr rfl fun _ _ => by ring
  have q : 0 ≤ quad nB _ y := H.2.2.2.2.2.2.1 y
  --> q : 0 ≤ quad nB (fun a b => ∑ i ∈ range nB, (Cm a i * T1 b i + Dm a i * T2 b i - Zm a i * T3 b i) - ∑ s ∈ range 6, ∑ n ∈ range (nAr s), mw s n / (4 * π) * (sv s n a * sv s n b) + ∑ k ∈ range nO, xv k a * xv k b) y
  simp only [quad_add, quad_sub, quad_sum, quad_mul, l5] at q
  --> q : 0 ≤ ∑ x ∈ range nB, ((((L fun a => Cm a x) * L fun b => T1 b x) + (L fun a => Dm a x) * L fun b => T2 b x) - (L fun a => Zm a x) * L fun b => T3 b x) - ∑ x ∈ range 6, ∑ x_1 ∈ range (nAr x), mw x x_1 / (4 * π) * (L (sv x x_1) * L (sv x x_1)) + ∑ x ∈ range nO, L (xv x) * L (xv x)
  obtain ⟨c, ec⟩ : ∃ c : ℕ → ℝ, ∀ i, L (Cm · i) = c i := ⟨_, fun _ => rfl⟩
  obtain ⟨d, ed⟩ : ∃ d : ℕ → ℝ, ∀ i, L (Dm · i) = d i := ⟨_, fun _ => rfl⟩
  have tc := trial_comb tb c; have td := trial_comb tb d; have tu := trial_comb tH c
  --> tc : Trial (comb bf c);  td : Trial (comb bf d);  tu : Trial (comb Hb c)
  set h := fun x => f x - comb bf c x with eh
  have th : Trial h := hf.trial.sub tc
  have ez (i) (hi : i ∈ range nB) : L (Zm · i) = ∫ x, bf i x * h x := by
    have t := tb i (mem_range.1 hi)
    --> t : Trial (bf i)
    simp only [Zm, l2, l4, l3, ec, h, mul_sub]
    --> ⊢ (L fun a => if a = i then 1 else 0) - ∑ x ∈ range nB, bS i x * c x = ∫ (x : Space), bf i x * f x - bf i x * comb bf c x
    rw [integral_sub (int_m t.slow hf.rapid) (int_m t.slow tc.rapid), ey]; congr 1
    --> ⊢ (L fun a => if a = i then 1 else 0) = y i
    · simp [eL, hi]
    --> ⊢ ∑ x ∈ range nB, bS i x * c x = ∫ (a : Space), bf i a * comb bf c a
    · simp only [mul_comm (bf i _)]; rw [int_comb tb t.rapid]
      --> ⊢ ∑ x ∈ range nB, bS i x * c x = ∑ i_1 ∈ range nB, c i_1 * ∫ (x : Space), bf i_1 x * bf i x
      exact sum_congr rfl fun j hj => by rw [← bS_eq H i (mem_range.1 hi) j (mem_range.1 hj)]; /-> j : ℕ;  hj : j ∈ range nB  ⊢ (∫ (x : Space), bf i x * bf j x) * c j = c j * ∫ (x : Space), bf j x * bf i x -/ simp only [mul_comm]
  refine q.trans (add_le_add (sub_le_sub ?_ (sum_le_sum fun s hs => sum_le_sum fun a ha => le_of_eq ?_)) (sum_le_sum fun k _ => le_of_eq ?_))
  rotate_left
  --> s : ℕ;  hs : s ∈ range 6;  a : ℕ;  ha : a ∈ range (nAr s)
  --> ⊢ … = mw s a / (4 * π) * (L (sv s a) * L (sv s a))
  · have (x : Space) : mv s a (idx s ‖x - P s‖) (‖x - P s‖ ^ 2) = comb bf (sv s a) x := by
      simp only [mv, mc, if_pos (mem_range.1 ha), comb, sv, sum_mul]; rw [sum_comm]; refine sum_congr rfl fun j hj => ?_
      --> j : ℕ;  hj : j ∈ range (nJ s)
      --> ⊢ mr s a j * rexp (-ba (bi s j) * ‖x - P s‖ ^ 2) = ∑ x_1 ∈ range nB, (if bi s j = x_1 then mr s a j else 0) * bf x_1 x
      obtain ⟨u, v, w⟩ := H.2.2.2.1 s (mem_range.1 hs) j (mem_range.1 hj)
      --> u : bi s j < nB;  v : bs (bi s j) = s;  w : ∀ k < 3, bo (bi s j) k = 0
      simp [u, bf, G, Bc, P, vec, bc, v, w]
    simp only [this]; /-> ⊢ mw s a / (4 * π) * (∫ (y : Space), comb bf (sv s a) y * f y) ^ 2 = … -/ simp only [int_comb tb hf.rapid, ey, eL, sq]
  --> k : ℕ;  x✝ : k ∈ range nO  ⊢ L (xv k) * L (xv k) = (∫ (y : Space), comb bf (xv k) y * f y) ^ 2
  · simp only [int_comb tb hf.rapid, ey, eL, sq]
  --> ⊢ ∑ x ∈ range nB, ((((L fun a => Cm a x) * L fun b => T1 b x) + (L fun a => Dm a x) * L fun b => T2 b x) - (L fun a => Zm a x) * L fun b => T3 b x) ≤ ∫ (y : Space), …
  have I {u v : Space → ℝ} (a : Trial u) (b : Trial v) (c : ℝ) := (int_m a.slow b.rapid).const_mul c
  --> I : ∀ {u v : Space → ℝ}, Trial u → Trial v → ∀ (c : ℝ), Integrable (fun x => c * (u x * v x)) volume
  have i1 := int_gF F H th th; have i2 := (int_gF F H tc th).const_mul 2; have i3 := int_gF F H tc tc
  --> i1 : Integrable (gF h h) volume;  i2 : Integrable (fun x => 2 * gF (comb bf c) h x) volume
  --> i3 : Integrable (gF (comb bf c) (comb bf c)) volume
  have split : ∫ y, gm y * ‖gr f y‖ ^ 2 + gv y * f y ^ 2 = ∫ x, gF h h x + 2 * gF (comb bf c) h x + gF (comb bf c) (comb bf c) x := by
    congr 1; ext x
    --> x : Space
    --> ⊢ gm x * ‖gr f x‖ ^ 2 + gv x * f x ^ 2 = gF h h x + 2 * gF (comb bf c) h x + gF (comb bf c) (comb bf c) x
    simp only [gF, eh, gr_sq, gradSq, pd_sub (hf.differentiable x) (show DifferentiableAt ℝ (comb bf c) x by unfold comb bf; fun_prop), Fin.sum_univ_three]; ring
  rw [split, integral_add (i1.fun_add i2) i3, integral_add i1 i2, integral_const_mul, gF_comb F H c th, gF_comb F H c tc, int_comb2 tH tb (bQ_eq F H)]
  --> ⊢ … ≤ ((∫ (a : Space), gF h h a) + 2 * ∫ (x : Space), comb Hb c x * h x) + ∑ i ∈ range nB, c i * ∑ j ∈ range nB, bQ i j * c j
  have j1 := (I td th 2).fun_add (I tu td (2 / gap)); have j2 := (I tu th 2).fun_add (I th th gap); have j3 := (I tu tu (1 / gap)).fun_add (I td td (1 / gap))
  --> j1 : Integrable (fun i => 2 * (comb bf d i * h i) + 2 / gap * (comb Hb c i * comb bf d i)) volume
  --> j2 : Integrable (fun i => 2 * (comb Hb c i * h i) + gap * (h i * h i)) volume
  --> j3 : Integrable (fun i => 1 / gap * (comb Hb c i * comb Hb c i) + 1 / gap * (comb bf d i * comb bf d i)) volume
  have sqr := integral_mono j1 (j2.fun_add j3) fun x => by
    --> x : Space
    --> ⊢ 2 * (comb bf d x * h x) + 2 / gap * (comb Hb c x * comb bf d x) ≤ 2 * (comb Hb c x * h x) + gap * (h x * h x) + (1 / gap * (comb Hb c x * comb Hb c x) + 1 / gap * (comb bf d x * comb bf d x))
    dsimp only; linear_combination amgm (comb bf d x - comb Hb c x) (h x) H.1.1
  --> sqr : ∫ (x : Space), 2 * (comb bf d x * h x) + 2 / gap * (comb Hb c x * comb bf d x) ≤ ∫ (x : Space), 2 * (comb Hb c x * h x) + gap * (h x * h x) + (1 / gap * (comb Hb c x * comb Hb c x) + 1 / gap * (comb bf d x * comb bf d x))
  rw [integral_add j2 j3, integral_add (I td th _) (I tu td _), integral_add (I tu th _) (I th th _), integral_add (I tu tu _) (I td td _)] at sqr
  --> sqr : (∫ (a : Space), 2 * (comb bf d a * h a)) + ∫ (a : Space), 2 / gap * (comb Hb c a * comb bf d a) ≤ ((∫ (a : Space), 2 * (comb Hb c a * h a)) + ∫ (a : Space), gap * (h a * h a)) + ((∫ (a : Space), 1 / gap * (comb Hb c a * comb Hb c a)) + ∫ (a : Space), 1 / gap * (comb bf d a * comb bf d a))
  simp only [integral_const_mul] at sqr
  --> sqr : (2 * ∫ (a : Space), comb bf d a * h a) + 2 / gap * ∫ (a : Space), comb Hb c a * comb bf d a ≤ ((2 * ∫ (a : Space), comb Hb c a * h a) + gap * ∫ (a : Space), h a * h a) + ((1 / gap * ∫ (a : Space), comb Hb c a * comb Hb c a) + 1 / gap * ∫ (a : Space), comb bf d a * comb bf d a)
  rw [int_comb2 tH tb (bQ_eq F H), int_comb2 tH tH (bR_eq F H 9), int_comb2 tb tb (bS_eq H), int_comb tb th.rapid] at sqr
  --> sqr : (2 * ∑ i ∈ range nB, d i * ∫ (x : Space), bf i x * h x) + 2 / gap * ∑ i ∈ range nB, c i * ∑ j ∈ range nB, bQ i j * d j ≤ … + (1 / gap * ∑ i ∈ range nB, c i * ∑ j ∈ range nB, bR 9 i j * c j + 1 / gap * ∑ i ∈ range nB, d i * ∑ j ∈ range nB, bS i j * d j)
  have bg := base_gap F H th
  --> bg : (gap * ∫ (x : Space), h x * h x) - ∑ i ∈ range nB, pw i * (2 * ba i / gI (ba i)) * (∫ (x : Space), bf i x * h x) ^ 2 ≤ ∫ (x : Space), gF h h x
  rw [sum_congr rfl (g := fun i => c i * (∑ j ∈ range nB, bQ i j * c j) - 1 / gap * (c i * ∑ j ∈ range nB, bR 9 i j * c j) + 2 / gap * (c i * ∑ j ∈ range nB, bQ i j * d j) +
    2 * (d i * ∫ x, bf i x * h x) - 1 / gap * (d i * ∑ j ∈ range nB, bS i j * d j) - pw i * (2 * ba i / gI (ba i)) * (∫ x, bf i x * h x) ^ 2) fun i hi => by
      --> i : ℕ;  hi : i ∈ range nB  ⊢ (long)
      simp only [T1, T2, T3, l1, l2, l3, l4, ec, ed, ez i hi]
      simp only [QR, sub_mul, sum_sub_distrib, mul_assoc (1 / gap), ← mul_sum]; ring]
  --> ⊢ ∑ i ∈ range nB, (c i * ∑ j ∈ range nB, bQ i j * c j - 1 / gap * (c i * ∑ j ∈ range nB, bR 9 i j * c j) + 2 / gap * (c i * ∑ j ∈ range nB, bQ i j * d j) + 2 * (d i * ∫ (x : Space), bf i x * h x) - 1 / gap * (d i * ∑ j ∈ range nB, bS i j * d j) - pw i * (2 * ba i / gI (ba i)) * (∫ (x : Space), bf i x * h x) ^ 2) ≤ …
  simp only [sum_add_distrib, sum_sub_distrib, ← mul_sum]; linarith
end W
end
end

-- Module HF
def HF.Facts : Prop :=
  ((∀ «p» : ℕ, «p» < (Numerics.«nH») → ((0 : ℝ) < (Numerics.«ha» «p»))) ∧ (∀ «i» : ℕ, «i» < (7 : ℕ) → ((0 : ℝ) < (Numerics.«hW» «i» «i»)))) ∧
  True
section
noncomputable section
namespace W
open QM Numerics Finset Real
theorem tri_sum (n : ℕ) (f : ℕ → ℕ → ℝ) : ∑ p ∈ range n, ∑ q ∈ range n, f p q = ∑ p ∈ range n, ∑ q ∈ range (p + 1), (f p q + if q < p then f q p else 0) := …  -- left out, as it's much like another proof
theorem boys0_eq (x) : boys0 x = boys 0 x := by
  unfold boys0; split_ifs with h; /-> h : x < 1e-2  ⊢ boys 0 x = boys 0 x -/ · rfl
  --> h : ¬x < 1e-2  ⊢ √π / 2 * erf √x / √x = boys 0 x
  have x0 : 0 < x := by linarith
  have := softCoulomb_eq_boys 1 √x
  --> this : softCoulomb 1 √x = 2 * 1 / √π * boys 0 (1 ^ 2 * √x ^ 2)
  rw [softCoulomb_eq_erf _ (by positivity), sq_sqrt x0.le] at this
  --> this : erf (1 * √x) / √x = 2 * 1 / √π * boys 0 (1 ^ 2 * x)
  simp only [one_mul, one_pow] at this; rw [mul_div_assoc, this]; /-> this : erf √x / √x = 2 * 1 / √π * boys 0 x  ⊢ √π / 2 * (2 * 1 / √π * boys 0 x) = boys 0 x -/ field_simp
theorem G_herm (a A x) : G a A x = hermiteGauss a ![0, 0, 0] (A - x) := by
  have : qm_gauss_derivative 0 = fun _ _ => 1 := by funext a b; rw [qm_gauss_derivative]; simp
  simp [G, hermiteGauss, Fin.prod_univ_three, norm_sub_rev, this]
def hb (p : ℕ) : Space → ℝ := G (ha p) (vec (hx p))
variable (H : HF.Facts) {p q r s : ℕ}
include H
theorem hb_mul (hp : p < nH) (hq : q < nH) (x) : hb p x * hb q x = hK p q * G (ha p + ha q) (vec (hM p q)) x := by
  rw [hb, hb, G_mul (add_pos (H.1.1 p hp) (H.1.1 q hq)), vec_mid, vec_d2]; /-> ⊢ rexp (-(ha p * ha q / (ha p + ha q)) * ∑ k ∈ range 3, (hx p k - hx q k) ^ 2) * G (ha p + ha q) (vec fun k => (ha p * hx p k + ha q * hx q k) / (ha p + ha q)) x = … -/ rfl
theorem htwo_eq (hp : p < nH) (hq : q < nH) (hr : r < nH) (hs : s < nH) : ∫ y, ∫ z, (hb p * hb q) y * (hb r * hb s) z / ‖y - z‖ = htwo p q r s := by
  simp only [Pi.mul_apply, hb_mul H hp hq, hb_mul H hr hs, mul_mul_mul_comm (hK p q), mul_div_assoc (hK p q * _), integral_const_mul, G_herm]
  --> ⊢ hK p q * hK r s * ∫ (a : Space) (a_1 : Space), hermiteGauss (ha p + ha q) ![0, 0, 0] (vec (hM p q) - a) * hermiteGauss (ha r + ha s) ![0, 0, 0] (vec (hM r s) - a_1) / ‖a - a_1‖ = htwo p q r s
  rw [hermiteGauss_repulsion (add_pos (H.1.1 p hp) (H.1.1 q hq)) (add_pos (H.1.1 r hr) (H.1.1 s hs)), show (![0, 0, 0] + ![0, 0, 0] : Fin 3 → ℕ) = ![0, 0, 0] by decide,
    hermiteCoulomb_zero, ← Sphere.norm_sq, vec_d2]
  --> ⊢ hK p q * hK r s * (2 * π ^ 2 * √(π / (ha p + ha q + (ha r + ha s))) / ((ha p + ha q) * (ha r + ha s)) * ((-1) ^ (![0, 0, 0] 0 + ![0, 0, 0] 1 + ![0, 0, 0] 2) * ((-2 * ((ha p + ha q) * (ha r + ha s) / (ha p + ha q + (ha r + ha s)))) ^ 0 * boys 0 ((ha p + ha q) * (ha r + ha s) / (ha p + ha q + (ha r + ha s)) * ∑ k ∈ range 3, (hM p q k - hM r s k) ^ 2)))) = htwo p q r s
  simp [htwo, boys0_eq]
theorem hone_eq (hp : p < nH) (hq : q < nH) : form₁ (fun y => -(nuclei.map fun n => n.1 / ‖y - n.2‖).sum) (hb p) (hb q) = hone p q := by
  have a := H.1.1 p hp; have b := H.1.1 q hq
  --> a : 0 < ha p;  b : 0 < ha q
  have t1 : Trial (hb p) := trial_G a _; have t2 : Trial (hb q) := trial_G b _
  rw [nuclei_eq]; simp only [sum_nucleiOf, form₁, neg_mul, ← sub_eq_add_neg, ← sum_div, sum_mul]
  --> ⊢ ∫ (x : Space), (∑ i, pd (unit i) (hb p) x * pd (unit i) (hb q) x) / 2 - ∑ i ∈ range 6, nZ i / ‖x - !₂[nX i 0, nX i 1, nX i 2]‖ * (hb p x * hb q x) = hone p q
  rw [integral_sub, integral_div, integral_finsetSum (range 6)]
  rotate_left
  --> ⊢ ∀ i ∈ range 6, Integrable (fun a => nZ i / ‖a - !₂[nX i 0, nX i 1, nX i 2]‖ * (hb p a * hb q a)) volume
  iterate 3 (generalize hb p = u at *; generalize hb q = v at *; fun_prop)
  --> ⊢ (∫ (a : Space), ∑ i, pd (unit i) (hb p) a * pd (unit i) (hb q) a) / 2 - ∑ i ∈ range 6, ∫ (a : Space), nZ i / ‖a - !₂[nX i 0, nX i 1, nX i 2]‖ * (hb p a * hb q a) = hone p q
  refine congrArg₂ _ ?_ (sum_congr rfl fun s _ => ?_)
  --> ⊢ … = hm p q * (3 - 2 * hm p q * hd p q) * hS p q
  · have k := G_kin a le_rfl (vec (hx p)) 0 t2
    --> k : ∫ (x : Space), G 0 0 x * ∑ k, pd (unit k) (G (ha p) (vec (hx p))) x * pd (unit k) (hb q) x = ∫ (x : Space), (6 * ha p + ha p * (ha p + 0) * ‖vec (hx p) - mid (ha p) (vec (hx p)) 0 0‖ ^ 2 + -(4 * ha p * (ha p + 0)) * ‖x - mid 1 (vec (hx p)) 1 (mid (ha p) (vec (hx p)) 0 0)‖ ^ 2) * (G (ha p) (vec (hx p)) x * G 0 0 x) * hb q x
    have e1 (A : Space) : mid (ha p) A 0 0 = A := by simp [mid, a.ne']
    have e2 (A : Space) : mid 1 A 1 A = A := by unfold mid; /-> ⊢ (1 + 1)⁻¹ • (1 • A + 1 • A) = A -/ module
    have m := mom2 (add_pos a b) (vec (hx p)) (vec (hx q)) (vec (hx p)) 0 (6 * ha p) (-(4 * ha p * ha p)) 1 0
    simp only [e1, e2, show ∀ x, G 0 0 x = 1 by simp [G], one_mul, mul_one, sub_self, norm_zero, zero_pow two_ne_zero, mul_zero, zero_mul, zero_div, add_zero] at k m
    --> k : ∫ (x : Space), … = ∫ (x : Space), (6 * ha p + -(4 * ha p * ha p) * ‖x - vec (hx p)‖ ^ 2) * G (ha p) (vec (hx p)) x * hb q x
    --> m : ∫ (x : Space), (6 * ha p + -(4 * ha p * ha p) * ‖x - vec (hx p)‖ ^ 2) * G (ha p) (vec (hx p)) x * G (ha q) (vec (hx q)) x = rexp (-(ha p * ha q / (ha p + ha q)) * ‖vec (hx p) - vec (hx q)‖ ^ 2) * gI (ha p + ha q) * (6 * ha p + -(4 * ha p * ha p) * (3 / (2 * (ha p + ha q)) + ‖mid (ha p) (vec (hx p)) (ha q) (vec (hx q)) - vec (hx p)‖ ^ 2))
    unfold hb at *; rw [k, m]; simp only [vec_mid, vec_d2, hS, hK, hm, hd]; generalize exp _ = E
    --> t1 : Trial (G (ha p) (vec (hx p)));  t2 : Trial (G (ha q) (vec (hx q)))
    --> k : ∫ (x : Space), ∑ k, … * pd (unit k) (G (ha q) (vec (hx q))) x = ∫ (x : Space), … * G (ha q) (vec (hx q)) x
    --> E : ℝ
    --> ⊢ E * gI (ha p + ha q) * (6 * ha p + -(4 * ha p * ha p) * (3 / (2 * (ha p + ha q)) + ∑ k ∈ range 3, ((ha p * hx p k + ha q * hx q k) / (ha p + ha q) - hx p k) ^ 2)) / 2 = ha p * ha q / (ha p + ha q) * (3 - 2 * (ha p * ha q / (ha p + ha q)) * ∑ k ∈ range 3, (hx p k - hx q k) ^ 2) * (E * gI (ha p + ha q))
    simp only [sum_range_succ, sum_range_zero]; field_simp; ring
  --> s : ℕ;  x✝ : s ∈ range 6
  --> ⊢ ∫ (a : Space), nZ s / ‖a - !₂[nX s 0, nX s 1, nX s 2]‖ * (hb p a * hb q a) = nZ s * hK p q * (2 * π / (ha p + ha q) * boys 0 ((ha p + ha q) * ∑ k ∈ range 3, (hM p q k - nX s k) ^ 2))
  · have k := hermiteGauss_coulomb (l := ![0, 0, 0]) (P := vec (hM p q)) (C := vec (nX s)) (add_pos a b)
    --> k : ∫ (x : Space), 1 / ‖x - vec (nX s)‖ * hermiteGauss (ha p + ha q) ![0, 0, 0] (vec (hM p q) - x) = 2 * π / (ha p + ha q) * hermiteCoulomb 0 (ha p + ha q) ![0, 0, 0] (vec (hM p q) - vec (nX s))
    rw [hermiteCoulomb_zero, ← Sphere.norm_sq, vec_d2, pow_zero, one_mul] at k
    --> k : … = 2 * π / (ha p + ha q) * boys 0 ((ha p + ha q) * ∑ k ∈ range 3, (hM p q k - nX s k) ^ 2)
    rw [← k, ← integral_const_mul]; congr 1; ext x; rw [hb_mul H hp hq, G_herm]; unfold vec; /-> x : Space  ⊢ nZ s / ‖x - !₂[nX s 0, nX s 1, nX s 2]‖ * (hK p q * hermiteGauss (ha p + ha q) ![0, 0, 0] (!₂[hM p q 0, hM p q 1, hM p q 2] - x)) = nZ s * hK p q * (1 / ‖x - !₂[nX s 0, nX s 1, nX s 2]‖ * hermiteGauss (ha p + ha q) ![0, 0, 0] (!₂[hM p q 0, hM p q 1, hM p q 2] - x)) -/ ring
theorem energy_up : E0 14 ≤ nuclearRepulsion nuclei + Eup := by
  have t (p) (h : p < nH) : Trial (hb p) := trial_G (H.1.1 p h) _
  have o : Orbitals 7 (combine nH hb hU) := orbitals_of_gramSchmidt t hS hC hW
    (fun p hp q hq => by simp only [hb_mul H hp hq, integral_const_mul, int_G (add_pos (H.1.1 p hp) (H.1.1 q hq)), hS])
    (fun j _ i _ => by rw [hW]) (fun i p => by rw [hU]) H.1.2
  obtain ⟨tr, pa, no⟩ := occupy_spec (N := 14) o o rfl
  --> tr : Trial (occupy 14 7 (combine nH hb hU) (combine nH hb hU))
  --> pa : Pauli 7 (occupy 14 7 (combine nH hb hU) (combine nH hb hU))
  --> no : ∫ (x : Config 14), occupy 14 7 (combine nH hb hU) (combine nH hb hU) x ^ 2 = 1
  refine (regular_molecule 14 7 nuclei).groundEnergy_le ((smoothable_pauli 7).admits tr pa) (by rw [no]; exact one_pos) (le_of_eq ?_)
  --> ⊢ (molecule 14 7 nuclei).energy (occupy 14 7 (combine nH hb hU) (combine nH hb hU)) = (nuclearRepulsion nuclei + Eup) * ∫ (x : Config 14), occupy 14 7 (combine nH hb hU) (combine nH hb hU) x ^ 2
  rw [no, mul_one, ← form_self, (elements_molecule 14 7 nuclei).density t (P := hP) (Q := hP) o o rfl (fun _ _ => rfl) (fun _ _ => rfl), add_assoc, Eup]
  refine congrArg _ (congrArg₂ _ (sum_congr rfl fun p hp => sum_congr rfl fun q hq => by rw [hone_eq H (mem_range.1 hp) (mem_range.1 hq)]) (congrArg (· / 2) ?_))
  --> ⊢ ∑ p ∈ range nH, ∑ q ∈ range nH, ∑ r ∈ range nH, ∑ s ∈ range nH, ((hP p q + hP p q) * (hP r s + hP r s) - hP p s * hP q r - hP p s * hP q r) * ∫ (y : Space) (z : Space), (hb p * hb q) y * (hb r * hb s) z / ‖y - z‖ = ∑ p ∈ range nH, ∑ q ∈ range (p + 1), ∑ r ∈ range nH, ∑ s ∈ range (r + 1), (hG2 p q r s + if q < p then hG2 q p r s else 0) * htwo p q r s
  rw [tri_sum]; refine sum_congr rfl fun p hp => sum_congr rfl fun q hq => ?_
  --> p : ℕ;  hp : p ∈ range nH;  q : ℕ;  hq : q ∈ range (p + 1)
  --> ⊢ ((∑ r ∈ range nH, …) + if q < p then ∑ r ∈ range nH, ∑ s ∈ range nH, ((hP q p + hP q p) * (hP r s + hP r s) - hP q s * hP p r - hP q s * hP p r) * ∫ (y : Space) (z : Space), (hb q * hb p) y * (hb r * hb s) z / ‖y - z‖ else 0) = …
  simp only [ite_sum_zero, ← sum_add_distrib]
  --> ⊢ ∑ x ∈ range nH, ∑ x_1 ∈ range nH, ((((hP p q + hP p q) * (hP x x_1 + hP x x_1) - hP p x_1 * hP q x - hP p x_1 * hP q x) * ∫ (y : Space) (z : Space), (hb p * hb q) y * (hb x * hb x_1) z / ‖y - z‖) + if q < p then ((hP q p + hP q p) * (hP x x_1 + hP x x_1) - hP q x_1 * hP p x - hP q x_1 * hP p x) * ∫ (y : Space) (z : Space), (hb q * hb p) y * (hb x * hb x_1) z / ‖y - z‖ else 0) = …
  rw [tri_sum]; refine sum_congr rfl fun r hr => sum_congr rfl fun s hs => ?_
  --> r : ℕ;  hr : r ∈ range nH;  s : ℕ;  hs : s ∈ range (r + 1)  ⊢ (long)
  simp only [mem_range] at *
  --> hp : p < nH;  hq : q < p + 1;  hr : r < nH;  hs : s < r + 1  ⊢ (long)
  rw [mul_comm (hb q) (hb p), mul_comm (hb s) (hb r), htwo_eq H hp (by omega) hr (by omega)]
  simp only [hG2, hG]; split_ifs <;> ring
end W
end
end

-- Module Fluct
section
/-! The uncertainty principle for the charge fluctuations of a core pair. -/
noncomputable section
namespace W
open QM Finset Fock
open scoped RealInnerProductSpace
section
variable {V : Type*} [SeminormedAddCommGroup V] [InnerProductSpace ℝ V]
theorem qubits (a c : ℕ → Module.End ℝ V) (adj : ∀ p u w, ⟪c p u, w⟫ = ⟪u, a p w⟫) (aa : ∀ p q u, a p (a q u) = -a q (a p u)) (cc : ∀ p q u, c p (c q u) = -c q (c p u))
    (ac : ∀ p q u, a p (c q u) = (if p = q then u else 0) - c q (a p u)) {Ψ : V} (no : ⟪Ψ, Ψ⟫ = 1) (d : ℝ) :
    ‖c 1 (a 0 Ψ) - c 0 (a 1 Ψ) + (c 3 (a 2 Ψ) - c 2 (a 3 Ψ))‖ ^ 2 + d * (⟪a 0 Ψ, a 0 Ψ⟫ - ⟪a 1 Ψ, a 1 Ψ⟫ + (⟪a 2 Ψ, a 2 Ψ⟫ - ⟪a 3 Ψ, a 3 Ψ⟫)) ≤ 2 + 2 * √(1 + d ^ 2) := by
  have adj' (p u w) : ⟪a p u, w⟫ = ⟪u, c p w⟫ := by rw [real_inner_comm, ← adj, real_inner_comm]
  have z {u : V} (h : u = -u) : u = 0 := by linear_combination (norm := module) (1 / 2 : ℝ) • h
  have a0 (p u) := z (aa p p u); have c0 (p u) := z (cc p p u)
  --> a0 : ∀ (p : ℕ) (u : V), (a p) ((a p) u) = 0;  c0 : ∀ (p : ℕ) (u : V), (c p) ((c p) u) = 0
  have a1 (p q u) (_ : q < p) := aa p q u; have c1 (p q u) (_ : q < p) := cc p q u
  --> a1 : ∀ (p q : ℕ) (u : V), q < p → (a p) ((a q) u) = -(a q) ((a p) u)
  --> c1 : ∀ (p q : ℕ) (u : V), q < p → (c p) ((c q) u) = -(c q) ((c p) u)
  have r2 := Real.sq_sqrt (show 0 ≤ 1 + d ^ 2 by positivity); have r0 : 0 < √(1 + d ^ 2) := by positivity
  --> r2 : √(1 + d ^ 2) ^ 2 = 1 + d ^ 2
  generalize √(1 + d ^ 2) = r at *
  --> r : ℝ;  r2 : r ^ 2 = 1 + d ^ 2;  r0 : 0 < r  ⊢ … ≤ 2 + 2 * r
  let Y (p q : ℕ) (u : V) := c q (a p u) - c p (a q u)
  let Z (p q : ℕ) (u : V) := c p (a p u) - c q (a q u)
  have n (u : V) := real_inner_self_nonneg (x := u)
  --> n : ∀ (u : V), 0 ≤ ⟪u, u⟫
  have e : (∀ u, ⟪Y 0 1 u, Y 0 1 u⟫ + ⟪a 0 (a 1 u), a 0 (a 1 u)⟫ + ⟪c 0 (c 1 u), c 0 (c 1 u)⟫ = ⟪u, u⟫) ∧
      ⟪Y 2 3 Ψ, Y 2 3 Ψ⟫ + ⟪a 2 (a 3 Ψ), a 2 (a 3 Ψ)⟫ + ⟪c 2 (c 3 Ψ), c 2 (c 3 Ψ)⟫ = ⟪Ψ, Ψ⟫ ∧ ⟪Z 0 1 Ψ, Z 0 1 Ψ⟫ = ⟪Y 0 1 Ψ, Y 0 1 Ψ⟫ ∧ ⟪Z 2 3 Ψ, Z 2 3 Ψ⟫ = ⟪Y 2 3 Ψ, Y 2 3 Ψ⟫ ∧
      ⟪Y 0 1 (Y 2 3 Ψ), Z 0 1 Ψ + Z 2 3 Ψ⟫ + ⟪Z 0 1 Ψ + Z 2 3 Ψ, Y 0 1 (Y 2 3 Ψ)⟫ = 0 ∧ ⟪Y 0 1 Ψ, Y 2 3 Ψ⟫ = -⟪Ψ, Y 0 1 (Y 2 3 Ψ)⟫ ∧
      ⟪a 0 Ψ, a 0 Ψ⟫ - ⟪a 1 Ψ, a 1 Ψ⟫ + (⟪a 2 Ψ, a 2 Ψ⟫ - ⟪a 3 Ψ, a 3 Ψ⟫) = ⟪Ψ, Z 0 1 Ψ + Z 2 3 Ψ⟫ := by
    refine ⟨fun u => ?_, ?_, ?_, ?_, ?_, ?_, ?_⟩ <;> simp only [Y, Z, map_sub, inner_add_left, inner_sub_left, adj, adj'] <;>
      simp (disch := decide) only [ac, a0, c0, a1, c1, if_true, if_neg, map_add, map_sub, map_neg, map_zero, inner_add_right, inner_sub_right, inner_neg_right, inner_zero_right] <;> ring
  obtain ⟨e1, e2, e3, e4, e5, e6, e7⟩ := e
  --> e1 : ∀ (u : V), ⟪Y 0 1 u, Y 0 1 u⟫ + ⟪(a 0) ((a 1) u), (a 0) ((a 1) u)⟫ + ⟪(c 0) ((c 1) u), (c 0) ((c 1) u)⟫ = ⟪u, u⟫
  --> e2 : ⟪Y 2 3 Ψ, Y 2 3 Ψ⟫ + ⟪(a 2) ((a 3) Ψ), (a 2) ((a 3) Ψ)⟫ + ⟪(c 2) ((c 3) Ψ), (c 2) ((c 3) Ψ)⟫ = ⟪Ψ, Ψ⟫
  --> e3 : ⟪Z 0 1 Ψ, Z 0 1 Ψ⟫ = ⟪Y 0 1 Ψ, Y 0 1 Ψ⟫;  e4 : ⟪Z 2 3 Ψ, Z 2 3 Ψ⟫ = ⟪Y 2 3 Ψ, Y 2 3 Ψ⟫
  --> e5 : ⟪Y 0 1 (Y 2 3 Ψ), Z 0 1 Ψ + Z 2 3 Ψ⟫ + ⟪Z 0 1 Ψ + Z 2 3 Ψ, Y 0 1 (Y 2 3 Ψ)⟫ = 0
  --> e6 : ⟪Y 0 1 Ψ, Y 2 3 Ψ⟫ = -⟪Ψ, Y 0 1 (Y 2 3 Ψ)⟫
  --> e7 : ⟪(a 0) Ψ, (a 0) Ψ⟫ - ⟪(a 1) Ψ, (a 1) Ψ⟫ + (⟪(a 2) Ψ, (a 2) Ψ⟫ - ⟪(a 3) Ψ, (a 3) Ψ⟫) = ⟪Ψ, Z 0 1 Ψ + Z 2 3 Ψ⟫
  have y1 (u) : ⟪Y 0 1 u, Y 0 1 u⟫ ≤ ⟪u, u⟫ := by linarith [e1 u, n (a 0 (a 1 u)), n (c 0 (c 1 u))]
  have y2 : ⟪Y 2 3 Ψ, Y 2 3 Ψ⟫ ≤ 1 := by linarith [n (a 2 (a 3 Ψ)), n (c 2 (c 3 Ψ))]
  have zz : ⟪Z 0 1 Ψ + Z 2 3 Ψ, Z 0 1 Ψ + Z 2 3 Ψ⟫ ≤ 4 := by
    have := n (Z 0 1 Ψ - Z 2 3 Ψ); rw [real_inner_sub_sub_self] at this; rw [real_inner_add_add_self]; /-> this : 0 ≤ ⟪Z 0 1 Ψ, Z 0 1 Ψ⟫ - 2 * ⟪Z 0 1 Ψ, Z 2 3 Ψ⟫ + ⟪Z 2 3 Ψ, Z 2 3 Ψ⟫  ⊢ ⟪Z 0 1 Ψ, Z 0 1 Ψ⟫ + 2 * ⟪Z 0 1 Ψ, Z 2 3 Ψ⟫ + ⟪Z 2 3 Ψ, Z 2 3 Ψ⟫ ≤ 4 -/ linarith [y1 Ψ]
  have ww := (y1 _).trans y2
  --> ww : ⟪Y 0 1 (Y 2 3 Ψ), Y 0 1 (Y 2 3 Ψ)⟫ ≤ 1
  change ‖Y 0 1 Ψ + Y 2 3 Ψ‖ ^ 2 + _ ≤ _
  --> ⊢ ‖Y 0 1 Ψ + Y 2 3 Ψ‖ ^ 2 + … ≤ 2 + 2 * r
  rw [← real_inner_self_eq_norm_sq, real_inner_add_add_self, e6, e7]
  --> ⊢ ⟪Y 0 1 Ψ, Y 0 1 Ψ⟫ + 2 * -⟪Ψ, Y 0 1 (Y 2 3 Ψ)⟫ + ⟪Y 2 3 Ψ, Y 2 3 Ψ⟫ + d * ⟪Ψ, Z 0 1 Ψ + Z 2 3 Ψ⟫ ≤ 2 + 2 * r
  generalize Z 0 1 Ψ + Z 2 3 Ψ = v at *; generalize Y 0 1 (Y 2 3 Ψ) = w at *
  --> v : V
  --> e7 : ⟪(a 0) Ψ, (a 0) Ψ⟫ - ⟪(a 1) Ψ, (a 1) Ψ⟫ + (⟪(a 2) Ψ, (a 2) Ψ⟫ - ⟪(a 3) Ψ, (a 3) Ψ⟫) = ⟪Ψ, v⟫
  --> zz : ⟪v, v⟫ ≤ 4;  w : V;  e6 : ⟪Y 0 1 Ψ, Y 2 3 Ψ⟫ = -⟪Ψ, w⟫;  ww : ⟪w, w⟫ ≤ 1
  --> e5 : ⟪w, v⟫ + ⟪v, w⟫ = 0
  --> ⊢ ⟪Y 0 1 Ψ, Y 0 1 Ψ⟫ + 2 * -⟪Ψ, w⟫ + ⟪Y 2 3 Ψ, Y 2 3 Ψ⟫ + d * ⟪Ψ, v⟫ ≤ 2 + 2 * r
  have k := n ((2 * r) • Ψ + (2:ℝ) • w - d • v)
  --> k : 0 ≤ ⟪(2 * r) • Ψ + 2 • w - d • v, (2 * r) • Ψ + 2 • w - d • v⟫
  simp only [inner_add_left, inner_add_right, inner_sub_left, inner_sub_right, real_inner_smul_left, real_inner_smul_right, real_inner_comm Ψ, no] at k
  --> k : 0 ≤ 2 * r * (2 * r * 1) + 2 * r * (2 * ⟪Ψ, w⟫) - 2 * r * (d * ⟪Ψ, v⟫) + (2 * (2 * r * ⟪Ψ, w⟫) + 2 * (2 * ⟪w, w⟫) - 2 * (d * ⟪v, w⟫)) - (d * (2 * r * ⟪Ψ, v⟫) + d * (2 * ⟪w, v⟫) - d * (d * ⟪v, v⟫))
  refine le_of_mul_le_mul_left ?_ r0
  --> ⊢ r * (⟪Y 0 1 Ψ, Y 0 1 Ψ⟫ + 2 * -⟪Ψ, w⟫ + ⟪Y 2 3 Ψ, Y 2 3 Ψ⟫ + d * ⟪Ψ, v⟫) ≤ r * (2 + 2 * r)
  linear_combination k / 4 + r * (y1 Ψ + y2 + no) + ww + d ^ 2 / 4 * zz - d / 2 * e5 - r2
end
variable {N : ℕ} {ψ : Config N → ℝ} {f g B : Space → ℝ}
theorem destroy_two (s) (hf : Rapid f) (hg : Rapid g) (c : ℝ) (Φ) : destroy s (fun y => f y + c * g y) Φ = destroy s f Φ + c • destroy s g Φ := by
  simpa using destroy_sum s Φ (I := univ) (F := ![f, g]) (by simp [hf, hg]) ![1, c]
def occ (ψ : Config N → ℝ) (f : Space → ℝ) : ℝ := ∑ i, rdm₁ ψ i f f
theorem fluct (T : Test ψ) (pa : Pauli 7 ψ) (no : ∫ x, ψ x ^ 2 = 1) (hf : Rapid f) (hg : Rapid g) (ff : ∫ y, f y * f y = 1) (gg : ∫ y, g y * g y = 1) (fg : ∫ y, f y * g y = 0)
    (mB : Measurable B) {C : ℝ} (hC : ∀ y, |B y| ≤ C) (q t d : ℝ) :
    t / 4 * (occ ψ (fun y => B y * g y + (t * d / 2 + 1) * f y) - occ ψ (fun y => B y * g y + (t * d / 2 - 1) * f y) -
      occ ψ (fun y => B y * f y + (t * d / 2 + 1) * g y) + occ ψ (fun y => B y * f y + (t * d / 2 - 1) * g y)) - t ^ 2 * (1 + √(1 + d ^ 2)) ≤
    ∫ x, (∑ i, B (x i) - q) ^ 2 / 2 * ψ x ^ 2 := by
  have R := T.rapid
  --> R : Rapid ψ
  have sB := Slow.of_bounded mB C hC
  --> sB : Slow B
  have Bf : Rapid fun y => B y * f y := by fun_prop
  have Bg : Rapid fun y => B y * g y := by fun_prop
  have oc {f g : Space → ℝ} (hf : Rapid f) (hg : Rapid g) (c : ℝ) : occ ψ (fun y => f y + c * g y) =
      ∑ s ∈ range 2, ⟪destroy s f (embed 7 ψ) + c • destroy s g (embed 7 ψ), destroy s f (embed 7 ψ) + c • destroy s g (embed 7 ψ)⟫ := by
    rw [occ, sum_by_spin 7]; refine sum_congr rfl fun s _ => ?_
    --> s : ℕ;  x✝ : s ∈ range 2
    --> ⊢ (∑ i with spin 7 i = s, rdm₁ ψ i (fun y => f y + c * g y) fun y => f y + c * g y) = …
    rw [← destroy_two s hf hg, inner_destroy₁ s pa R (by fun_prop) (by fun_prop), spinRdm₁]
  have n1 : ⟪embed 7 ψ, embed 7 ψ⟫ = 1 := by rw [inner_embed pa R R, ← no]; /-> ⊢ ∫ (x : Config N), ψ x * ψ x = ∫ (x : Config N), ψ x ^ 2 -/ simp only [sq]
  have gf : ∫ y, g y * f y = 0 := by simpa only [mul_comm] using fg
  have k := qubits (fun p => destroy (p / 2) (if p % 2 = 0 then f else g)) (fun p => create (p / 2) (if p % 2 = 0 then f else g))
    (fun _ _ _ => inner_create ..) (fun _ _ _ => destroy_destroy ..) (fun _ _ _ => create_create ..) (fun p q u => by
      --> p q : ℕ;  u : Fock
      --> ⊢ (destroy (p / 2) (if p % 2 = 0 then f else g)) ((create (q / 2) (if q % 2 = 0 then f else g)) u) = (if p = q then u else 0) - (create (q / 2) (if q % 2 = 0 then f else g)) ((destroy (p / 2) (if p % 2 = 0 then f else g)) u)
      rw [destroy_create _ _ _ (by split_ifs <;> assumption) (by split_ifs <;> assumption)]; congr 1
      --> ⊢ (if p / 2 = q / 2 then ∫ (y : Space), (if p % 2 = 0 then f else g) y * (if q % 2 = 0 then f else g) y else 0) • u = if p = q then u else 0
      split_ifs <;> first | (exfalso; omega) | simp [ff, gg, fg, gf]) n1 d
  simp only [Nat.reduceDiv, Nat.reduceMod, if_true, one_ne_zero, if_false] at k
  have ss : ‖number 0 B (embed 7 ψ) + number 1 B (embed 7 ψ) - q • embed 7 ψ‖ ^ 2 = ∫ x, (∑ i, B (x i) - q) ^ 2 * ψ x ^ 2 := by
    obtain ⟨S, eS⟩ : ∃ S : ℕ → Config N → ℝ, ∀ s x, ∑ i with spin 7 i = s, B (x i) = S s x := ⟨_, fun _ _ => rfl⟩
    have sl (s) : Slow (S s) := by rw [← funext (eS s)]; /-> ⊢ Slow fun x => ∑ i with spin 7 i = s, B (x i) -/ exact .sum _ fun i _ => sB.comp (.apply i)
    have r (s) {φ : Config N → ℝ} (h : Rapid φ) : Rapid fun x => S s x * φ x := by have := sl s; generalize S s = u at *; /-> u : Config N → ℝ;  this : Slow u  ⊢ Rapid fun x => u x * φ x -/ fun_prop
    have ne (s) {φ : Config N → ℝ} (h : Rapid φ) : number s B (embed 7 φ) = embed 7 fun x => S s x * φ x := by simp only [number_embed s h mB hC, eS]
    have e1 (s) : ⟪embed 7 ψ, number s B (embed 7 ψ)⟫ = ∫ x, ψ x * (S s x * ψ x) := by rw [ne s R, inner_embed pa R (r s R)]
    have e2 (s u) : ⟪embed 7 ψ, number s B (number u B (embed 7 ψ))⟫ = ∫ x, ψ x * (S s x * (S u x * ψ x)) := by rw [ne u R, ne s (r u R), inner_embed pa R (r s (r u R))]
    rw [← real_inner_self_eq_norm_sq]
    --> ⊢ ⟪…, (number 0 B) (embed 7 ψ) + (number 1 B) (embed 7 ψ) - q • embed 7 ψ⟫ = …
    simp only [inner_add_right, inner_sub_right, real_inner_smul_right]
    --> ⊢ ⟪…, (number 0 B) (embed 7 ψ)⟫ + ⟪…, (number 1 B) (embed 7 ψ)⟫ - q * ⟪(number 0 B) (embed 7 ψ) + (number 1 B) (embed 7 ψ) - q • embed 7 ψ, embed 7 ψ⟫ = …
    simp only [inner_add_left, inner_sub_left, real_inner_smul_left, inner_number _ _ _ mB hC, e1, e2, n1]
    --> ⊢ (((∫ (x : Config N), ψ x * (S 0 x * (S 0 x * ψ x))) + ∫ (x : Config N), ψ x * (S 1 x * (S 0 x * ψ x))) - q * ∫ (x : Config N), ψ x * (S 0 x * ψ x)) + (((∫ (x : Config N), ψ x * (S 0 x * (S 1 x * ψ x))) + ∫ (x : Config N), ψ x * (S 1 x * (S 1 x * ψ x))) - q * ∫ (x : Config N), ψ x * (S 1 x * ψ x)) - q * (((∫ (x : Config N), ψ x * (S 0 x * ψ x)) + ∫ (x : Config N), ψ x * (S 1 x * ψ x)) - q * 1) = …
    have e (x : Config N) : (∑ i, B (x i) - q) ^ 2 * ψ x ^ 2 = ψ x * (S 0 x * (S 0 x * ψ x)) + ψ x * (S 0 x * (S 1 x * ψ x)) + ψ x * (S 1 x * (S 0 x * ψ x)) + ψ x * (S 1 x * (S 1 x * ψ x)) -
        2 * q * (ψ x * (S 0 x * ψ x)) - 2 * q * (ψ x * (S 1 x * ψ x)) + q ^ 2 * ψ x ^ 2 := by rw [sum_by_spin 7, sum_range_succ, sum_range_one, eS, eS]; /-> ⊢ (S 0 x + S 1 x - q) ^ 2 * ψ x ^ 2 = … -/ ring
    simp only [e]; have s0 := sl 0; have s1 := sl 1; clear e; generalize S 0 = u at *; generalize S 1 = v at *
    --> u : Config N → ℝ;  s0 : Slow u;  v : Config N → ℝ;  s1 : Slow v  ⊢ (long)
    simp (disch := fun_prop) only [integral_add, integral_sub, integral_const_mul, no]; ring
  simp only [div_mul_eq_mul_div _ 2 (ψ _ ^ 2), integral_div, ← ss, oc Bg hf, oc Bf hg]
  generalize embed 7 ψ = Ψ at k ⊢
  --> Ψ : Fock
  --> k : ‖(create 0 g) ((destroy 0 f) Ψ) - (create 0 f) ((destroy 0 g) Ψ) + ((create 1 g) ((destroy 1 f) Ψ) - (create 1 f) ((destroy 1 g) Ψ))‖ ^ 2 + d * (⟪(destroy 0 f) Ψ, (destroy 0 f) Ψ⟫ - ⟪(destroy 0 g) Ψ, (destroy 0 g) Ψ⟫ + (⟪(destroy 1 f) Ψ, (destroy 1 f) Ψ⟫ - ⟪(destroy 1 g) Ψ, (destroy 1 g) Ψ⟫)) ≤ 2 + 2 * √(1 + d ^ 2)
  --> ⊢ (long)
  set X := number 0 B Ψ + number 1 B Ψ - q • Ψ
  have cr (s) (hs : s < 2) : ⟪create s g (destroy s f Ψ) - create s f (destroy s g Ψ), X⟫ = ⟪destroy s (fun y => B y * g y) Ψ, destroy s f Ψ⟫ - ⟪destroy s (fun y => B y * f y) Ψ, destroy s g Ψ⟫ := by
    have a (u) := (eq_sub_iff_add_eq.1 (number_destroy u s Ψ hf mB hC)).symm
    --> a : ∀ (u : ℕ), (destroy s f) ((number u B) Ψ) = (number u B) ((destroy s f) Ψ) + if s = u then (destroy s fun y => B y * f y) Ψ else 0
    have b (u) := (eq_sub_iff_add_eq.1 (number_destroy u s Ψ hg mB hC)).symm
    --> b : ∀ (u : ℕ), (destroy s g) ((number u B) Ψ) = (number u B) ((destroy s g) Ψ) + if s = u then (destroy s fun y => B y * g y) Ψ else 0
    have c (u) : ⟪destroy s f Ψ, number u B (destroy s g Ψ)⟫ = ⟪destroy s g Ψ, number u B (destroy s f Ψ)⟫ := by rw [← inner_number _ _ _ mB hC, real_inner_comm]
    simp only [inner_sub_left, inner_create]
    --> ⊢ ⟪(destroy s f) Ψ, (destroy s g) X⟫ - ⟪(destroy s g) Ψ, (destroy s f) X⟫ = …
    simp only [X, map_add, map_sub, map_smul, a, b, inner_add_right, inner_sub_right, real_inner_smul_right, c]
    interval_cases s <;> simp only [if_true, one_ne_zero, zero_ne_one, if_false, inner_zero_right] <;> simp only [real_inner_comm] <;> ring
  have sq := sq_nonneg ‖t • (create 0 g (destroy 0 f Ψ) - create 0 f (destroy 0 g Ψ) + (create 1 g (destroy 1 f Ψ) - create 1 f (destroy 1 g Ψ))) - X‖
  --> sq : 0 ≤ ‖t • ((create 0 g) ((destroy 0 f) Ψ) - (create 0 f) ((destroy 0 g) Ψ) + ((create 1 g) ((destroy 1 f) Ψ) - (create 1 f) ((destroy 1 g) Ψ))) - X‖ ^ 2
  --> ⊢ (long)
  rw [norm_sub_sq_real, real_inner_smul_left, inner_add_left, cr 0 two_pos, cr 1 one_lt_two, norm_smul, mul_pow, Real.norm_eq_abs, sq_abs] at sq
  --> sq : 0 ≤ t ^ 2 * ‖… + …‖ ^ 2 - 2 * (t * (⟪(destroy 0 fun y => B y * g y) Ψ, (destroy 0 f) Ψ⟫ - ⟪(destroy 0 fun y => B y * f y) Ψ, (destroy 0 g) Ψ⟫ + (⟪(destroy 1 fun y => B y * g y) Ψ, (destroy 1 f) Ψ⟫ - ⟪(destroy 1 fun y => B y * f y) Ψ, (destroy 1 g) Ψ⟫))) + ‖X‖ ^ 2
  --> ⊢ (long)
  simp only [sum_range_succ, sum_range_zero, real_inner_add_add_self, real_inner_smul_left, real_inner_smul_right]
  linear_combination sq / 2 + t ^ 2 / 2 * k
end W
end
end

-- Module Total
def Total.Facts : Prop :=
  (∀ «g» : ℕ, «g» < (Numerics.«nV») → (((Numerics.«vk» «g») < (7 : ℕ)) ∧ ((((Numerics.«vs» «g») < (6 : ℕ)) ∨ ((Numerics.«va» «g») = (0 : ℝ))) ∧ ((((5 : ℕ) ≤ (Numerics.«vk» «g»)) ∨ ((Numerics.«vs» «g») < (2 : ℕ))) ∧ (((Numerics.«vk» «g») < (5 : ℕ)) ∨ ((Numerics.«vz» «g») = … (the rest restates the numerics in Lean)
section
/-! Adding everything up. -/
noncomputable section
namespace W
open QM Numerics Finset Real
open scoped RealInnerProductSpace
variable {a : ℝ} {y : Space} {N : ℕ}
theorem extra_le (ha : 0 < a) (y0 : 0 < ‖y - P 1‖) :
    (ir a (‖y - P 1‖ ^ 2) - ir 0.003 (‖y - P 1‖ ^ 2)) / π * vn y ≤ cusp 1 ‖y - P 1‖ / ‖y - P 1‖ ^ 2 + 0.000002 * vn y := by
  have tri (s) (hs : s < 6) (h : s ≠ 1) : 3 ≤ ‖y - P s‖ + ‖y - P 1‖ := by
    have := le_of_sq_le_sq (far_nuc hs h) (norm_nonneg _)
    --> this : 3.24 ≤ ‖P s - P 1‖
    linarith [norm_sub_le_norm_sub_add_norm_sub (P s) y (P 1), norm_sub_rev y (P s)]
  generalize er : ‖y - P 1‖ = r at *
  --> r : ℝ;  er : ‖y - P 1‖ = r;  y0 : 0 < r;  tri : ∀ s < 6, s ≠ 1 → 3 ≤ ‖y - P s‖ + r
  --> ⊢ (ir a (r ^ 2) - ir 3e-3 (r ^ 2)) / π * vn y ≤ cusp 1 r / r ^ 2 + 2e-6 * vn y
  have p := rho_pos r
  --> p : 0 < rho r
  obtain ⟨e, ee⟩ : ∃ e, e = 0.003 ^ 2 / (π * rho r * (rho r + r) * r) := ⟨_, rfl⟩
  have e0 : 0 ≤ e := by rw [ee]; /-> ⊢ 0 ≤ 3e-3 ^ 2 / (π * rho r * (rho r + r) * r) -/ positivity
  have h1 : (ir a (r ^ 2) - ir 0.003 (r ^ 2)) / π ≤ e := by
    grw [(le_div_iff₀ y0).2 (ir_le ha r).2]
    --> ⊢ (1 / r - ir 3e-3 (r ^ 2)) / π ≤ e
    have : (0.003:ℝ) ^ 2 = rho r ^ 2 - r ^ 2 := by rw [rho, sq_sqrt (by positivity)]; /-> ⊢ 3e-3 ^ 2 = r ^ 2 + 3e-3 ^ 2 - r ^ 2 -/ ring
    rw [ee, this, show ir 0.003 (r ^ 2) = (rho r)⁻¹ from rfl]; apply le_of_eq; field_simp; /-> ⊢ (rho r - r) * (rho r + r) = rho r ^ 2 - r ^ 2 -/ ring
  have h2 : cusp 1 r / r ^ 2 = e * (3 / r + 5) := by rw [cusp, isLi, if_pos rfl, ee, abs_of_pos y0]; /-> ⊢ 1 * (3 + 5 * r) * 3e-3 ^ 2 / (π * rho r * (rho r + r)) / r ^ 2 = 3e-3 ^ 2 / (π * rho r * (rho r + r) * r) * (3 / r + 5) -/ field_simp
  have h3 (s) (hs : s < 6 := by norm_num) (h : s ≠ 1 := by norm_num) : e / ‖y - P s‖ ≤ e / 2 + 0.000002 / ‖y - P s‖ := by
    rcases le_total r 1 with k | k
    --> k : r ≤ 1
    · exact le_add_of_le_of_nonneg (by gcongr; linarith [tri s hs h]) (by positivity)
    --> k : 1 ≤ r
    refine le_add_of_nonneg_of_le (by positivity) (div_le_div_of_nonneg_right ?_ (norm_nonneg _))
    --> ⊢ e ≤ 2e-6
    have := k.trans (le_rho r); have := pi_gt_three.le
    --> this✝ : 1 ≤ rho r;  this : 3 ≤ π
    rw [ee]; trans 0.003 ^ 2 / (3 * 1 * (1 + 1) * 1); /-> ⊢ 3e-3 ^ 2 / (π * rho r * (rho r + r) * r) ≤ 3e-3 ^ 2 / (3 * 1 * (1 + 1) * 1) -/ exacts [by gcongr, by norm_num]
  refine (mul_le_mul_of_nonneg_right h1 (vn_nonneg y)).trans ?_
  --> ⊢ e * vn y ≤ cusp 1 r / r ^ 2 + 2e-6 * vn y
  rw [h2, show vn y = 6 / ‖y - P 0‖ + 3 / r + 1 / ‖y - P 2‖ + 1 / ‖y - P 3‖ + 1 / ‖y - P 4‖ + 1 / ‖y - P 5‖ by simp [vn, sum_range_succ, nZ, er]]
  --> ⊢ e * (6 / ‖y - P 0‖ + 3 / r + 1 / ‖y - P 2‖ + 1 / ‖y - P 3‖ + 1 / ‖y - P 4‖ + 1 / ‖y - P 5‖) ≤ e * (3 / r + 5) + 2e-6 * (6 / ‖y - P 0‖ + 3 / r + 1 / ‖y - P 2‖ + 1 / ‖y - P 3‖ + 1 / ‖y - P 4‖ + 1 / ‖y - P 5‖)
  have z : 0 ≤ 0.000002 * (3 / r) := by positivity
  linear_combination 6 * h3 0 + h3 2 + h3 3 + h3 4 + h3 5 + z
variable (F : Fun.Facts) (S : Site.Facts) (Q : Pair.Facts) (E : Ext.Facts) (H : Glob.Facts) (U : HF.Facts) (T : Total.Facts)
section
include H T
theorem lend (y) : gm y + ∑ s ∈ range 6, gs s 6 (‖y - P s‖ ^ 2) = gs 6 6 0 ∧
    gv y + ∑ s ∈ range 6, gs s 5 (‖y - P s‖ ^ 2) + AX 0 (y - P 0) + AX 1 (y - P 1) = gs 6 5 0 := by
  have e (g) : Vc g = P (vs g % 6) + vz g • ax := by ext k; /-> k : Fin 3  ⊢ (Vc g).ofLp k = (P (vs g % 6) + vz g • ax).ofLp k -/ simp [Vc, P, ax, vec_apply, vx]
  have mg (f : ℕ → ℝ) : ∑ g ∈ range nU, wc g * f (vk g) * G (va g) (Vc g) y = ∑ g ∈ range nV, wc0 g * f (vk g) * G (va g) (Vc g) y := by
    simp only [wc, sum_mul]; rw [sum_comm]; refine sum_congr rfl fun h hh => ?_
    --> h : ℕ;  hh : h ∈ range nV
    --> ⊢ ∑ x ∈ range nU, (if rep h = x then wc0 h else 0) * f (vk x) * G (va x) (Vc x) y = wc0 h * f (vk h) * G (va h) (Vc h) y
    rcases T.2.2.2.1 h (mem_range.1 hh) with z | ⟨a, b | ⟨b, c, d⟩⟩
    --> z : vc h = 0
    · simp [wc0, z]
    --> a : rep h < nU;  b : rep h = h
    · rw [b] at a; /-> a : h < nU -/ simp [a, b]
    --> a : rep h < nU;  b : va h = 0;  c : va (rep h) = 0;  d : vk (rep h) = vk h
    · simp [a, b, c, d, G]
  have m1 := mg fun k => if k = 6 then 1 else 0
  --> m1 : ∑ g ∈ range nU, (wc g * if vk g = 6 then 1 else 0) * G (va g) (Vc g) y = ∑ g ∈ range nV, (wc0 g * if vk g = 6 then 1 else 0) * G (va g) (Vc g) y
  have m2 := mg fun k => if k = 6 then 0 else 1
  --> m2 : ∑ g ∈ range nU, (wc g * if vk g = 6 then 0 else 1) * G (va g) (Vc g) y = ∑ g ∈ range nV, (wc0 g * if vk g = 6 then 0 else 1) * G (va g) (Vc g) y
  simp only [mul_ite, mul_one, mul_zero] at m1 m2
  --> m1 : ∑ x ∈ range nU, (if vk x = 6 then wc x else 0) * G (va x) (Vc x) y = ∑ x ∈ range nV, (if vk x = 6 then wc0 x else 0) * G (va x) (Vc x) y
  --> m2 : ∑ x ∈ range nU, (if vk x = 6 then 0 else wc x) * G (va x) (Vc x) y = ∑ x ∈ range nV, (if vk x = 6 then 0 else wc0 x) * G (va x) (Vc x) y
  rw [gm, gv, m1, m2]; clear mg m1 m2
  --> ⊢ ∑ x ∈ range nV, (if vk x = 6 then wc0 x else 0) * G (va x) (Vc x) y + … = gs 6 6 0 ∧ ∑ x ∈ range nV, (if vk x = 6 then 0 else wc0 x) * G (va x) (Vc x) y + … + AX 0 (y - P 0) + AX 1 (y - P 1) = gs 6 5 0
  simp only [gs, AX, act, sum_filter, sum_comm (s := range 6), ← sum_add_distrib]
  constructor <;> refine sum_congr rfl fun g hg => ?_
  --> g : ℕ;  hg : g ∈ range nV
  --> ⊢ ((if vk g = 6 then wc0 g else 0) * G (va g) (Vc g) y + ∑ x ∈ range 6, if vs g = x ∧ vk g = 6 then vc g * rexp (-va g * ‖y - P x‖ ^ 2) else 0) = if vs g = 6 ∧ vk g = 6 then vc g * rexp (-va g * 0) else 0
  all_goals
    obtain ⟨a, b, c, d⟩ := T.1 g (mem_range.1 hg)
    have := T.2.2.2.2.1 g (mem_range.1 hg)
    simp only [e, G, wc0, sum_range_succ, sum_range_zero, sub_sub]; clear e H T
    generalize vs g = s at *; generalize vk g = k at *
    interval_cases s <;> interval_cases k <;> simp_all
theorem one_body (ha : 0 < a) (ha' : a ≤ 0.003) (hy : ∀ s, 0 < ‖y - P s‖) (u : ℝ) (p : Space) :
    ∑ s ∈ range 6, siteD s (y - P s) u p + (gm y * ‖p‖ ^ 2 + gv y * u ^ 2) +
    ∑ s ∈ range 2, an s (idx s ‖y - P s‖) * (‖y - P s‖ ^ 2 * ‖p‖ ^ 2 - ⟪y - P s, p⟫ ^ 2) -
    ⟪p, fS y p⟫ + (∑ s ∈ range 6, nZ s * (⟪y - P s, fld y⟫ / ‖y - P s‖ ^ 3)) * u ^ 2 -
    (fq' a (‖y - P 1‖ ^ 2) + ir a (‖y - P 1‖ ^ 2) ^ 3 / (2 * π)) * u * ⟪y - P 1, p⟫ - (fw a (‖y - P 1‖ ^ 2) + lam) * (‖p‖ ^ 2 / 2 - vn y * u ^ 2) ≤
    (gs 6 5 0 + (extl 0 (idx 0 ‖y - P 0‖) - AX 0 (y - P 0) + NU 0 (y - P 0)) + (extl 1 (idx 1 ‖y - P 1‖) - AX 1 (y - P 1) + NU 1 (y - P 1))) * u ^ 2 := by
  obtain ⟨l1, l2⟩ := lend H T y
  --> l1 : gm y + ∑ s ∈ range 6, gs s 6 (‖y - P s‖ ^ 2) = gs 6 6 0
  --> l2 : gv y + ∑ s ∈ range 6, gs s 5 (‖y - P s‖ ^ 2) + AX 0 (y - P 0) + AX 1 (y - P 1) = gs 6 5 0
  have ex := extra_le ha (hy 1)
  --> ex : (ir a (‖y - P 1‖ ^ 2) - ir 3e-3 (‖y - P 1‖ ^ 2)) / π * vn y ≤ cusp 1 ‖y - P 1‖ / ‖y - P 1‖ ^ 2 + 2e-6 * vn y
  have ev (s) : sV s ‖y - P s‖ / ‖y - P s‖ ^ 2 = gs s 5 (‖y - P s‖ ^ 2) + extl s (idx s ‖y - P s‖) -
      (zeff s + 3 * (sp s 0 3 (‖y - P s‖ ^ 2) + sp s 1 3 (‖y - P s‖ ^ 2))) / ‖y - P s‖ - cusp s ‖y - P s‖ / ‖y - P s‖ ^ 2 := by
    have := hy s; unfold sV; /-> this : 0 < ‖y - P s‖  ⊢ ((gs s 5 (‖y - P s‖ ^ 2) + extl s (idx s ‖y - P s‖)) * ‖y - P s‖ ^ 2 - … * ‖y - P s‖ - cusp s ‖y - P s‖) / ‖y - P s‖ ^ 2 = gs s 5 (‖y - P s‖ ^ 2) + extl s (idx s ‖y - P s‖) - (zeff s + 3 * (sp s 0 3 (‖y - P s‖ ^ 2) + sp s 1 3 (‖y - P s‖ ^ 2))) / ‖y - P s‖ - cusp s ‖y - P s‖ / ‖y - P s‖ ^ 2 -/ field_simp
  have z (s) (h : 2 ≤ s) (k : s < 6) (r) : an s (idx s r) = 0 ∧ extl s (idx s r) = 0 := by
    obtain ⟨s, rfl⟩ := Nat.exists_eq_add_of_le' h; /-> h : 2 ≤ s + 2;  k : s + 2 < 6  ⊢ an (s + 2) (idx (s + 2) r) = 0 ∧ extl (s + 2) (idx (s + 2) r) = 0 -/ exact T.2.1 s (by omega) _ (idx_lt _ _)
  have c0 (s) (h : s ≠ 1) (r) : cusp s r = 0 := by simp [cusp, isLi, h]
  have li : ⟪y - P 1, fld y⟫ / ‖y - P 1‖ ^ 3 = sp 1 1 3 (‖y - P 1‖ ^ 2) / ‖y - P 1‖ := by
    have := hy 1; rw [fld, real_inner_smul_right, real_inner_self_eq_norm_sq]; /-> this : 0 < ‖y - P 1‖  ⊢ sp 1 1 3 (‖y - P 1‖ ^ 2) * ‖y - P 1‖ ^ 2 / ‖y - P 1‖ ^ 3 = sp 1 1 3 (‖y - P 1‖ ^ 2) / ‖y - P 1‖ -/ field_simp
  have ri (r) : ir 0.003 (r ^ 2) = (rho r)⁻¹ := rfl
  have fl : 0 ≤ (ir a (‖y - P 1‖ ^ 2) - ir 0.003 (‖y - P 1‖ ^ 2)) / π := div_nonneg (sub_nonneg.2 (by unfold ir; gcongr)) pi_pos.le
  simp only [vn, sum_range_succ, sum_range_zero, li, fq', fw, ri] at l1 l2 ex fl ⊢
  --> l1 : gm y + (0 + gs 0 6 (‖y - P 0‖ ^ 2) + gs 1 6 (‖y - P 1‖ ^ 2) + gs 2 6 (‖y - P 2‖ ^ 2) + gs 3 6 (‖y - P 3‖ ^ 2) + gs 4 6 (‖y - P 4‖ ^ 2) + gs 5 6 (‖y - P 5‖ ^ 2)) = gs 6 6 0
  --> l2 : gv y + (0 + gs 0 5 (‖y - P 0‖ ^ 2) + gs 1 5 (‖y - P 1‖ ^ 2) + gs 2 5 (‖y - P 2‖ ^ 2) + gs 3 5 (‖y - P 3‖ ^ 2) + gs 4 5 (‖y - P 4‖ ^ 2) + gs 5 5 (‖y - P 5‖ ^ 2)) + AX 0 (y - P 0) + AX 1 (y - P 1) = gs 6 5 0
  --> ex : (ir a (‖y - P 1‖ ^ 2) - (rho ‖y - P 1‖)⁻¹) / π * (0 + nZ 0 / ‖y - P 0‖ + nZ 1 / ‖y - P 1‖ + nZ 2 / ‖y - P 2‖ + nZ 3 / ‖y - P 3‖ + nZ 4 / ‖y - P 4‖ + nZ 5 / ‖y - P 5‖) ≤ cusp 1 ‖y - P 1‖ / ‖y - P 1‖ ^ 2 + 2e-6 * (0 + nZ 0 / ‖y - P 0‖ + nZ 1 / ‖y - P 1‖ + nZ 2 / ‖y - P 2‖ + nZ 3 / ‖y - P 3‖ + nZ 4 / ‖y - P 4‖ + nZ 5 / ‖y - P 5‖)
  --> fl : 0 ≤ (ir a (‖y - P 1‖ ^ 2) - (rho ‖y - P 1‖)⁻¹) / π  ⊢ (long)
  simp (disch := decide) only [nZ, if_pos, if_neg, if_true] at ex
  --> ex : … * (0 + 6 / ‖y - P 0‖ + 3 / ‖y - P 1‖ + 1 / ‖y - P 2‖ + 1 / ‖y - P 3‖ + 1 / ‖y - P 4‖ + 1 / ‖y - P 5‖) ≤ cusp 1 ‖y - P 1‖ / ‖y - P 1‖ ^ 2 + 2e-6 * (0 + 6 / ‖y - P 0‖ + 3 / ‖y - P 1‖ + 1 / ‖y - P 2‖ + 1 / ‖y - P 3‖ + 1 / ‖y - P 4‖ + 1 / ‖y - P 5‖)
  --> ⊢ (long)
  simp (disch := decide) only [siteD, ev, sA, sB, sC, dq, z, c0, sp_other, zeff, nZ, isLi, if_pos, if_neg, if_true, NU, nu1, sub_sub_sub_cancel_right, fld, fS_apply,
    inner_add_right, real_inner_smul_right, real_inner_self_eq_norm_sq, real_inner_comm (y - P 1) p, lam]
  linear_combination ‖p‖ ^ 2 * l1 + u ^ 2 * l2 + u ^ 2 * ex + ‖p‖ ^ 2 / 2 * fl
end
def KT (ψ : Config N → ℝ) (s : ℕ) : ℝ := ∑ a ∈ range 4, mw s (nAr s + a) / (4 * π) * occ ψ fun y => mv s (nAr s + a) (idx s ‖y - P s‖) (‖y - P s‖ ^ 2)
include S T in
theorem fluct_site {ψ : Config N → ℝ} (t : Test ψ) (pa : Pauli 7 ψ) (no : ∫ x, ψ x ^ 2 = 1) {s : ℕ} (hs : s < 2) :
    NN (fun x => (∑ i, BL s 0 0 (idx s ‖x i - P s‖) - qL s 0 0) ^ 2 / 2 * ψ x ^ 2) (KT ψ s - fcst s) := by
  have sB : Slow fun y => BL s 0 0 (idx s ‖y - P s‖) := (slow_idx s _).comp (by fun_prop)
  refine ⟨int_sr ((((Slow.sum _ fun i _ => sB.comp (.apply i)).sub (.const _)).pow 2).div_const _) (t.pow 2).rapid, ?_⟩
  --> ⊢ KT ψ s - fcst s ≤ ∫ (x : Config N), … x
  have pos (j) (h : j ∈ range (nJ s)) := S.1 s (by omega) j (mem_range.1 h)
  --> pos : ∀ j ∈ range (nJ s), 0 < ba (bi s j)
  let u (c : ℕ → ℝ) (y : Space) := ∑ j ∈ range (nJ s), c j * G (ba (bi s j)) (P s) y
  have tu (c) : Trial (u c) := Trial.sum _ fun j h => (trial_G (pos j h) _).const_mul _
  have lin (a b : ℝ) (c d : ℕ → ℝ) (y) : u (fun j => a * c j + b * d j) y = a * u c y + b * u d y := by simp only [u, add_mul, sum_add_distrib, mul_sum, mul_assoc]
  have ov (v w) : ∫ y, u (ku s v) y * u (ku s w) y = kS s v w :=
    (integral_sum_mul_sum _ _ _ _ fun i hi j hj => int_m (trial_G (pos i hi) _).slow (trial_G (pos j hj) _).rapid).trans
      (sum_congr rfl fun i hi => sum_congr rfl fun j hj => by simp [G_ov (add_pos (pos i hi) (pos j hj))])
  have o2 (a b c d : ℝ) : ∫ y, u (fun j => a * ku s 0 j + b * ku s 1 j) y * u (fun j => c * ku s 0 j + d * ku s 1 j) y = a * c * kS s 0 0 + (a * d + b * c) * kS s 0 1 + b * d * kS s 1 1 := by
    have I (v w) (c : ℝ) := (int_m (tu v).slow (tu w).rapid).const_mul c
    --> I : ∀ (v w : ℕ → ℝ) (c : ℝ), Integrable (fun x => c * (u v x * u w x)) volume
    simp only [lin, ← ov, ← integral_const_mul]; rw [← integral_add (I ..) (I ..), ← integral_add ((I ..).fun_add (I ..)) (I ..)]
    --> ⊢ ∫ (y : Space), (a * u (ku s 0) y + b * u (ku s 1) y) * (c * u (ku s 0) y + d * u (ku s 1) y) = ∫ (a_1 : Space), a * c * (u (ku s 0) a_1 * u (ku s 0) a_1) + (a * d + b * c) * (u (ku s 0) a_1 * u (ku s 1) a_1) + b * d * (u (ku s 1) a_1 * u (ku s 1) a_1)
    congr 1; ext; /-> x✝ : Space  ⊢ (a * u (ku s 0) x✝ + b * u (ku s 1) x✝) * (c * u (ku s 0) x✝ + d * u (ku s 1) x✝) = a * c * (u (ku s 0) x✝ * u (ku s 0) x✝) + (a * d + b * c) * (u (ku s 0) x✝ * u (ku s 1) x✝) + b * d * (u (ku s 1) x✝ * u (ku s 1) x✝) -/ ring
  obtain ⟨p0, p1⟩ := T.2.2.1 s hs
  --> p0 : 0 < kS s 0 0;  p1 : 0 < kN s
  have k := fluct t pa no (tu (kf s)).rapid (tu (kg s)).rapid ((o2 ..).trans (by field_simp; /-> ⊢ kS s 0 0 + √(kS s 0 0) * 0 * (1 + 1) * kS s 0 1 + √(kS s 0 0) ^ 2 * 0 ^ 2 * kS s 1 1 = √(kS s 0 0) ^ 2 -/ simp [p0.le]))
    ((o2 ..).trans (by field_simp; rw [sq_sqrt p1.le, kN]; field_simp; ring)) ((o2 ..).trans (by field_simp; ring)) sB.measurable
    (fun y => single_le_sum (f := fun i => |BL s 0 0 i|) (fun _ _ => abs_nonneg _) (mem_range.2 (idx_lt s _))) (qL s 0 0) (ft s) (fd s)
  refine le_trans (le_of_eq ?_) k
  simp only [← lin]; simp only [KT, sum_range_succ, sum_range_zero, mv, mc, mw, u, G, fcst]
  simp (disch := omega) only [if_pos, if_neg, if_true, or_true]
  field_simp; ring
include F S H in
theorem filled {ψ : Config N → ℝ} (t : Test ψ) (pa : Pauli 7 ψ) (no : ∫ x, ψ x ^ 2 = 1) :
    NN (fun x => ∑ i, (∑ s ∈ range 6, siteD s (x i - P s) (ψ x) (grOf i ψ x) + (gm (x i) * ‖grOf i ψ x‖ ^ 2 + gv (x i) * ψ x ^ 2)))
      (-(2 * ∑ k ∈ range nO, ∑ i ∈ range nB, xv k i * ∑ j ∈ range nB, bS i j * xv k j) - (KT ψ 0 + KT ψ 1)) := by
  have tb := trial_bf H
  --> tb : ∀ i < nB, Trial (bf i)
  have L (n : ℕ → ℕ) (i : Fin N) (s) (hs : s ∈ range 6) := Slice.Lifts.sum (range (n s)) fun a _ =>
    have w : Weight fun y => mv s a (idx s ‖y - P s‖) (‖y - P s‖ ^ 2) := ((slow_mv S (mem_range.1 hs) a).comp (A := fun y : Space => ‖y - P s‖) (by fun_prop)).weight
    ((Slice.one i).lifts_overlaps t.rapid w w).const_mul (mw s a / (4 * π))
  --> L : ∀ (n : ℕ → ℕ) (i : Fin N), ∀ s ∈ range 6, (Slice.one i).Lifts ψ (fun u => ∑ a ∈ range (n s), mw s a / (4 * π) * ((∫ (y : Space), mv s a (idx s ‖y - P s‖) (‖y - P s‖ ^ 2) * u y) * ∫ (y : Space), mv s a (idx s ‖y - P s‖) (‖y - P s‖ ^ 2) * u y)) (∑ a ∈ range (n s), mw s a / (4 * π) * (Slice.one i).rdm ψ (fun y => mv s a (idx s ‖y - P s‖) (‖y - P s‖ ^ 2)) fun y => mv s a (idx s ‖y - P s‖) (‖y - P s‖ ^ 2))
  have X (i : Fin N) := Slice.Lifts.sum (range nO) fun k _ => (Slice.one i).lifts_overlaps t.rapid (trial_comb tb (xv k)).weight (trial_comb tb (xv k)).weight
  --> X : ∀ (i : Fin N), (Slice.one i).Lifts ψ (fun u => ∑ a ∈ range nO, (∫ (y : Space), comb bf (xv a) y * u y) * ∫ (y : Space), comb bf (xv a) y * u y) (∑ a ∈ range nO, (Slice.one i).rdm ψ (comb bf (xv a)) (comb bf (xv a)))
  have all := NN.sum univ fun i _ => (NN.sum (range 6) fun s hs => lift t i (fun y => siteD s (y - P s)) (L nA i s hs).neg (by
      --> i : Fin N;  x✝ : i ∈ univ;  s : ℕ;  hs : s ∈ range 6
      --> ⊢ Integrable (fun x => siteD s (x i - P s) (ψ x) (grOf i ψ x)) volume
      have n : Tempered fun x : Config N => ‖x i - P s‖ := by fun_prop
      have k {A B C V d g : Config N → ℝ} (_ : Slow A) (_ : Slow C) (_ : Slow B) (_ : Slow V) (_ : Rapid d) (_ : Rapid g) :
        Integrable fun x => A x * g x + C x * d x ^ 2 + B x * (ψ x * d x) + V x / ‖x i - P s‖ ^ 2 * ψ x ^ 2 := by fun_prop
      simp only [siteD, grOf_sq]
      --> ⊢ Integrable (fun x => sA s ‖x i - P s‖ * gradSqOf i ψ x + sC s ‖x i - P s‖ * ⟪x i - P s, grOf i ψ x⟫ ^ 2 + sB s ‖x i - P s‖ * (ψ x * ⟪x i - P s, grOf i ψ x⟫) + sV s ‖x i - P s‖ / ‖x i - P s‖ ^ 2 * ψ x ^ 2) volume
      exact k ((slow_sA F s).comp n) ((slow_sC s).comp n) ((slow_sB s).comp n) ((slow_sV F s).comp n) (rapid_rd t _ i) (t.gradSqOf i).rapid)
      fun f hf => by simp only [← sq]; linarith [site_ineq F S (mem_range.1 hs) hf]).add
    (lift t i (fun y u p => gm y * ‖p‖ ^ 2 + gv y * u ^ 2) ((Slice.Lifts.sum _ (L nAr i)).sub (X i)) (by
      --> i : Fin N;  x✝ : i ∈ univ
      --> ⊢ Integrable (fun x => gm (x i) * ‖grOf i ψ x‖ ^ 2 + gv (x i) * ψ x ^ 2) volume
      simp only [grOf_sq]
      --> ⊢ Integrable (fun x => gm (x i) * gradSqOf i ψ x + gv (x i) * ψ x ^ 2) volume
      exact (int_sr ((slow_gmv F H).1.comp (.apply i)) (t.gradSqOf i).rapid).add (int_sr ((slow_gmv F H).2.comp (.apply i)) (t.pow 2).rapid))
      fun f hf => by simp only [← sq]; /-> i : Fin N;  x✝ : i ∈ univ;  f : Space → ℝ;  hf : Test f  ⊢ ∑ x ∈ range 6, ∑ x_1 ∈ range (nAr x), mw x x_1 / (4 * π) * (∫ (y : Space), mv x x_1 (idx x ‖y - P x‖) (‖y - P x‖ ^ 2) * f y) ^ 2 - ∑ x ∈ range nO, (∫ (y : Space), comb bf (xv x) y * f y) ^ 2 ≤ ∫ (y : Space), gm y * ‖gr f y‖ ^ 2 + gv y * f y ^ 2 -/ linarith [glob_ineq F H hf])
  refine ⟨all.1, le_trans ?_ all.2⟩
  simp only [sum_neg_distrib, Slice.one_rdm, nA, sum_range_add, sum_add_distrib (s := range 6), show ∀ a b c : ℝ, -(a + b) + (a - c) = -c - b by intros; /-> a✝ b✝ c✝ : ℝ  ⊢ -(a✝ + b✝) + (a✝ - c✝) = -c✝ - b✝ -/ ring]
  --> ⊢ … - (KT ψ 0 + KT ψ 1) ≤ ∑ x, (-∑ x_1 ∈ range nO, rdm₁ ψ x (comb bf (xv x_1)) (comb bf (xv x_1)) - ∑ x_1 ∈ range 6, ∑ x_2 ∈ range (if x_1 < 2 then 4 else 0), mw x_1 (nAr x_1 + x_2) / (4 * π) * rdm₁ ψ x (fun y => mv x_1 (nAr x_1 + x_2) (idx x_1 ‖y - P x_1‖) (‖y - P x_1‖ ^ 2)) fun y => mv x_1 (nAr x_1 + x_2) (idx x_1 ‖y - P x_1‖) (‖y - P x_1‖ ^ 2))
  rw [sum_sub_distrib, sum_neg_distrib]; refine sub_le_sub (neg_le_neg ?_) (le_of_eq ?_); swap
  --> ⊢ (∑ x, …) = KT ψ 0 + KT ψ 1
  · rw [sum_comm]; simp only [sum_comm (s := (univ : Finset (Fin N))), ← mul_sum]
    --> ⊢ (∑ x ∈ range 6, ∑ x_1 ∈ range (if x < 2 then 4 else 0), mw x (nAr x + x_1) / (4 * π) * ∑ i, rdm₁ ψ i (fun y => mv x (nAr x + x_1) (idx x ‖y - P x‖) (‖y - P x‖ ^ 2)) fun y => mv x (nAr x + x_1) (idx x ‖y - P x‖) (‖y - P x‖ ^ 2)) = KT ψ 0 + KT ψ 1
    simp only [sum_range_succ, KT, occ, Nat.reduceLT, if_true, if_false, sum_range_zero, add_zero, zero_add]
  --> ⊢ ∑ x, … ≤ 2 * ∑ k ∈ range nO, ∑ i ∈ range nB, xv k i * ∑ j ∈ range nB, bS i j * xv k j
  rw [sum_comm, mul_sum]; refine sum_le_sum fun k _ => ?_
  --> k : ℕ;  x✝ : k ∈ range nO
  --> ⊢ ∑ x, rdm₁ ψ x (comb bf (xv k)) (comb bf (xv k)) ≤ 2 * ∑ i ∈ range nB, xv k i * ∑ j ∈ range nB, bS i j * xv k j
  have b (s) := spinRdm₁_le s pa t.rapid (trial_comb tb (xv k)).rapid
  --> b : ∀ (s : ℕ), spinRdm₁ 7 ψ s (comb bf (xv k)) (comb bf (xv k)) ≤ (∫ (y : Space), comb bf (xv k) y ^ 2) * ∫ (x : Config N), ψ x ^ 2
  rw [no] at b; simp only [sq, int_comb2 tb tb (bS_eq H), spinRdm₁] at b
  --> b : ∀ (s : ℕ), ∑ i with spin 7 i = s, rdm₁ ψ i (comb bf (xv k)) (comb bf (xv k)) ≤ (∑ i ∈ range nB, xv k i * ∑ j ∈ range nB, bS i j * xv k j) * 1
  rw [sum_by_spin 7, sum_range_succ, sum_range_one]; /-> ⊢ ∑ i with spin 7 i = 0, rdm₁ ψ i (comb bf (xv k)) (comb bf (xv k)) + ∑ i with spin 7 i = 1, rdm₁ ψ i (comb bf (xv k)) (comb bf (xv k)) ≤ … -/ linarith [b 0, b 1]
include F in
theorem lip_fld (s) : ∃ M : NNReal, LipschitzWith M fun y : Space => sp s 1 3 (‖y - 0‖ ^ 2) • y := by
  obtain ⟨A, hA⟩ := bdd (f := fun r => sp s 1 3 (r ^ 2)) (by fun_prop) fun r h => sp_far F h _ _ 3
  --> A : NNReal;  hA : ∀ (r : ℝ), |sp s 1 3 (r ^ 2)| ≤ ↑A
  obtain ⟨B, hB⟩ := bdd (f := fun r => 2 * (-3 * sp s 1 2 (r ^ 2)) * r ^ 2) (by fun_prop) fun r h => by simp [sp_far F h _ _ 2]
  --> B : NNReal;  hB : ∀ (r : ℝ), |2 * (-3 * sp s 1 2 (r ^ 2)) * r ^ 2| ≤ ↑B
  have d (y : Space) := (radial_d (c := 0) (y := y) (d_sp3 s 1 _)).fun_smul (hasFDerivAt_id y)
  --> d : ∀ (y : Space), HasFDerivAt (fun i => sp s 1 3 (‖i - 0‖ ^ 2) • id i) (sp s 1 3 (‖y - 0‖ ^ 2) • ContinuousLinearMap.id ℝ Space + ((2 * (-3 * sp s 1 2 (‖y - 0‖ ^ 2))) • (innerSL ℝ) (y - 0)).smulRight (id y)) y
  refine ⟨A + B, lipschitzOnWith_univ.1 (convex_univ.lipschitzOnWith_of_nnnorm_hasFDerivWithin_le (fun y _ => (d y).hasFDerivWithinAt) fun y _ => ?_)⟩
  --> y : Space;  x✝ : y ∈ Set.univ
  --> ⊢ ‖sp s 1 3 (‖y - 0‖ ^ 2) • ContinuousLinearMap.id ℝ Space + ((2 * (-3 * sp s 1 2 (‖y - 0‖ ^ 2))) • (innerSL ℝ) (y - 0)).smulRight (id y)‖₊ ≤ A + B
  rw [← NNReal.coe_le_coe]; push_cast; grw [norm_add_le, ← hA ‖y‖, ← hB ‖y‖]
  --> ⊢ ‖…‖ + ‖…‖ ≤ |sp s 1 3 (‖y‖ ^ 2)| + |2 * (-3 * sp s 1 2 (‖y‖ ^ 2)) * ‖y‖ ^ 2|
  simp only [ContinuousLinearMap.norm_smulRight_apply, norm_smul, innerSL_apply_norm, sub_zero, id, ContinuousLinearMap.norm_id, norm_eq_abs, abs_mul, abs_sq]; /-> ⊢ |sp s 1 3 (‖y‖ ^ 2)| * 1 + |2| * (|(-3)| * |sp s 1 2 (‖y‖ ^ 2)|) * ‖y‖ * ‖y‖ ≤ |sp s 1 3 (‖y‖ ^ 2)| + |2| * (|(-3)| * |sp s 1 2 (‖y‖ ^ 2)|) * ‖y‖ ^ 2 -/ linarith
include F S Q in
theorem paired {ψ : Config 14 → ℝ} (t : Test ψ) {s : ℕ} (hs : s < 2) :
    NN (fun x => ∑ i, an s (idx s ‖x i - P s‖) * tn (P s) i ψ x + ∑ i, ∑ j ∈ Iio i, pairV s (x i - P s) (x j - P s) * ψ x ^ 2) 0 := by
  have m2 (f : ℕ → ℕ → ℝ) : Measurable fun p : Space × Space => f (idx s ‖p.1‖) (idx s ‖p.2‖) :=
    (measurable_of_countable fun q : ℕ × ℕ => f q.1 q.2).comp (f := fun p : Space × Space => (idx s ‖p.1‖, idx s ‖p.2‖)) (by fun_prop)
  have I (i j : Fin 14) : Integrable fun x => pairV s (x i - P s) (x j - P s) * ψ x ^ 2 := by
    have s2 (f : ℕ → ℕ → ℝ) : Slow fun x : Config 14 => f (idx s ‖x i - P s‖) (idx s ‖x j - P s‖) :=
      .of_bounded ((m2 f).comp (f := fun x : Config 14 => (x i - P s, x j - P s)) (by fun_prop)) _ fun x =>
        single_le_sum (s := range (nC s + 1) ×ˢ range (nC s + 1)) (f := fun q => |f q.1 q.2|) (a := (_, _)) (fun _ _ => abs_nonneg _) (mem_product.2 ⟨mem_range.2 (idx_lt ..), mem_range.2 (idx_lt ..)⟩)
    have dv {f : Config 14 → ℝ} (h : Slow f) : Weight fun x => f x / ‖x i - x j‖ := by fun_prop
    obtain ⟨M, lip⟩ := lip_fld F s
    --> M : NNReal;  lip : LipschitzWith M fun y => sp s 1 3 (‖y - 0‖ ^ 2) • y
    refine int_wr ?_ (t.pow 2).rapid
    --> ⊢ Weight fun x => pairV s (x i - P s) (x j - P s)
    simp only [pairV, hyp, sub_sub_sub_cancel_right]
    refine (((((dv (by unfold sp; fun_prop)).add ((dv (.const M)).mono (Measurable.aestronglyMeasurable (by unfold sp; fun_prop)) fun x => ?_)).add (dv (s2 _))).add (Slow.const _).weight).sub
      (Slow.sum _ fun b _ => (s2 (KG s · · b)).mul ((slow_g (band_pos Q b).le).comp (by fun_prop))).weight).sub
      (Slow.sum _ fun l _ => (s2 (KL s · · l)).mul (Slow.sum _ fun n _ => ((Slow.of_bounded (by fun_prop) 1 fun x => abs_real_inner_div_norm_mul_norm_le_one _ _).pow n).const_mul _)).weight
    --> x : Config 14
    --> ⊢ |⟪x i - x j, sp s 1 3 (‖x i - P s‖ ^ 2) • (x i - P s) - sp s 1 3 (‖x j - P s‖ ^ 2) • (x j - P s)⟫ / ‖x i - x j‖ ^ 3| ≤ ↑M / ‖x i - x j‖
    have := lip.norm_sub_le (x i - P s) (x j - P s); simp only [sub_zero, sub_sub_sub_cancel_right] at this
    --> this : ‖sp s 1 3 (‖x i - P s‖ ^ 2) • (x i - P s) - sp s 1 3 (‖x j - P s‖ ^ 2) • (x j - P s)‖ ≤ ↑M * ‖x i - x j‖
    rw [abs_div, abs_pow, abs_norm]; grw [abs_real_inner_le_norm, this]
    --> ⊢ ‖x i - x j‖ * (↑M * ‖x i - x j‖) / ‖x i - x j‖ ^ 3 ≤ ↑M / ‖x i - x j‖
    rcases (norm_nonneg (x i - x j)).eq_or_lt with e | e; /-> e : 0 = ‖x i - x j‖ -/ · simp [← e]
    --> e : 0 < ‖x i - x j‖
    apply le_of_eq; /-> ⊢ ‖x i - x j‖ * (↑M * ‖x i - x j‖) / ‖x i - x j‖ ^ 3 = ↑M / ‖x i - x j‖ -/ field_simp
  have J (i) : Integrable fun x => an s (idx s ‖x i - P s‖) * tn (P s) i ψ x := int_sr ((slow_idx s _).comp (by fun_prop)) (rapid_tn t _ i)
  have k := sum_nonneg fun i (_ : i ∈ univ) => sum_nonneg fun j (hj : j ∈ Iio i) => ang_pair t (P s) (slow_idx s (an s · / 13))
    (fun r => div_nonneg ((F.2.2.1 s (by omega)).2.2.2 _ (idx_lt s r)).2 (by norm_num)) (V := pairV s)
    ((((Measurable.add (by unfold hyp sp; fun_prop) ((m2 _).div (by fun_prop))).add_const _).sub (Finset.measurable_sum _ fun b _ => (m2 (KG s · · b)).mul (by fun_prop))).sub
      (Finset.measurable_sum _ fun l _ => (m2 (KL s · · l)).mul (by unfold leg; fun_prop))) (pairV_symm s) (fun r hr u hu => pair_all F S Q hs hr hu) I (mem_Iio.1 hj).ne'
  --> k : 0 ≤ ∑ i, ∑ i_1 < i, (((∫ (x : Config 14), an s (idx s ‖x i - P s‖) / 13 * tn (P s) i ψ x) + ∫ (x : Config 14), an s (idx s ‖x i_1 - P s‖) / 13 * tn (P s) i_1 ψ x) + ∫ (x : Config 14), pairV s (x i - P s) (x i_1 - P s) * ψ x ^ 2)
  have all := (NN.sum univ fun i _ => ⟨J i, le_rfl⟩).add (NN.sum univ fun i _ => NN.sum (Iio i) fun j _ => ⟨I i j, le_rfl⟩)
  --> all : NN (fun x => ∑ i, an s (idx s ‖x i - P s‖) * tn (P s) i ψ x + ∑ i, ∑ i_1 < i, pairV s (x i - P s) (x i_1 - P s) * ψ x ^ 2) ((∑ i, ∫ (x : Config 14), an s (idx s ‖x i - P s‖) * tn (P s) i ψ x) + ∑ i, ∑ i_1 < i, ∫ (x : Config 14), pairV s (x i - P s) (x i_1 - P s) * ψ x ^ 2)
  refine ⟨all.1, le_trans (k.trans_eq ?_) all.2⟩
  --> ⊢ ∑ i, ∑ i_1 < i, (((∫ (x : Config 14), an s (idx s ‖x i - P s‖) / 13 * tn (P s) i ψ x) + ∫ (x : Config 14), an s (idx s ‖x i_1 - P s‖) / 13 * tn (P s) i_1 ψ x) + ∫ (x : Config 14), pairV s (x i - P s) (x i_1 - P s) * ψ x ^ 2) = (∑ i, ∫ (x : Config 14), …) + ∑ i, ∑ i_1 < i, ∫ (x : Config 14), pairV s (x i - P s) (x i_1 - P s) * ψ x ^ 2
  rw [sum_congr rfl fun i _ => sum_add_distrib, sum_add_distrib, sum_Iio_symm fun i _ => ∫ x, an s (idx s ‖x i - P s‖) / 13 * tn (P s) i ψ x]
  --> ⊢ ((∑ i, ∑ j, ∫ (x : Config 14), …) - ∑ i, ∫ (x : Config 14), an s (idx s ‖x i - P s‖) / 13 * tn (P s) i ψ x) + ∑ x, ∑ x_1 < x, ∫ (x_2 : Config 14), pairV s (x_2 x - P s) (x_2 x_1 - P s) * ψ x_2 ^ 2 = …
  simp only [div_mul_eq_mul_div, integral_div, sum_const, card_univ, Fintype.card_fin, nsmul_eq_mul, ← mul_sum]
  --> ⊢ ↑14 * ∑ i, (∫ (a : Config 14), an s (idx s ‖a i - P s‖) * tn (P s) i ψ a) / 13 - ∑ i, (∫ (a : Config 14), an s (idx s ‖a i - P s‖) * tn (P s) i ψ a) / 13 + … = …
  rw [← sum_div]; push_cast; /-> ⊢ 14 * ((∑ i, ∫ (a : Config 14), …) / 13) - (∑ i, ∫ (a : Config 14), …) / 13 + … = … -/ ring
include F Q E in
theorem two_body {x : Config 14} (hx : ∀ i s, 0 < ‖x i - P s‖) (ne : ∀ i j, i ≠ j → x i ≠ x j) {f : Fin 14 → ℝ} (hf : ∀ i, sp 1 0 3 (‖x i - P 1‖ ^ 2) ≤ f i) :
    ∑ i, ∑ j ∈ Iio i, bud 0 (x i - P 0) (x j - P 0) + ∑ i, ∑ j ∈ Iio i, bud 1 (x i - P 1) (x j - P 1) ≤
      ∑ i, f i * ∑ j, 1 / ‖x i - x j‖ + (∑ i, ∑ j, ⟪x i - x j, fld (x i) - fld (x j)⟫ / ‖x i - x j‖ ^ 3) / 2 + lam / 2 * ∑ i, ∑ j, 1 / ‖x i - x j‖ + 0.00294 := by
  let K (i j) := f i * (1 / ‖x i - x j‖) + ⟪x i - x j, fld (x i) - fld (x j)⟫ / ‖x i - x j‖ ^ 3 / 2 + lam / 2 * (1 / ‖x i - x j‖) + 0.000015
  trans ∑ i, ∑ j ∈ Iio i, (K i j + K j i)
  --> ⊢ … ≤ ∑ i, ∑ j < i, (K i j + K j i)
  · simp only [← sum_add_distrib]
    --> ⊢ ∑ x_1, ∑ x_2 < x_1, (bud 0 (x x_1 - P 0) (x x_2 - P 0) + bud 1 (x x_1 - P 1) (x x_2 - P 1)) ≤ ∑ i, ∑ j < i, (K i j + K j i)
    refine sum_le_sum fun i _ => sum_le_sum fun j hj => (bud_le F Q E (hx i) (hx j) (ne i j (mem_Iio.1 hj).ne')).trans ?_
    --> i : Fin 14;  x✝ : i ∈ univ;  j : Fin 14;  hj : j ∈ Iio i
    --> ⊢ hyp 1 (x i - P 1) (x j - P 1) + lam / ‖x i - x j‖ + 3e-5 ≤ K i j + K j i
    simp only [K]; rw [norm_sub_rev (x j) (x i), ← inner_neg_neg (x j - x i), neg_sub, neg_sub]
    --> ⊢ … ≤ f i * (1 / ‖x i - x j‖) + ⟪x i - x j, fld (x i) - fld (x j)⟫ / ‖x i - x j‖ ^ 3 / 2 + lam / 2 * (1 / ‖x i - x j‖) + 15e-6 + (f j * (1 / ‖x i - x j‖) + ⟪x i - x j, fld (x i) - fld (x j)⟫ / ‖x i - x j‖ ^ 3 / 2 + lam / 2 * (1 / ‖x i - x j‖) + 15e-6)
    simp only [hyp, fld, sub_sub_sub_cancel_right]
    linear_combination (1 / ‖x i - x j‖) * (hf i + hf j)
  --> ⊢ ∑ i, ∑ j < i, (K i j + K j i) ≤ …
  rw [sum_Iio_symm]; refine (sub_le_self _ (sum_nonneg fun i _ => by simp [K]; norm_num)).trans_eq ?_
  --> ⊢ ∑ i, ∑ j, K i j = …
  simp only [K, sum_add_distrib, ← mul_sum, ← sum_div]; /-> ⊢ ∑ x_1, f x_1 * ∑ i, 1 / ‖x x_1 - x i‖ + (∑ i, ∑ i_1, ⟪x i - x i_1, fld (x i) - fld (x i_1)⟫ / ‖x i - x i_1‖ ^ 3) / 2 + lam / 2 * ∑ i, ∑ i_1, 1 / ‖x i - x i_1‖ + ∑ x, ∑ x, 15e-6 = … -/ norm_num
include F S Q E H U T
theorem mean_le (ha : 0 < a) (ha' : a ≤ 0.003) {ε : ℝ} (hε : 0 < ε) :
    ∀ᶠ ψ in nearGround (Mol 14), mean (fun x => ∑ i, spike a ‖x i - P 1‖) ψ ≤ total + ε := by
  have l0 := Q.2.2.2.2.2.1.1
  --> l0 : 0 ≤ lam
  obtain ⟨η, hη, rfl⟩ : ∃ η > 0, ε = (2 + lam) * η := ⟨ε / (2 + lam), by positivity, by field_simp⟩
  --> ⊢ ∀ᶠ (ψ : (Fin 14 → Space) → ℝ) in nearGround (Mol 14), … ≤ total + (2 + lam) * η
  have fl (r : ℝ) : sp 1 0 3 (r ^ 2) ≤ fw a (r ^ 2) := le_add_of_nonneg_right (div_nonneg (sub_nonneg.2 (by unfold ir; gcongr)) pi_pos.le)
  filter_upwards [near hη, virial_li F hη, mult_li F ha hη] with ψ ⟨t, pa, no, en⟩ v1 v2
  --> ψ : Config 14 → ℝ;  t : Test ψ;  pa : Pauli 7 ψ;  no : ∫ (x : Fin 14 → Space), ψ x ^ 2 = 1
  --> en : ∫ (x : Config 14), den ψ x ≤ η
  --> v1 : NN (fun x => (∑ i, fdv (‖x i - P 1‖ ^ 2)) * den ψ x + (∑ i, -⟪grOf i ψ x, (fS (x i)) (grOf i ψ x)⟫ + dV fld x * ψ x ^ 2)) (-η)
  --> v2 : NN (fun x => (∑ i, -(fdv (‖x i - P 1‖ ^ 2) + fw a (‖x i - P 1‖ ^ 2))) * den ψ x + ∑ i, ψ x * (2 * -fq' a (‖x i - P 1‖ ^ 2) * ⟪x i - P 1, grOf i ψ x⟫) / 2) (-η)
  have t2 := t.pow 2
  --> t2 : Test fun x => ψ x ^ 2
  have v3 := NN.sum univ fun (i : Fin 14) _ => NN.add (A := fun x => fw a (‖x i - P 1‖ ^ 2) * rest i ψ x) ⟨by
      --> i : Fin 14;  x✝ : i ∈ univ  ⊢ Integrable (fun x => fw a (‖x i - P 1‖ ^ 2) * rest i ψ x) volume
      have s : Slow fun y => fw a (‖y - P 1‖ ^ 2) := Slow.add (by unfold sp; fun_prop) (((temp_ir ha _).sub (temp_ir (by norm_num) _)).slow.div_const _)
      exact (show ∀ f : Config 14 → ℝ, Slow f → Integrable fun x => f x * rest i ψ x from fun f _ => by unfold rest den own vn; fun_prop) _ (s.comp (.apply i)),
    removal t pa i (f := fun y => fw a (‖y - P 1‖ ^ 2)) fun y => (f_nonneg F S (by norm_num) (norm_nonneg _)).trans (fl _)⟩ (spike_weak ha (P 1) t i)
  --> v3 : NN (fun x => ∑ i, (fw a (‖x i - P 1‖ ^ 2) * rest i ψ x + (-spike a ‖x i - P 1‖ * ψ x ^ 2 - ir a (‖x i - P 1‖ ^ 2) ^ 3 / (2 * π) * ψ x * ⟪x i - P 1, grOf i ψ x⟫))) (∑ i, (0 + 0))
  have v4 : NN (fun x => -lam * den ψ x) (-lam * η) := ⟨(decays_den t.trial).integrable.const_mul _, by rw [integral_const_mul]; /-> ⊢ -lam * η ≤ -lam * ∫ (a : Config 14), den ψ a -/ nlinarith⟩
  obtain ⟨I, le⟩ := (((((((v1.add v2).add v3).add v4).add (fluct_site S T t pa no two_pos)).add (fluct_site S T t pa no one_lt_two)).add (filled F S H t pa no)).add (paired F S Q t two_pos)).add (paired F S Q t one_lt_two)
  have i1 := t2.integrable.const_mul (lam * Eup + 14 * gs 6 5 0 + cst 0 + cst 1 + 0.00294)
  --> i1 : Integrable (fun x => (lam * Eup + 14 * gs 6 5 0 + cst 0 + cst 1 + 294e-5) * ψ x ^ 2) volume
  have i2 : Integrable fun x => (∑ i, spike a ‖x i - P 1‖) * ψ x ^ 2 := int_sr (.sum _ fun i _ => (slow_spike ha _).comp (.apply i)) t2.rapid
  have := le.trans (integral_mono_ae I (i1.sub i2) ?_)
  --> this : -η + -η + ∑ i, (0 + 0) + -lam * η + (KT ψ 0 - fcst 0) + (KT ψ 1 - fcst 1) + (-(2 * ∑ k ∈ range nO, ∑ i ∈ range nB, xv k i * ∑ j ∈ range nB, bS i j * xv k j) - (KT ψ 0 + KT ψ 1)) + 0 + 0 ≤ ∫ (x : Config 14), ((fun x => (lam * Eup + 14 * gs 6 5 0 + cst 0 + cst 1 + 294e-5) * ψ x ^ 2) - fun x => (∑ i, spike a ‖x i - P 1‖) * ψ x ^ 2) x
  · rw [integral_sub' i1 i2, integral_const_mul, no] at this
    --> this : … ≤ … * 1 - ∫ (a_1 : Fin 14 → Space), (∑ i, spike a ‖a_1 i - P 1‖) * ψ a_1 ^ 2
    simp only [add_zero, sum_const_zero] at this; unfold mean total; /-> this : -η + -η + -lam * η + (KT ψ 0 - fcst 0) + (KT ψ 1 - fcst 1) + … ≤ …  ⊢ ∫ (x : Fin 14 → Space), (fun x => ∑ i, spike a ‖x i - P 1‖) x * ψ x ^ 2 ≤ lam * Eup + 14 * gs 6 5 0 + cst 0 + cst 1 + 294e-5 + fcst 0 + fcst 1 + 2 * ∑ k ∈ range nO, ∑ i ∈ range nB, xv k i * ∑ j ∈ range nB, bS i j * xv k j + (2 + lam) * η -/ linarith
  clear I le v1 v2 v3 v4
  filter_upwards [ae_distinct, ae_all_iff.2 fun i : Fin 14 => ae_all_iff.2 fun s => ae_particle (volume.ae_ne (P s)) i] with x ne hx
  --> x : Config 14;  ne : ∀ (i j : Fin 14), i ≠ j → x i ≠ x j;  hx : ∀ (i : Fin 14) (i_1 : ℕ), x i ≠ P i_1
  --> ⊢ (long)
  replace hx (i s) : 0 < ‖x i - P s‖ := norm_pos_iff.2 (sub_ne_zero.2 (hx i s))
  have o0 := onsager_site F Q E two_pos (x · - P 0) (hx · 0)
  --> o0 : ∑ i, ∑ j < i, pairV 0 (x i - P 0) (x j - P 0) + ∑ i, (extl 0 (idx 0 ‖x i - P 0‖) - AX 0 (x i - P 0) + NU 0 (x i - P 0)) + (∑ i, BL 0 0 0 (idx 0 ‖x i - P 0‖) - qL 0 0 0) ^ 2 / 2 ≤ ∑ i, ∑ j < i, bud 0 (x i - P 0) (x j - P 0) + cst 0
  --> ⊢ (long)
  have o1 := onsager_site F Q E one_lt_two (x · - P 1) (hx · 1)
  --> o1 : ∑ i, ∑ j < i, pairV 1 (x i - P 1) (x j - P 1) + ∑ i, (extl 1 (idx 1 ‖x i - P 1‖) - AX 1 (x i - P 1) + NU 1 (x i - P 1)) + (∑ i, BL 1 0 0 (idx 1 ‖x i - P 1‖) - qL 1 0 0) ^ 2 / 2 ≤ ∑ i, ∑ j < i, bud 1 (x i - P 1) (x j - P 1) + cst 1
  --> ⊢ (long)
  have tb := two_body F Q E hx ne fun i => fl ‖x i - P 1‖
  --> tb : ∑ i, ∑ j < i, bud 0 (x i - P 0) (x j - P 0) + ∑ i, ∑ j < i, bud 1 (x i - P 1) (x j - P 1) ≤ ∑ i, fw a (‖x i - P 1‖ ^ 2) * ∑ j, 1 / ‖x i - x j‖ + (∑ i, ∑ j, ⟪x i - x j, fld (x i) - fld (x j)⟫ / ‖x i - x j‖ ^ 3) / 2 + lam / 2 * ∑ i, ∑ j, 1 / ‖x i - x j‖ + 294e-5
  --> ⊢ (long)
  have ob (i : Fin 14) (_ : i ∈ univ) : fdv (‖x i - P 1‖ ^ 2) * den ψ x + -⟪grOf i ψ x, fS (x i) (grOf i ψ x)⟫ +
      (∑ s ∈ range 6, nZ s * (⟪x i - P s, fld (x i)⟫ / ‖x i - P s‖ ^ 3)) * ψ x ^ 2 +
      -(fdv (‖x i - P 1‖ ^ 2) + fw a (‖x i - P 1‖ ^ 2)) * den ψ x + ψ x * (2 * -fq' a (‖x i - P 1‖ ^ 2) * ⟪x i - P 1, grOf i ψ x⟫) / 2 +
      fw a (‖x i - P 1‖ ^ 2) * rest i ψ x + (-spike a ‖x i - P 1‖ * ψ x ^ 2 - ir a (‖x i - P 1‖ ^ 2) ^ 3 / (2 * π) * ψ x * ⟪x i - P 1, grOf i ψ x⟫) +
      (∑ s ∈ range 6, siteD s (x i - P s) (ψ x) (grOf i ψ x) + (gm (x i) * ‖grOf i ψ x‖ ^ 2 + gv (x i) * ψ x ^ 2)) +
      an 0 (idx 0 ‖x i - P 0‖) * tn (P 0) i ψ x + an 1 (idx 1 ‖x i - P 1‖) * tn (P 1) i ψ x +
      (spike a ‖x i - P 1‖ + fw a (‖x i - P 1‖ ^ 2) * (∑ j, 1 / ‖x i - x j‖) + lam * vn (x i)) * ψ x ^ 2 ≤ lam * (gradSqOf i ψ x / 2) +
      (gs 6 5 0 + (extl 0 (idx 0 ‖x i - P 0‖) - AX 0 (x i - P 0) + NU 0 (x i - P 0)) + (extl 1 (idx 1 ‖x i - P 1‖) - AX 1 (x i - P 1) + NU 1 (x i - P 1))) * ψ x ^ 2 := by
    have := one_body H T ha ha' (hx i) (ψ x) (grOf i ψ x)
    rw [sum_range_succ _ 1, sum_range_one] at this
    simp only [rest, own, tn, rd, ← grOf_sq]; /-> ⊢ … + fw a (‖x i - P 1‖ ^ 2) * (den ψ x - (‖grOf i ψ x‖ ^ 2 / 2 + (∑ j, 1 / ‖x i - x j‖ - vn (x i)) * ψ x ^ 2)) + … + … + an 0 (idx 0 ‖x i - P 0‖) * (‖x i - P 0‖ ^ 2 * ‖grOf i ψ x‖ ^ 2 - ⟪x i - P 0, grOf i ψ x⟫ ^ 2) + an 1 (idx 1 ‖x i - P 1‖) * (‖x i - P 1‖ ^ 2 * ‖grOf i ψ x‖ ^ 2 - ⟪x i - P 1, grOf i ψ x⟫ ^ 2) + … ≤ lam * (‖grOf i ψ x‖ ^ 2 / 2) + … -/ linear_combination this
  replace ob := sum_le_sum ob
  --> ob : ∑ i, (… + …) ≤ ∑ i, (lam * (gradSqOf i ψ x / 2) + …)  ⊢ (long)
  have ed := den.eq_1 ψ x; rw [pot_eq] at ed
  --> ed : den ψ x = ∑ i, gradSqOf i ψ x / 2 + ((∑ i, ∑ j, 1 / ‖x i - x j‖) / 2 - ∑ i, vn (x i) + nuclearRepulsion nuclei - E0 14) * ψ x ^ 2
  --> ⊢ (long)
  simp only [Pi.sub_apply, dV, sum_add_distrib, ← sum_mul, ← mul_sum _ _ lam, sum_const, card_univ, Fintype.card_fin, nsmul_eq_mul, Nat.cast_ofNat] at ob o0 o1 ⊢
  --> o0 : … + (∑ x_1, (extl 0 (idx 0 ‖x x_1 - P 0‖) - AX 0 (x x_1 - P 0)) + ∑ x_1, NU 0 (x x_1 - P 0)) + … ≤ …
  --> o1 : … + (∑ x_1, (extl 1 (idx 1 ‖x x_1 - P 1‖) - AX 1 (x x_1 - P 1)) + ∑ x_1, NU 1 (x x_1 - P 1)) + … ≤ …
  --> ⊢ (long)
  linear_combination ob + ψ x ^ 2 * (o0 + o1 + tb + mul_le_mul_of_nonneg_left (energy_up U) l0) - lam * ed
theorem quantity_mem {b : ℝ} (h : total < b) : quantity ∈ Set.Icc 0 b := by
  have : ∀ᶠ a in nhdsWithin 0 (Set.Ioi 0), (Mol 14).groundValue (mean fun x => ∑ i, spike a ‖x i - P 1‖) ∈ Set.Icc 0 b := by
    filter_upwards [Ioc_mem_nhdsGT (show (0:ℝ) < 0.003 by norm_num)] with a ha
    --> a : ℝ;  ha : a ∈ Set.Ioc 0 3e-3
    exact (regular_molecule 14 7 nuclei).groundValue_mem ((mean_le F S Q E H U T ha.1 ha.2 (sub_pos.2 h)).mono fun ψ k => ⟨by unfold mean spike; positivity, by linarith⟩)
  exact liminf_mem (this.mono fun _ => And.left) (this.mono fun _ => And.right).frequently
end W
end
end

-- Module Main
def Main.Facts : Prop :=
  (Numerics.«total» < (21.38161 : ℝ)) ∧
  True
theorem Facts.Fun (h : _root_.Facts) : Fun.Facts :=
  ⟨h.1, h.2.1, h.2.2.1, trivial⟩
theorem Facts.Site (h : _root_.Facts) : Site.Facts := …  -- left out, as it's much like another proof
theorem Facts.Pair (h : _root_.Facts) : Pair.Facts := …  -- left out, as it's much like another proof
theorem Facts.Ext (h : _root_.Facts) : Ext.Facts := …  -- left out, as it's much like another proof
theorem Facts.Glob (h : _root_.Facts) : Glob.Facts := …  -- left out, as it's much like another proof
theorem Facts.HF (h : _root_.Facts) : HF.Facts :=
  ⟨h.2.2.2.2.2.2.2.2.2.2.2.2.2.2.2.2.2.2.2.2.2.2.2.2.2.2.2.2.2.1, trivial⟩
theorem Facts.Total (h : _root_.Facts) : Total.Facts :=
  ⟨h.2.2.2.2.2.2.2.2.2.2.2.2.2.2.2.2.2.2.2.2.2.2.2.2.2.2.2.2.2.2.1, h.2.2.2.2.2.2.2.2.2.2.2.2.2.2.2.2.2.2.2.2.2.2.2.2.2.2.2.2.2.2.2.1, h.2.2.2.2.2.2.2.2.2.2.2.2.2.2.2.2.2.2.2.2.2.2.2.2.2.2.2.2.2.2.2.2.1, h.2.2.2.2.2.2.2.2.2.2.2.2.2.2.2.2.2.2.2.2.2.2.2.2.2.2.2.2.2.2.2.2.2.1, h.2.2.2.2.2.2.2.2.2.2.2.2.2.2.2.2.2.2.2.2.2.2.2.2.2.2.2.2.2.2.2.2.2.2.1, trivial⟩
theorem Facts.Main (h : _root_.Facts) : Main.Facts :=
  ⟨h.2.2.2.2.2.2.2.2.2.2.2.2.2.2.2.2.2.2.2.2.2.2.2.2.2.2.2.2.2.2.2.2.2.2.2.1, trivial⟩
section
theorem main : Facts → Claim (0) ∧ ¬Claim (21.381611) := fun h => by
  --> ⊢ Claim 0 ∧ ¬Claim 21.381611
  have k := W.quantity_mem h.Fun h.Site h.Pair h.Ext h.Glob h.HF h.Total h.Main.1
  --> k : quantity ∈ Set.Icc 0 21.38161
  exact ⟨k.1, fun c => absurd (le_trans c k.2) (by norm_num)⟩
end
```
